# Atomisation energy of BeH₂: bounds proved in Lean

## Problem

I want rigorous lower and upper bounds on the atomisation energy of beryllium hydride (BeH₂), in hartree. That is the sum of its isolated neutral atoms' ground-state energies minus its own. The Hamiltonian is the nonrelativistic Coulomb one, with fixed point nuclei, and each energy includes their repulsion. The Lean file below gives their positions in bohr. Each energy is the infimum over states of every spin.

## Result

The exact value is between 0.204944 and 0.2965372. The bounds differ by 31% of the upper one.

## The claim in Lean 4

```lean
import Mathlib

open MeasureTheory

abbrev Space := EuclideanSpace ℝ (Fin 3)

/-- `N` quantum particles: their masses, their potential energy, and a condition on their wave function. -/
structure Particles (N : ℕ) where
  mass : Fin N → ℝ
  potential : (Fin N → Space) → ℝ
  Allowed : ((Fin N → Space) → ℝ) → Prop

def Particles.IsState {N : ℕ} (S : Particles N) (ψ : (Fin N → Space) → ℝ) : Prop :=
  ContDiff ℝ (⊤ : ℕ∞) ψ ∧ HasCompactSupport ψ ∧ S.Allowed ψ ∧ ∫ x, ψ x ^ 2 = 1

noncomputable def kinetic {N : ℕ} (mass : Fin N → ℝ) (ψ : (Fin N → Space) → ℝ)
    (x : Fin N → Space) : ℝ :=
  ∑ i, ∑ k, fderiv ℝ ψ x (Pi.single i (EuclideanSpace.single k 1)) ^ 2 / (2 * mass i)

noncomputable def Particles.energy {N : ℕ} (S : Particles N) (ψ : (Fin N → Space) → ℝ) : ℝ :=
  ∫ x, (kinetic S.mass ψ x + S.potential x * ψ x ^ 2)

noncomputable def Particles.groundEnergy {N : ℕ} (S : Particles N) : ℝ :=
  sInf (S.energy '' {ψ | S.IsState ψ})

/-- The Pauli principle for electrons, of which the first `up` have spin up and the rest spin down. -/
def Pauli {N : ℕ} (up : ℕ) (ψ : (Fin N → Space) → ℝ) : Prop :=
  ∀ i j : Fin N, i ≠ j → (i.val < up ↔ j.val < up) → ∀ x, ψ (x ∘ Equiv.swap i j) = -ψ x

/-- The Coulomb energy of electrons at `x`, among nuclei given as (charge, position). -/
noncomputable def coulomb {N : ℕ} (nuclei : List (ℝ × Space)) (x : Fin N → Space) : ℝ :=
  ∑ i, ((∑ j ∈ Finset.Iio i, 1 / ‖x i - x j‖) - (nuclei.map fun n => n.1 / ‖x i - n.2‖).sum)

/-- The Coulomb repulsion of the nuclei, with each pair counted once. -/
noncomputable def nuclearRepulsion : List (ℝ × Space) → ℝ
  | [] => 0
  | n :: rest => (rest.map fun m => n.1 * m.1 / ‖n.2 - m.2‖).sum + nuclearRepulsion rest

/-- `N` electrons, `up` of them with spin up, among fixed nuclei. -/
noncomputable def molecule (N up : ℕ) (nuclei : List (ℝ × Space)) : Particles N where
  mass _ := 1
  potential x := coulomb nuclei x + nuclearRepulsion nuclei
  Allowed := Pauli up

/-- The same particles, with a further condition on their wave function. -/
def Particles.restrict {N : ℕ} (S : Particles N) (P : ((Fin N → Space) → ℝ) → Prop) : Particles N :=
  { S with Allowed := fun ψ => S.Allowed ψ ∧ P ψ }

/-- The same particles, with `V` added to their potential energy. -/
def Particles.perturb {N : ℕ} (S : Particles N) (V : (Fin N → Space) → ℝ) : Particles N :=
  { S with potential := fun x => S.potential x + V x }

/-- The energy levels, by the min-max principle. They are counted from 0, with multiplicity. -/
noncomputable def Particles.level {N : ℕ} (S : Particles N) (k : ℕ) : ℝ :=
  sInf {E | ∃ ψ : Fin (k + 1) → (Fin N → Space) → ℝ, ∀ c : Fin (k + 1) → ℝ, ∑ a, c a ^ 2 = 1 →
    S.IsState (∑ a, c a • ψ a) ∧ S.energy (∑ a, c a • ψ a) ≤ E}

noncomputable def mean {N : ℕ} (f ψ : (Fin N → Space) → ℝ) : ℝ :=
  ∫ x, f x * ψ x ^ 2

/-- The value of `A` in the ground state, or its least value if there are several: the lower limit of
`A ψ` as the energy of `ψ` tends to the lowest. -/
noncomputable def Particles.groundValue {N : ℕ} (S : Particles N) (A : ((Fin N → Space) → ℝ) → ℝ) : ℝ :=
  sSup {a | ∃ ε > 0, ∀ ψ, S.IsState ψ → S.energy ψ ≤ S.groundEnergy + ε → a ≤ A ψ}

noncomputable def hydrogen : List (ℝ × Space) :=
  [(1, !₂[0, 0, 0])]

noncomputable def beryllium : List (ℝ × Space) :=
  [(4, !₂[0, 0, 0])]

noncomputable def nuclei : List (ℝ × Space) :=
  [(4, !₂[0, 0, 0]), (1, !₂[0, 0, 2.507]), (1, !₂[0, 0, -2.507])]

noncomputable def quantity : ℝ :=
  2 * (molecule 1 1 hydrogen).groundEnergy
    + (molecule 4 2 beryllium).groundEnergy
    - (molecule 6 3 nuclei).groundEnergy

def Claim (bound : ℝ) : Prop :=
  bound ≤ quantity
```

## Numerical facts

These assertions were checked in ball arithmetic. The proof assumes them, as the proposition `Facts` about exact real numbers, with their definitions in the namespace `Numerics`. A body of `...` stands for an array in the certificate.

```python
# Left out here: 71 repetitive lines, which define qm_gauss_derivative, qm_gauss_coefficient, qm_boys_down, qm_hermite_coulomb, qm_avg_inv, qm_avg_inv_sq, qm_avg_sq_div, qm_avg_inv_inv, qm_eliminate, qm_choices, qm_swap, qm_perms and more.

@table(40)
def fact(n: Nat) -> Real:
    return factorial(n)
@table(40, 40)
def sbin(n: Nat, k: Nat) -> Real:
    return (-1) ** k * choose(n, k)
@table(40)
def dfac(n: Nat) -> Real:
    return 1 if n == 0 else dfac(n - 1) * 2 / (2 * real(n - 1) + 1)
@table(18, 18, 18, 18)
def bibi(a: Nat, c: Nat, i: Nat, j: Nat) -> Real:
    return choose(a, i) * choose(c, j)
@table(40)
def cutoff(n: Nat) -> Real:
    return n ** 3 / 1300.1234567
@table(40)
def nhalf(n: Nat) -> Real:
    return real(n) + 1.5
@table(20, 20)
def sff(S: Nat, n: Nat) -> Real:
    return (-1) ** n * factorial(n) * factorial(S - n)
rootpi = sqrt(pi)
ericonst = 2 * pi ** 2 * rootpi
def boys0(T: Real) -> Real:
    r = sqrt(T)
    return rootpi * erf(r) / (2 * r)
def eri0(a: Nat, b: Nat, c: Nat, d: Nat, p: Real, q: Real, D: Real) -> Real:
    S = a + c
    pq = p + q
    al = p * q / pq
    T = al * D ** 2
    e = exp(-T)
    up = 1 if cutoff(S + 2) < T else 0
    top = boys0(T) if up == 1 else boys(S + 2, T)
    @table(S + 3)
    def sc(j: Nat) -> Real:
        return dfac(j) * T ** j if up == 1 else 0
    eT = e / (2 * T)
    @table(S + 3)
    def F(k: Nat) -> Real:
        return (top - eT * sum(sc(j + 1) for j in range(k))) / sc(k) if up == 1 else qm_boys_down(k, S + 2 - k, T, e, top)
    @table(S + 2)
    def G(n: Nat) -> Real:
        return sum(sbin(n + 1, k) * F(k) for k in range(n + 1 + 1))
    t = -q / p
    @table(S + 1)
    def tp(i: Nat) -> Real:
        return t ** i
    def co(u: Nat, v: Nat, n: Nat) -> Real:
        return sum(bibi(u, v, i, n - i) * tp(i) if n <= v + i else 0 for i in range(min(u, n) + 1))
    return ericonst / (pq ** (S + 1) * sqrt(pq) * al ** 2) * sum(co(a, c, n) * co(b, d, n) * sff(S, n) / tp(n) * (nhalf(n) * G(n) + T * G(n + 1)) for n in range(S + 1))
def am(s: Nat) -> Nat:
    return (s - 8) + (8 - s)
def gexp(a: Real, z: Real, b: Real, y: Real) -> Real:
    return -(a * b / (a + b) * (z - y) ** 2)
def gcen(a: Real, z: Real, b: Real, y: Real) -> Real:
    return z + b * (y - z) / (a + b)
def eri(s1: Nat, a1: Real, z1: Real, s2: Nat, a2: Real, z2: Real, s3: Nat, a3: Real, z3: Real, s4: Nat, a4: Real, z4: Real) -> Real:
    return exp(gexp(a1, z1, a3, z3) + gexp(a2, z2, a4, z4)) * eri0((s1 - 8) + (8 - s3), (8 - s1) + (s3 - 8), (s2 - 8) + (8 - s4), (8 - s2) + (s4 - 8), a1 + a3, a2 + a4, gcen(a1, z1, a3, z3) - gcen(a2, z2, a4, z4))
@table(7, 4)
def zco(j: Nat, k: Nat) -> Real:
    return choose(j, 2 * k) * (1 if k < 2 else 3 if k == 2 else 15)

def obS(m: Nat, a: Real, z: Real, b: Real, y: Real, al: Real, be: Real) -> Real:
    p = a + b
    return exp(gexp(a, z, b, y)) * (pi * fact(m) / p ** (m + 1) * sqrt(pi / p)) * (al + be * ((real(m) + 1.5) / p + (gcen(a, z, b, y) - z) ** 2))
def obI(m: Nat, c: Real, a: Real, z: Real, b: Real, y: Real) -> Real:
    p = a + b
    T = p * (gcen(a, z, b, y) - c) ** 2
    e = exp(-T)
    top = boys(m, T)
    return exp(gexp(a, z, b, y)) * (2 * pi * fact(m) / p ** (m + 1) * sum(sbin(m, k) * qm_boys_down(k, m - k, T, e, top) for k in range(m + 1)))
def obR(D: Nat, m: Nat, c: Real, a: Real, z: Real, b: Real, y: Real, al: Real, be: Real, bl: Real, bb: Real) -> Real:
    p = a + b
    d = gcen(a, z, b, y) - c
    T = p * d ** 2
    e = exp(-T)
    top = boys(m + 2 * D, T)
    h = 1 / (2 * p)
    @table(m + 2 * D + 1)
    def F(k: Nat) -> Real:
        return qm_boys_down(k, m + 2 * D - k, T, e, top)
    @table(2 * D + 1)
    def G(n: Nat) -> Real:
        return sum(sbin(m + n, k) * F(k) for k in range(m + n + 1))
    @table(D + 1, 2 * D + 1)
    def X(n: Nat, j: Nat) -> Real:
        return fact(m + n) / p ** (m + n + 1) * sum(zco(j, k) * d ** (j - 2 * k) * h ** k * G(n + j - k) for k in range(j // 2 + 1)) if 2 * n + j <= 2 * D else 0
    def Y(n: Nat, j: Nat) -> Real:
        return X(n + 1, j) + X(n, j + 2)
    def Z(n: Nat, j: Nat) -> Real:
        return al * Y(n, j) if D == 1 else al * Y(n, j) + be * (Y(n + 1, j) + Y(n, j + 2) - 2 * (z - c) * Y(n, j + 1) + (z - c) ** 2 * Y(n, j))
    return 2 * pi * exp(gexp(a, z, b, y)) * (bl * Z(0, 0) + (0 if D < 3 else bb * (Z(1, 0) + Z(0, 2) - 2 * (y - c) * Z(0, 1) + (y - c) ** 2 * Z(0, 0))))

def cavg(w: Real, d: Real) -> Real:
    return erf(d / sqrt(w)) / d if 0.000000001234567 < abs(d) else qm_avg_inv(w, d ** 2)

@table(3)
def u_Z(a: Nat) -> Real:
    return real(4) if a == 0 else real(1)
@table(3)
def u_X(a: Nat) -> Real:
    return real(0) if a == 0 else 2.507 if a == 1 else -2.507

def u_nX(m: Nat) -> Nat: ...
def u_nG(m: Nat) -> Nat: ...
def u_nP(m: Nat) -> Nat: ...
def u_nO(m: Nat) -> Nat: ...
def u_nk(m: Nat) -> Nat:
    return (7 - m) * (8 - m) // 2
def u_exd(m: Nat, j: Nat) -> Real: ...
def u_ex(m: Nat, j: Nat) -> Real:
    return max(u_exd(m, j), 0.0009765625)
def u_zz(m: Nat, j: Nat) -> Real: ...
def u_O(m: Nat, v: Nat, i: Nat) -> Real: ...
def u_sgv(m: Nat, v: Nat) -> Nat: ...
def u_Ud(A: Nat, m: Nat, v: Nat, a: Nat) -> Real: ...
def u_Pd(A: Nat, m: Nat, v: Nat, a: Nat) -> Real: ...
def u_Md(A: Nat, m: Nat, v: Nat, a: Nat) -> Real: ...
def u_C(m: Nat, a: Nat, j: Nat) -> Real: ...
def u_h(m: Nat, a: Nat, b: Nat) -> Real: ...
def u_ms(A: Nat, m: Nat, v: Nat, a: Nat) -> Real:
    return sgn(A // 2 * (u_sgv(m, v) + u_sgv(m, a)))
def u_al(m: Nat, i: Nat) -> Real:
    return u_ex(m, i) * (2 * real(m) + 3) + 0.9 ** 2 / 2
def u_be(m: Nat, i: Nat) -> Real:
    return -2 * u_ex(m, i) ** 2
def u_Pf(m: Nat, A: Nat, v: Nat, a: Nat) -> Real:
    return u_ms(A, m, v, a) * u_Pd(min(A, 1), m, v, a)
@table(3, u_nX(0) + u_nk(0), u_nX(0))
def u_Pt0(A: Nat, v: Nat, a: Nat) -> Real:
    return u_Pf(0, A, v, a)
@table(3, u_nX(1) + u_nk(1), u_nX(1))
def u_Pt1(A: Nat, v: Nat, a: Nat) -> Real:
    return u_Pf(1, A, v, a)
@table(3, u_nX(2) + u_nk(2), u_nX(2))
def u_Pt2(A: Nat, v: Nat, a: Nat) -> Real:
    return u_Pf(2, A, v, a)
@table(3, u_nX(3) + u_nk(3), u_nX(3))
def u_Pt3(A: Nat, v: Nat, a: Nat) -> Real:
    return u_Pf(3, A, v, a)
@table(3, u_nX(4) + u_nk(4), u_nX(4))
def u_Pt4(A: Nat, v: Nat, a: Nat) -> Real:
    return u_Pf(4, A, v, a)
@table(3, u_nX(5) + u_nk(5), u_nX(5))
def u_Pt5(A: Nat, v: Nat, a: Nat) -> Real:
    return u_Pf(5, A, v, a)
@table(3, u_nX(6) + u_nk(6), u_nX(6))
def u_Pt6(A: Nat, v: Nat, a: Nat) -> Real:
    return u_Pf(6, A, v, a)
@table(3, u_nX(7) + u_nk(7), u_nX(7))
def u_Pt7(A: Nat, v: Nat, a: Nat) -> Real:
    return u_Pf(7, A, v, a)
@table(3, u_nX(8) + u_nk(8), u_nX(8))
def u_Pt8(A: Nat, v: Nat, a: Nat) -> Real:
    return u_Pf(8, A, v, a)
def u_P(m: Nat, A: Nat, v: Nat, a: Nat) -> Real:
    return u_Pt0(A, v, a) if m == 0 else u_Pt1(A, v, a) if m == 1 else u_Pt2(A, v, a) if m == 2 else u_Pt3(A, v, a) if m == 3 else u_Pt4(A, v, a) if m == 4 else u_Pt5(A, v, a) if m == 5 else u_Pt6(A, v, a) if m == 6 else u_Pt7(A, v, a) if m == 7 else u_Pt8(A, v, a) if m == 8 else u_Pf(m, A, v, a)
def u_Uof(m: Nat, A: Nat, v: Nat, a: Nat) -> Real:
    return u_ms(A, m, v, a) * u_Ud(min(A, 1), m, v, a)
@table(3, u_nX(0) + u_nk(0), u_nX(0))
def u_Uot0(A: Nat, v: Nat, a: Nat) -> Real:
    return u_Uof(0, A, v, a)
@table(3, u_nX(1) + u_nk(1), u_nX(1))
def u_Uot1(A: Nat, v: Nat, a: Nat) -> Real:
    return u_Uof(1, A, v, a)
@table(3, u_nX(2) + u_nk(2), u_nX(2))
def u_Uot2(A: Nat, v: Nat, a: Nat) -> Real:
    return u_Uof(2, A, v, a)
@table(3, u_nX(3) + u_nk(3), u_nX(3))
def u_Uot3(A: Nat, v: Nat, a: Nat) -> Real:
    return u_Uof(3, A, v, a)
@table(3, u_nX(4) + u_nk(4), u_nX(4))
def u_Uot4(A: Nat, v: Nat, a: Nat) -> Real:
    return u_Uof(4, A, v, a)
@table(3, u_nX(5) + u_nk(5), u_nX(5))
def u_Uot5(A: Nat, v: Nat, a: Nat) -> Real:
    return u_Uof(5, A, v, a)
@table(3, u_nX(6) + u_nk(6), u_nX(6))
def u_Uot6(A: Nat, v: Nat, a: Nat) -> Real:
    return u_Uof(6, A, v, a)
@table(3, u_nX(7) + u_nk(7), u_nX(7))
def u_Uot7(A: Nat, v: Nat, a: Nat) -> Real:
    return u_Uof(7, A, v, a)
@table(3, u_nX(8) + u_nk(8), u_nX(8))
def u_Uot8(A: Nat, v: Nat, a: Nat) -> Real:
    return u_Uof(8, A, v, a)
def u_Uo(m: Nat, A: Nat, v: Nat, a: Nat) -> Real:
    return u_Uot0(A, v, a) if m == 0 else u_Uot1(A, v, a) if m == 1 else u_Uot2(A, v, a) if m == 2 else u_Uot3(A, v, a) if m == 3 else u_Uot4(A, v, a) if m == 4 else u_Uot5(A, v, a) if m == 5 else u_Uot6(A, v, a) if m == 6 else u_Uot7(A, v, a) if m == 7 else u_Uot8(A, v, a) if m == 8 else u_Uof(m, A, v, a)
def u_MA(m: Nat, A: Nat, v: Nat, a: Nat) -> Real:
    return u_ms(A, m, v, a) * u_Md(min(A, 1), m, max(v, a), min(v, a))
def u_Uf(m: Nat, A: Nat, v: Nat, i: Nat) -> Real:
    return sum(u_Uo(m, A, v, a) * u_O(m, a, i) for a in range(u_nX(m)))
@table(3, u_nX(0) + u_nk(0), u_nX(0))
def u_Ut0(A: Nat, v: Nat, i: Nat) -> Real:
    return u_Uf(0, A, v, i)
@table(3, u_nX(1) + u_nk(1), u_nX(1))
def u_Ut1(A: Nat, v: Nat, i: Nat) -> Real:
    return u_Uf(1, A, v, i)
@table(3, u_nX(2) + u_nk(2), u_nX(2))
def u_Ut2(A: Nat, v: Nat, i: Nat) -> Real:
    return u_Uf(2, A, v, i)
@table(3, u_nX(3) + u_nk(3), u_nX(3))
def u_Ut3(A: Nat, v: Nat, i: Nat) -> Real:
    return u_Uf(3, A, v, i)
@table(3, u_nX(4) + u_nk(4), u_nX(4))
def u_Ut4(A: Nat, v: Nat, i: Nat) -> Real:
    return u_Uf(4, A, v, i)
@table(3, u_nX(5) + u_nk(5), u_nX(5))
def u_Ut5(A: Nat, v: Nat, i: Nat) -> Real:
    return u_Uf(5, A, v, i)
@table(3, u_nX(6) + u_nk(6), u_nX(6))
def u_Ut6(A: Nat, v: Nat, i: Nat) -> Real:
    return u_Uf(6, A, v, i)
@table(3, u_nX(7) + u_nk(7), u_nX(7))
def u_Ut7(A: Nat, v: Nat, i: Nat) -> Real:
    return u_Uf(7, A, v, i)
@table(3, u_nX(8) + u_nk(8), u_nX(8))
def u_Ut8(A: Nat, v: Nat, i: Nat) -> Real:
    return u_Uf(8, A, v, i)
def u_U(m: Nat, A: Nat, v: Nat, i: Nat) -> Real:
    return u_Ut0(A, v, i) if m == 0 else u_Ut1(A, v, i) if m == 1 else u_Ut2(A, v, i) if m == 2 else u_Ut3(A, v, i) if m == 3 else u_Ut4(A, v, i) if m == 4 else u_Ut5(A, v, i) if m == 5 else u_Ut6(A, v, i) if m == 6 else u_Ut7(A, v, i) if m == 7 else u_Ut8(A, v, i) if m == 8 else u_Uf(m, A, v, i)
def u_Ff(m: Nat, A: Nat, v: Nat, i: Nat) -> Real:
    return sum(u_P(m, A, v, a) * u_O(m, a, i) for a in range(u_nX(m)))
@table(3, u_nX(0) + u_nk(0), u_nX(0))
def u_Ft0(A: Nat, v: Nat, i: Nat) -> Real:
    return u_Ff(0, A, v, i)
@table(3, u_nX(1) + u_nk(1), u_nX(1))
def u_Ft1(A: Nat, v: Nat, i: Nat) -> Real:
    return u_Ff(1, A, v, i)
@table(3, u_nX(2) + u_nk(2), u_nX(2))
def u_Ft2(A: Nat, v: Nat, i: Nat) -> Real:
    return u_Ff(2, A, v, i)
@table(3, u_nX(3) + u_nk(3), u_nX(3))
def u_Ft3(A: Nat, v: Nat, i: Nat) -> Real:
    return u_Ff(3, A, v, i)
@table(3, u_nX(4) + u_nk(4), u_nX(4))
def u_Ft4(A: Nat, v: Nat, i: Nat) -> Real:
    return u_Ff(4, A, v, i)
@table(3, u_nX(5) + u_nk(5), u_nX(5))
def u_Ft5(A: Nat, v: Nat, i: Nat) -> Real:
    return u_Ff(5, A, v, i)
@table(3, u_nX(6) + u_nk(6), u_nX(6))
def u_Ft6(A: Nat, v: Nat, i: Nat) -> Real:
    return u_Ff(6, A, v, i)
@table(3, u_nX(7) + u_nk(7), u_nX(7))
def u_Ft7(A: Nat, v: Nat, i: Nat) -> Real:
    return u_Ff(7, A, v, i)
@table(3, u_nX(8) + u_nk(8), u_nX(8))
def u_Ft8(A: Nat, v: Nat, i: Nat) -> Real:
    return u_Ff(8, A, v, i)
def u_F(m: Nat, A: Nat, v: Nat, i: Nat) -> Real:
    return u_Ft0(A, v, i) if m == 0 else u_Ft1(A, v, i) if m == 1 else u_Ft2(A, v, i) if m == 2 else u_Ft3(A, v, i) if m == 3 else u_Ft4(A, v, i) if m == 4 else u_Ft5(A, v, i) if m == 5 else u_Ft6(A, v, i) if m == 6 else u_Ft7(A, v, i) if m == 7 else u_Ft8(A, v, i) if m == 8 else u_Ff(m, A, v, i)
def u_Sf(m: Nat, i: Nat, j: Nat) -> Real:
    return obS(m, u_ex(m, i), u_zz(m, i), u_ex(m, j), u_zz(m, j), 1, 0)
@table(u_nX(0), u_nX(0))
def u_St0(i: Nat, j: Nat) -> Real:
    return u_Sf(0, i, j)
@table(u_nX(1), u_nX(1))
def u_St1(i: Nat, j: Nat) -> Real:
    return u_Sf(1, i, j)
@table(u_nX(2), u_nX(2))
def u_St2(i: Nat, j: Nat) -> Real:
    return u_Sf(2, i, j)
@table(u_nX(3), u_nX(3))
def u_St3(i: Nat, j: Nat) -> Real:
    return u_Sf(3, i, j)
@table(u_nX(4), u_nX(4))
def u_St4(i: Nat, j: Nat) -> Real:
    return u_Sf(4, i, j)
@table(u_nX(5), u_nX(5))
def u_St5(i: Nat, j: Nat) -> Real:
    return u_Sf(5, i, j)
@table(u_nX(6), u_nX(6))
def u_St6(i: Nat, j: Nat) -> Real:
    return u_Sf(6, i, j)
@table(u_nX(7), u_nX(7))
def u_St7(i: Nat, j: Nat) -> Real:
    return u_Sf(7, i, j)
@table(u_nX(8), u_nX(8))
def u_St8(i: Nat, j: Nat) -> Real:
    return u_Sf(8, i, j)
def u_S(m: Nat, i: Nat, j: Nat) -> Real:
    return u_St0(i, j) if m == 0 else u_St1(i, j) if m == 1 else u_St2(i, j) if m == 2 else u_St3(i, j) if m == 3 else u_St4(i, j) if m == 4 else u_St5(i, j) if m == 5 else u_St6(i, j) if m == 6 else u_St7(i, j) if m == 7 else u_St8(i, j) if m == 8 else u_Sf(m, i, j)
def u_SA(m: Nat, i: Nat, j: Nat) -> Real:
    return obS(m, u_ex(m, i), u_zz(m, i), u_ex(m, j), u_zz(m, j), u_al(m, i), u_be(m, i))
def u_Qf(m: Nat, A: Nat, i: Nat, j: Nat) -> Real:
    return u_SA(m, i, j) - 8 * 0.9 * obI(m, u_X(A), u_ex(m, i), u_zz(m, i), u_ex(m, j), u_zz(m, j))
@table(3, u_nX(0), u_nX(0))
def u_Qt0(A: Nat, i: Nat, j: Nat) -> Real:
    return u_Qf(0, A, i, j)
@table(3, u_nX(1), u_nX(1))
def u_Qt1(A: Nat, i: Nat, j: Nat) -> Real:
    return u_Qf(1, A, i, j)
@table(3, u_nX(2), u_nX(2))
def u_Qt2(A: Nat, i: Nat, j: Nat) -> Real:
    return u_Qf(2, A, i, j)
@table(3, u_nX(3), u_nX(3))
def u_Qt3(A: Nat, i: Nat, j: Nat) -> Real:
    return u_Qf(3, A, i, j)
@table(3, u_nX(4), u_nX(4))
def u_Qt4(A: Nat, i: Nat, j: Nat) -> Real:
    return u_Qf(4, A, i, j)
@table(3, u_nX(5), u_nX(5))
def u_Qt5(A: Nat, i: Nat, j: Nat) -> Real:
    return u_Qf(5, A, i, j)
@table(3, u_nX(6), u_nX(6))
def u_Qt6(A: Nat, i: Nat, j: Nat) -> Real:
    return u_Qf(6, A, i, j)
@table(3, u_nX(7), u_nX(7))
def u_Qt7(A: Nat, i: Nat, j: Nat) -> Real:
    return u_Qf(7, A, i, j)
@table(3, u_nX(8), u_nX(8))
def u_Qt8(A: Nat, i: Nat, j: Nat) -> Real:
    return u_Qf(8, A, i, j)
def u_Q(m: Nat, A: Nat, i: Nat, j: Nat) -> Real:
    return u_Qt0(A, i, j) if m == 0 else u_Qt1(A, i, j) if m == 1 else u_Qt2(A, i, j) if m == 2 else u_Qt3(A, i, j) if m == 3 else u_Qt4(A, i, j) if m == 4 else u_Qt5(A, i, j) if m == 5 else u_Qt6(A, i, j) if m == 6 else u_Qt7(A, i, j) if m == 7 else u_Qt8(A, i, j) if m == 8 else u_Qf(m, A, i, j)
def u_N1f(m: Nat, A: Nat, i: Nat, j: Nat) -> Real:
    return u_Q(m, A, i, j) + (obR(3, m, u_X(A), u_ex(m, i), u_zz(m, i), u_ex(m, j), u_zz(m, j), u_al(m, i), u_be(m, i), u_al(m, j), u_be(m, j)) - 8 * 0.9 * (u_Q(m, A, i, j) + u_SA(m, i, j))) / 1.2
@table(3, u_nX(0), u_nX(0))
def u_N1t0(A: Nat, i: Nat, j: Nat) -> Real:
    return u_N1f(0, A, i, j)
@table(3, u_nX(1), u_nX(1))
def u_N1t1(A: Nat, i: Nat, j: Nat) -> Real:
    return u_N1f(1, A, i, j)
@table(3, u_nX(2), u_nX(2))
def u_N1t2(A: Nat, i: Nat, j: Nat) -> Real:
    return u_N1f(2, A, i, j)
@table(3, u_nX(3), u_nX(3))
def u_N1t3(A: Nat, i: Nat, j: Nat) -> Real:
    return u_N1f(3, A, i, j)
@table(3, u_nX(4), u_nX(4))
def u_N1t4(A: Nat, i: Nat, j: Nat) -> Real:
    return u_N1f(4, A, i, j)
@table(3, u_nX(5), u_nX(5))
def u_N1t5(A: Nat, i: Nat, j: Nat) -> Real:
    return u_N1f(5, A, i, j)
@table(3, u_nX(6), u_nX(6))
def u_N1t6(A: Nat, i: Nat, j: Nat) -> Real:
    return u_N1f(6, A, i, j)
@table(3, u_nX(7), u_nX(7))
def u_N1t7(A: Nat, i: Nat, j: Nat) -> Real:
    return u_N1f(7, A, i, j)
@table(3, u_nX(8), u_nX(8))
def u_N1t8(A: Nat, i: Nat, j: Nat) -> Real:
    return u_N1f(8, A, i, j)
def u_N1(m: Nat, A: Nat, i: Nat, j: Nat) -> Real:
    return u_N1t0(A, i, j) if m == 0 else u_N1t1(A, i, j) if m == 1 else u_N1t2(A, i, j) if m == 2 else u_N1t3(A, i, j) if m == 3 else u_N1t4(A, i, j) if m == 4 else u_N1t5(A, i, j) if m == 5 else u_N1t6(A, i, j) if m == 6 else u_N1t7(A, i, j) if m == 7 else u_N1t8(A, i, j) if m == 8 else u_N1f(m, A, i, j)
def u_N2f(m: Nat, A: Nat, i: Nat, j: Nat) -> Real:
    return 2 * (8 * 0.9 * u_S(m, i, j) - obR(2, m, u_X(A), u_ex(m, i), u_zz(m, i), u_ex(m, j), u_zz(m, j), u_al(m, i), u_be(m, i), 1, 0)) / 1.2
@table(3, u_nX(0), u_nX(0))
def u_N2t0(A: Nat, i: Nat, j: Nat) -> Real:
    return u_N2f(0, A, i, j)
@table(3, u_nX(1), u_nX(1))
def u_N2t1(A: Nat, i: Nat, j: Nat) -> Real:
    return u_N2f(1, A, i, j)
@table(3, u_nX(2), u_nX(2))
def u_N2t2(A: Nat, i: Nat, j: Nat) -> Real:
    return u_N2f(2, A, i, j)
@table(3, u_nX(3), u_nX(3))
def u_N2t3(A: Nat, i: Nat, j: Nat) -> Real:
    return u_N2f(3, A, i, j)
@table(3, u_nX(4), u_nX(4))
def u_N2t4(A: Nat, i: Nat, j: Nat) -> Real:
    return u_N2f(4, A, i, j)
@table(3, u_nX(5), u_nX(5))
def u_N2t5(A: Nat, i: Nat, j: Nat) -> Real:
    return u_N2f(5, A, i, j)
@table(3, u_nX(6), u_nX(6))
def u_N2t6(A: Nat, i: Nat, j: Nat) -> Real:
    return u_N2f(6, A, i, j)
@table(3, u_nX(7), u_nX(7))
def u_N2t7(A: Nat, i: Nat, j: Nat) -> Real:
    return u_N2f(7, A, i, j)
@table(3, u_nX(8), u_nX(8))
def u_N2t8(A: Nat, i: Nat, j: Nat) -> Real:
    return u_N2f(8, A, i, j)
def u_N2(m: Nat, A: Nat, i: Nat, j: Nat) -> Real:
    return u_N2t0(A, i, j) if m == 0 else u_N2t1(A, i, j) if m == 1 else u_N2t2(A, i, j) if m == 2 else u_N2t3(A, i, j) if m == 3 else u_N2t4(A, i, j) if m == 4 else u_N2t5(A, i, j) if m == 5 else u_N2t6(A, i, j) if m == 6 else u_N2t7(A, i, j) if m == 7 else u_N2t8(A, i, j) if m == 8 else u_N2f(m, A, i, j)
def u_N3f(m: Nat, A: Nat, i: Nat, j: Nat) -> Real:
    return obR(1, m, u_X(A), u_ex(m, i), u_zz(m, i), u_ex(m, j), u_zz(m, j), 1, 0, 1, 0) / 1.2
@table(3, u_nX(0), u_nX(0))
def u_N3t0(A: Nat, i: Nat, j: Nat) -> Real:
    return u_N3f(0, A, i, j)
@table(3, u_nX(1), u_nX(1))
def u_N3t1(A: Nat, i: Nat, j: Nat) -> Real:
    return u_N3f(1, A, i, j)
@table(3, u_nX(2), u_nX(2))
def u_N3t2(A: Nat, i: Nat, j: Nat) -> Real:
    return u_N3f(2, A, i, j)
@table(3, u_nX(3), u_nX(3))
def u_N3t3(A: Nat, i: Nat, j: Nat) -> Real:
    return u_N3f(3, A, i, j)
@table(3, u_nX(4), u_nX(4))
def u_N3t4(A: Nat, i: Nat, j: Nat) -> Real:
    return u_N3f(4, A, i, j)
@table(3, u_nX(5), u_nX(5))
def u_N3t5(A: Nat, i: Nat, j: Nat) -> Real:
    return u_N3f(5, A, i, j)
@table(3, u_nX(6), u_nX(6))
def u_N3t6(A: Nat, i: Nat, j: Nat) -> Real:
    return u_N3f(6, A, i, j)
@table(3, u_nX(7), u_nX(7))
def u_N3t7(A: Nat, i: Nat, j: Nat) -> Real:
    return u_N3f(7, A, i, j)
@table(3, u_nX(8), u_nX(8))
def u_N3t8(A: Nat, i: Nat, j: Nat) -> Real:
    return u_N3f(8, A, i, j)
def u_N3(m: Nat, A: Nat, i: Nat, j: Nat) -> Real:
    return u_N3t0(A, i, j) if m == 0 else u_N3t1(A, i, j) if m == 1 else u_N3t2(A, i, j) if m == 2 else u_N3t3(A, i, j) if m == 3 else u_N3t4(A, i, j) if m == 4 else u_N3t5(A, i, j) if m == 5 else u_N3t6(A, i, j) if m == 6 else u_N3t7(A, i, j) if m == 7 else u_N3t8(A, i, j) if m == 8 else u_N3f(m, A, i, j)
def u_V1f(m: Nat, A: Nat, w: Nat, i: Nat) -> Real:
    return sum(u_U(m, A, w, j) * u_N1(m, A, i, j) + u_F(m, A, w, j) * u_N2(m, A, i, j) for j in range(u_nX(m)))
@table(3, u_nX(0) + u_nk(0), u_nX(0))
def u_V1t0(A: Nat, w: Nat, i: Nat) -> Real:
    return u_V1f(0, A, w, i)
@table(3, u_nX(1) + u_nk(1), u_nX(1))
def u_V1t1(A: Nat, w: Nat, i: Nat) -> Real:
    return u_V1f(1, A, w, i)
@table(3, u_nX(2) + u_nk(2), u_nX(2))
def u_V1t2(A: Nat, w: Nat, i: Nat) -> Real:
    return u_V1f(2, A, w, i)
@table(3, u_nX(3) + u_nk(3), u_nX(3))
def u_V1t3(A: Nat, w: Nat, i: Nat) -> Real:
    return u_V1f(3, A, w, i)
@table(3, u_nX(4) + u_nk(4), u_nX(4))
def u_V1t4(A: Nat, w: Nat, i: Nat) -> Real:
    return u_V1f(4, A, w, i)
@table(3, u_nX(5) + u_nk(5), u_nX(5))
def u_V1t5(A: Nat, w: Nat, i: Nat) -> Real:
    return u_V1f(5, A, w, i)
@table(3, u_nX(6) + u_nk(6), u_nX(6))
def u_V1t6(A: Nat, w: Nat, i: Nat) -> Real:
    return u_V1f(6, A, w, i)
@table(3, u_nX(7) + u_nk(7), u_nX(7))
def u_V1t7(A: Nat, w: Nat, i: Nat) -> Real:
    return u_V1f(7, A, w, i)
@table(3, u_nX(8) + u_nk(8), u_nX(8))
def u_V1t8(A: Nat, w: Nat, i: Nat) -> Real:
    return u_V1f(8, A, w, i)
def u_V1(m: Nat, A: Nat, w: Nat, i: Nat) -> Real:
    return u_V1t0(A, w, i) if m == 0 else u_V1t1(A, w, i) if m == 1 else u_V1t2(A, w, i) if m == 2 else u_V1t3(A, w, i) if m == 3 else u_V1t4(A, w, i) if m == 4 else u_V1t5(A, w, i) if m == 5 else u_V1t6(A, w, i) if m == 6 else u_V1t7(A, w, i) if m == 7 else u_V1t8(A, w, i) if m == 8 else u_V1f(m, A, w, i)
def u_V2f(m: Nat, A: Nat, w: Nat, i: Nat) -> Real:
    return sum(u_F(m, A, w, j) * u_N3(m, A, i, j) for j in range(u_nX(m)))
@table(3, u_nX(0) + u_nk(0), u_nX(0))
def u_V2t0(A: Nat, w: Nat, i: Nat) -> Real:
    return u_V2f(0, A, w, i)
@table(3, u_nX(1) + u_nk(1), u_nX(1))
def u_V2t1(A: Nat, w: Nat, i: Nat) -> Real:
    return u_V2f(1, A, w, i)
@table(3, u_nX(2) + u_nk(2), u_nX(2))
def u_V2t2(A: Nat, w: Nat, i: Nat) -> Real:
    return u_V2f(2, A, w, i)
@table(3, u_nX(3) + u_nk(3), u_nX(3))
def u_V2t3(A: Nat, w: Nat, i: Nat) -> Real:
    return u_V2f(3, A, w, i)
@table(3, u_nX(4) + u_nk(4), u_nX(4))
def u_V2t4(A: Nat, w: Nat, i: Nat) -> Real:
    return u_V2f(4, A, w, i)
@table(3, u_nX(5) + u_nk(5), u_nX(5))
def u_V2t5(A: Nat, w: Nat, i: Nat) -> Real:
    return u_V2f(5, A, w, i)
@table(3, u_nX(6) + u_nk(6), u_nX(6))
def u_V2t6(A: Nat, w: Nat, i: Nat) -> Real:
    return u_V2f(6, A, w, i)
@table(3, u_nX(7) + u_nk(7), u_nX(7))
def u_V2t7(A: Nat, w: Nat, i: Nat) -> Real:
    return u_V2f(7, A, w, i)
@table(3, u_nX(8) + u_nk(8), u_nX(8))
def u_V2t8(A: Nat, w: Nat, i: Nat) -> Real:
    return u_V2f(8, A, w, i)
def u_V2(m: Nat, A: Nat, w: Nat, i: Nat) -> Real:
    return u_V2t0(A, w, i) if m == 0 else u_V2t1(A, w, i) if m == 1 else u_V2t2(A, w, i) if m == 2 else u_V2t3(A, w, i) if m == 3 else u_V2t4(A, w, i) if m == 4 else u_V2t5(A, w, i) if m == 5 else u_V2t6(A, w, i) if m == 6 else u_V2t7(A, w, i) if m == 7 else u_V2t8(A, w, i) if m == 8 else u_V2f(m, A, w, i)
def u_V3f(m: Nat, A: Nat, w: Nat, i: Nat) -> Real:
    return sum(u_U(m, A, u_nX(m) + w, j) * u_Q(m, A, i, j) for j in range(u_nX(m)))
@table(3, u_nk(0), u_nX(0))
def u_V3t0(A: Nat, w: Nat, i: Nat) -> Real:
    return u_V3f(0, A, w, i)
@table(3, u_nk(1), u_nX(1))
def u_V3t1(A: Nat, w: Nat, i: Nat) -> Real:
    return u_V3f(1, A, w, i)
@table(3, u_nk(2), u_nX(2))
def u_V3t2(A: Nat, w: Nat, i: Nat) -> Real:
    return u_V3f(2, A, w, i)
@table(3, u_nk(3), u_nX(3))
def u_V3t3(A: Nat, w: Nat, i: Nat) -> Real:
    return u_V3f(3, A, w, i)
@table(3, u_nk(4), u_nX(4))
def u_V3t4(A: Nat, w: Nat, i: Nat) -> Real:
    return u_V3f(4, A, w, i)
@table(3, u_nk(5), u_nX(5))
def u_V3t5(A: Nat, w: Nat, i: Nat) -> Real:
    return u_V3f(5, A, w, i)
@table(3, u_nk(6), u_nX(6))
def u_V3t6(A: Nat, w: Nat, i: Nat) -> Real:
    return u_V3f(6, A, w, i)
@table(3, u_nk(7), u_nX(7))
def u_V3t7(A: Nat, w: Nat, i: Nat) -> Real:
    return u_V3f(7, A, w, i)
@table(3, u_nk(8), u_nX(8))
def u_V3t8(A: Nat, w: Nat, i: Nat) -> Real:
    return u_V3f(8, A, w, i)
def u_V3(m: Nat, A: Nat, w: Nat, i: Nat) -> Real:
    return u_V3t0(A, w, i) if m == 0 else u_V3t1(A, w, i) if m == 1 else u_V3t2(A, w, i) if m == 2 else u_V3t3(A, w, i) if m == 3 else u_V3t4(A, w, i) if m == 4 else u_V3t5(A, w, i) if m == 5 else u_V3t6(A, w, i) if m == 6 else u_V3t7(A, w, i) if m == 7 else u_V3t8(A, w, i) if m == 8 else u_V3f(m, A, w, i)
assert all(psd(u_nk(m), lambda v, w: -sum(u_U(m, A, u_nX(m) + v, i) * u_V3(m, A, w, i) for i in range(u_nX(m))) - (0.0001 if v == w else 0)) for A in range(3) for m in range(9))
assert all(psd(u_nX(m) + u_nk(m), lambda v, w: (2 * u_P(m, A, v, w) if w < u_nX(m) else 0) - (u_MA(m, A, v, w) if v < u_nX(m) and w < u_nX(m) else 0) - sum(u_U(m, A, v, i) * u_V1(m, A, w, i) + u_F(m, A, v, i) * u_V2(m, A, w, i) for i in range(u_nX(m)))) for A in range(3) for m in range(9))
def u_MSf(m: Nat, v: Nat, w: Nat) -> Real:
    return sum(u_Z(A) / 6 * u_MA(m, A, v, w) for A in range(3))
@table(u_nX(0), u_nX(0))
def u_MSt0(v: Nat, w: Nat) -> Real:
    return u_MSf(0, v, w)
@table(u_nX(1), u_nX(1))
def u_MSt1(v: Nat, w: Nat) -> Real:
    return u_MSf(1, v, w)
@table(u_nX(2), u_nX(2))
def u_MSt2(v: Nat, w: Nat) -> Real:
    return u_MSf(2, v, w)
@table(u_nX(3), u_nX(3))
def u_MSt3(v: Nat, w: Nat) -> Real:
    return u_MSf(3, v, w)
@table(u_nX(4), u_nX(4))
def u_MSt4(v: Nat, w: Nat) -> Real:
    return u_MSf(4, v, w)
@table(u_nX(5), u_nX(5))
def u_MSt5(v: Nat, w: Nat) -> Real:
    return u_MSf(5, v, w)
@table(u_nX(6), u_nX(6))
def u_MSt6(v: Nat, w: Nat) -> Real:
    return u_MSf(6, v, w)
@table(u_nX(7), u_nX(7))
def u_MSt7(v: Nat, w: Nat) -> Real:
    return u_MSf(7, v, w)
@table(u_nX(8), u_nX(8))
def u_MSt8(v: Nat, w: Nat) -> Real:
    return u_MSf(8, v, w)
def u_MS(m: Nat, v: Nat, w: Nat) -> Real:
    return u_MSt0(v, w) if m == 0 else u_MSt1(v, w) if m == 1 else u_MSt2(v, w) if m == 2 else u_MSt3(v, w) if m == 3 else u_MSt4(v, w) if m == 4 else u_MSt5(v, w) if m == 5 else u_MSt6(v, w) if m == 6 else u_MSt7(v, w) if m == 7 else u_MSt8(v, w) if m == 8 else u_MSf(m, v, w)
def u_MOf(m: Nat, j: Nat, v: Nat) -> Real:
    return sum(u_O(m, w, j) * u_MS(m, v, w) for w in range(u_nX(m)))
@table(u_nX(0), u_nX(0))
def u_MOt0(j: Nat, v: Nat) -> Real:
    return u_MOf(0, j, v)
@table(u_nX(1), u_nX(1))
def u_MOt1(j: Nat, v: Nat) -> Real:
    return u_MOf(1, j, v)
@table(u_nX(2), u_nX(2))
def u_MOt2(j: Nat, v: Nat) -> Real:
    return u_MOf(2, j, v)
@table(u_nX(3), u_nX(3))
def u_MOt3(j: Nat, v: Nat) -> Real:
    return u_MOf(3, j, v)
@table(u_nX(4), u_nX(4))
def u_MOt4(j: Nat, v: Nat) -> Real:
    return u_MOf(4, j, v)
@table(u_nX(5), u_nX(5))
def u_MOt5(j: Nat, v: Nat) -> Real:
    return u_MOf(5, j, v)
@table(u_nX(6), u_nX(6))
def u_MOt6(j: Nat, v: Nat) -> Real:
    return u_MOf(6, j, v)
@table(u_nX(7), u_nX(7))
def u_MOt7(j: Nat, v: Nat) -> Real:
    return u_MOf(7, j, v)
@table(u_nX(8), u_nX(8))
def u_MOt8(j: Nat, v: Nat) -> Real:
    return u_MOf(8, j, v)
def u_MO(m: Nat, j: Nat, v: Nat) -> Real:
    return u_MOt0(j, v) if m == 0 else u_MOt1(j, v) if m == 1 else u_MOt2(j, v) if m == 2 else u_MOt3(j, v) if m == 3 else u_MOt4(j, v) if m == 4 else u_MOt5(j, v) if m == 5 else u_MOt6(j, v) if m == 6 else u_MOt7(j, v) if m == 7 else u_MOt8(j, v) if m == 8 else u_MOf(m, j, v)
def u_hCf(m: Nat, j: Nat, a: Nat) -> Real:
    return sum(u_C(m, b, j) * u_h(m, a, b) for b in range(u_nO(m)))
@table(u_nX(0), u_nO(0))
def u_hCt0(j: Nat, a: Nat) -> Real:
    return u_hCf(0, j, a)
@table(u_nX(1), u_nO(1))
def u_hCt1(j: Nat, a: Nat) -> Real:
    return u_hCf(1, j, a)
@table(u_nX(2), u_nO(2))
def u_hCt2(j: Nat, a: Nat) -> Real:
    return u_hCf(2, j, a)
@table(u_nX(3), u_nO(3))
def u_hCt3(j: Nat, a: Nat) -> Real:
    return u_hCf(3, j, a)
@table(u_nX(4), u_nO(4))
def u_hCt4(j: Nat, a: Nat) -> Real:
    return u_hCf(4, j, a)
@table(u_nX(5), u_nO(5))
def u_hCt5(j: Nat, a: Nat) -> Real:
    return u_hCf(5, j, a)
@table(u_nX(6), u_nO(6))
def u_hCt6(j: Nat, a: Nat) -> Real:
    return u_hCf(6, j, a)
@table(u_nX(7), u_nO(7))
def u_hCt7(j: Nat, a: Nat) -> Real:
    return u_hCf(7, j, a)
@table(u_nX(8), u_nO(8))
def u_hCt8(j: Nat, a: Nat) -> Real:
    return u_hCf(8, j, a)
def u_hC(m: Nat, j: Nat, a: Nat) -> Real:
    return u_hCt0(j, a) if m == 0 else u_hCt1(j, a) if m == 1 else u_hCt2(j, a) if m == 2 else u_hCt3(j, a) if m == 3 else u_hCt4(j, a) if m == 4 else u_hCt5(j, a) if m == 5 else u_hCt6(j, a) if m == 6 else u_hCt7(j, a) if m == 7 else u_hCt8(j, a) if m == 8 else u_hCf(m, j, a)
def u_Tmf(m: Nat, i: Nat, j: Nat) -> Real:
    return sum(u_O(m, v, i) * u_MO(m, j, v) for v in range(u_nX(m))) - sum(u_C(m, a, i) * u_hC(m, j, a) for a in range(u_nO(m)))
@table(u_nX(0), u_nX(0))
def u_Tmt0(i: Nat, j: Nat) -> Real:
    return u_Tmf(0, i, j)
@table(u_nX(1), u_nX(1))
def u_Tmt1(i: Nat, j: Nat) -> Real:
    return u_Tmf(1, i, j)
@table(u_nX(2), u_nX(2))
def u_Tmt2(i: Nat, j: Nat) -> Real:
    return u_Tmf(2, i, j)
@table(u_nX(3), u_nX(3))
def u_Tmt3(i: Nat, j: Nat) -> Real:
    return u_Tmf(3, i, j)
@table(u_nX(4), u_nX(4))
def u_Tmt4(i: Nat, j: Nat) -> Real:
    return u_Tmf(4, i, j)
@table(u_nX(5), u_nX(5))
def u_Tmt5(i: Nat, j: Nat) -> Real:
    return u_Tmf(5, i, j)
@table(u_nX(6), u_nX(6))
def u_Tmt6(i: Nat, j: Nat) -> Real:
    return u_Tmf(6, i, j)
@table(u_nX(7), u_nX(7))
def u_Tmt7(i: Nat, j: Nat) -> Real:
    return u_Tmf(7, i, j)
@table(u_nX(8), u_nX(8))
def u_Tmt8(i: Nat, j: Nat) -> Real:
    return u_Tmf(8, i, j)
def u_Tm(m: Nat, i: Nat, j: Nat) -> Real:
    return u_Tmt0(i, j) if m == 0 else u_Tmt1(i, j) if m == 1 else u_Tmt2(i, j) if m == 2 else u_Tmt3(i, j) if m == 3 else u_Tmt4(i, j) if m == 4 else u_Tmt5(i, j) if m == 5 else u_Tmt6(i, j) if m == 6 else u_Tmt7(i, j) if m == 7 else u_Tmt8(i, j) if m == 8 else u_Tmf(m, i, j)
assert all(u_nP(m) <= u_nG(m) and u_nG(m) <= u_nX(m) for m in range(9))
assert all(j < u_nP(m) or u_C(m, a, j) == 0 for m in range(9) for a in range(u_nO(m)) for j in range(u_nX(m)))
def u_nM() -> Nat: ...
def u_osd(p: Nat) -> Nat: ...
def u_os(p: Nat) -> Nat:
    return min(u_osd(p), 16)
def u_ok(p: Nat) -> Nat: ...
def u_oi(s: Nat, a: Nat) -> Nat: ...
def u_bar(p: Nat) -> Nat:
    return u_oi(16 - u_os(p), u_ok(p)) if p < u_nM() else p
assert all(u_ok(p) < u_nO(am(u_os(p))) and u_oi(u_os(p), u_ok(p)) == p for p in range(u_nM()))
assert all(u_oi(s, a) < u_nM() and u_os(u_oi(s, a)) == s and u_ok(u_oi(s, a)) == a for s in range(17) for a in range(u_nO(am(s))))
assert all(u_bar(u_bar(p)) == p and u_bar(p) < u_nM() and u_os(u_bar(p)) == 16 - u_os(p) and u_ok(u_bar(p)) == u_ok(p) for p in range(u_nM()))
def u_hg(p: Nat, q: Nat) -> Real:
    return u_h(am(u_os(p)), u_ok(p), u_ok(q)) if u_os(p) == u_os(q) else 0
def u_Sg(p: Nat, q: Nat) -> Real:
    return sum(u_C(am(u_os(p)), u_ok(p), i) * sum(u_C(am(u_os(q)), u_ok(q), j) * u_S(am(u_os(p)), i, j) for j in range(u_nP(am(u_os(q))))) for i in range(u_nP(am(u_os(p))))) if u_os(p) == u_os(q) else 0
assert psd(2 * u_nM(), lambda p, q: (1 if p == q else 0) - (1 if p % 2 == q % 2 else 0) * u_Sg(q // 2, p // 2))
assert u_nM() != 0

def u_mir(m: Nat, j: Nat) -> Nat: ...
def u_prd(m: Nat, a: Nat) -> Nat: ...
def u_pr(p: Nat) -> Nat:
    return u_prd(am(u_os(p)), u_ok(p))
def u_Gd(g: Nat, m: Nat, i: Nat, j: Nat) -> Real: ...
def u_G(g: Nat, m: Nat, i: Nat, j: Nat) -> Real:
    return u_Gd(g, m, max(i, j), min(i, j))
assert all(u_mir(m, j) < u_nG(m) and u_mir(m, u_mir(m, j)) == j and (u_nP(m) <= j or u_mir(m, j) < u_nP(m)) and u_ex(m, u_mir(m, j)) == u_ex(m, j) and u_zz(m, u_mir(m, j)) == -u_zz(m, j) for m in range(9) for j in range(u_nG(m)))
assert all(u_C(am(u_os(p)), u_ok(p), u_mir(am(u_os(p)), j)) == sgn(u_pr(p)) * u_C(am(u_os(p)), u_ok(p), j) for p in range(u_nM()) for j in range(u_nP(am(u_os(p)))))
assert all(u_G(g, m, u_mir(m, i), u_mir(m, j)) == sgn(g // 10) * u_G(g, m, i, j) for g in range(20) for m in range(9) for i in range(u_nG(m)) for j in range(u_nG(m)))
def u_nRd(L: Nat) -> Nat: ...
def u_nR(L: Nat) -> Nat:
    return u_nRd(L) + 1
def u_rs(L: Nat, i: Nat, w: Nat) -> Nat: ...
def u_rj(L: Nat, i: Nat, w: Nat) -> Nat: ...
def u_ra(L: Nat, i: Nat, w: Nat) -> Real:
    return u_ex(am(u_rs(L, i, w)), u_rj(L, i, w))
def u_rz(L: Nat, i: Nat, w: Nat) -> Real:
    return u_zz(am(u_rs(L, i, w)), u_rj(L, i, w))
assert all(u_rs(L, i, 0) <= 16 and u_rs(L, i, 1) <= 16 and u_rs(L, i, 0) + u_rs(L, i, 1) == L + 16 for L in range(11) for i in range(u_nR(L)))
def u_gid(L: Nat, s: Nat, j: Nat, k: Nat) -> Nat: ...
def u_gi(L: Nat, s: Nat, j: Nat, k: Nat) -> Nat:
    return u_gid(L, s, j, k) % u_nR(L)
def u_gw(L: Nat, s: Nat, j: Nat, k: Nat) -> Nat: ...
def u_gm(L: Nat, s: Nat, j: Nat, k: Nat) -> Nat: ...
def u_good(L: Nat, s: Nat, j: Nat, k: Nat) -> Nat:
    i = u_gi(L, s, j, k)
    w = 0 if u_gw(L, s, j, k) == 0 else 1
    e = 1 if u_gm(L, s, j, k) == 0 else -1
    return 1 if s == u_rs(L, i, w) and u_ex(am(s), j) == u_ra(L, i, w) and u_zz(am(s), j) == e * u_rz(L, i, w) and L + 16 - s == u_rs(L, i, 1 - w) and u_ex(am(L + 16 - s), k) == u_ra(L, i, 1 - w) and u_zz(am(L + 16 - s), k) == e * u_rz(L, i, 1 - w) else 0
def u_gs(L: Nat, o: Nat, r: Nat, s: Nat, j: Nat, k: Nat) -> Real:
    return (1 if u_gw(L, s, j, k) == 0 else sgn(o)) * (1 if u_gm(L, s, j, k) == 0 else sgn(r))
def u_nF(L: Nat, r: Nat) -> Nat: ...
def u_nT(L: Nat, o: Nat, r: Nat) -> Nat:
    return u_nF(L, r) + (10 if L == 0 and o == 0 else 0)
def u_LP(L: Nat, r: Nat, i: Nat) -> Nat: ...
def u_LQ(L: Nat, r: Nat, i: Nat) -> Nat: ...
def u_np(L: Nat) -> Nat: ...
def u_nq(L: Nat) -> Nat: ...
assert all(u_LP(L, r, i) < u_nM() and u_LQ(L, r, i) < u_nM() and u_os(u_LP(L, r, i)) + u_os(u_LQ(L, r, i)) == L + 16 and (u_pr(u_LP(L, r, i)) + u_pr(u_LQ(L, r, i))) % 2 == r and all(u_good(L, u_os(u_LP(L, r, i)), j, k) == 1 for j in range(u_nP(am(u_os(u_LP(L, r, i))))) for k in range(u_nP(am(u_os(u_LQ(L, r, i)))))) for L in range(11) for r in range(2) for i in range(u_nF(L, r)))
assert all(u_G(g, am(s), j, k) == 0 or u_good(0, s, j, k) == 1 for g in range(20) for s in range(17) for j in range(u_nG(am(s))) for k in range(u_nG(am(s))))
def u_rawf(L: Nat, i: Nat, j: Nat, w: Nat, e: Nat) -> Real:
    return eri(u_rs(L, i, 0), u_ra(L, i, 0), u_rz(L, i, 0), u_rs(L, i, 1), u_ra(L, i, 1), u_rz(L, i, 1), u_rs(L, j, w), u_ra(L, j, w), sgn(e) * u_rz(L, j, w), u_rs(L, j, 1 - w), u_ra(L, j, 1 - w), sgn(e) * u_rz(L, j, 1 - w)) if j <= i else 0
@table(u_nR(0), u_nR(0), 2, 2)
def u_rawt0(i: Nat, j: Nat, w: Nat, e: Nat) -> Real:
    return u_rawf(0, i, j, w, e)
@table(u_nR(1), u_nR(1), 2, 2)
def u_rawt1(i: Nat, j: Nat, w: Nat, e: Nat) -> Real:
    return u_rawf(1, i, j, w, e)
@table(u_nR(2), u_nR(2), 2, 2)
def u_rawt2(i: Nat, j: Nat, w: Nat, e: Nat) -> Real:
    return u_rawf(2, i, j, w, e)
@table(u_nR(3), u_nR(3), 2, 2)
def u_rawt3(i: Nat, j: Nat, w: Nat, e: Nat) -> Real:
    return u_rawf(3, i, j, w, e)
@table(u_nR(4), u_nR(4), 2, 2)
def u_rawt4(i: Nat, j: Nat, w: Nat, e: Nat) -> Real:
    return u_rawf(4, i, j, w, e)
@table(u_nR(5), u_nR(5), 2, 2)
def u_rawt5(i: Nat, j: Nat, w: Nat, e: Nat) -> Real:
    return u_rawf(5, i, j, w, e)
@table(u_nR(6), u_nR(6), 2, 2)
def u_rawt6(i: Nat, j: Nat, w: Nat, e: Nat) -> Real:
    return u_rawf(6, i, j, w, e)
@table(u_nR(7), u_nR(7), 2, 2)
def u_rawt7(i: Nat, j: Nat, w: Nat, e: Nat) -> Real:
    return u_rawf(7, i, j, w, e)
@table(u_nR(8), u_nR(8), 2, 2)
def u_rawt8(i: Nat, j: Nat, w: Nat, e: Nat) -> Real:
    return u_rawf(8, i, j, w, e)
@table(u_nR(9), u_nR(9), 2, 2)
def u_rawt9(i: Nat, j: Nat, w: Nat, e: Nat) -> Real:
    return u_rawf(9, i, j, w, e)
@table(u_nR(10), u_nR(10), 2, 2)
def u_rawt10(i: Nat, j: Nat, w: Nat, e: Nat) -> Real:
    return u_rawf(10, i, j, w, e)
def u_raw(L: Nat, i: Nat, j: Nat, w: Nat, e: Nat) -> Real:
    return u_rawt0(i, j, w, e) if L == 0 else u_rawt1(i, j, w, e) if L == 1 else u_rawt2(i, j, w, e) if L == 2 else u_rawt3(i, j, w, e) if L == 3 else u_rawt4(i, j, w, e) if L == 4 else u_rawt5(i, j, w, e) if L == 5 else u_rawt6(i, j, w, e) if L == 6 else u_rawt7(i, j, w, e) if L == 7 else u_rawt8(i, j, w, e) if L == 8 else u_rawt9(i, j, w, e) if L == 9 else u_rawt10(i, j, w, e) if L == 10 else u_rawf(L, i, j, w, e)
def u_T0(L: Nat, o: Nat, r: Nat, i: Nat, j: Nat) -> Real:
    return 4 * (u_raw(L, i, j, 0, 0) + sgn(o) * u_raw(L, i, j, 1, 0) + sgn(r) * (u_raw(L, i, j, 0, 1) + sgn(o) * u_raw(L, i, j, 1, 1)))
def u_Tf(L: Nat, o: Nat, r: Nat, i: Nat, j: Nat) -> Real:
    return u_T0(L, o, r, max(i, j), min(i, j))
@table(2, 2, u_nR(0), u_nR(0))
def u_Tt0(o: Nat, r: Nat, i: Nat, j: Nat) -> Real:
    return u_Tf(0, o, r, i, j)
@table(2, 2, u_nR(1), u_nR(1))
def u_Tt1(o: Nat, r: Nat, i: Nat, j: Nat) -> Real:
    return u_Tf(1, o, r, i, j)
@table(2, 2, u_nR(2), u_nR(2))
def u_Tt2(o: Nat, r: Nat, i: Nat, j: Nat) -> Real:
    return u_Tf(2, o, r, i, j)
@table(2, 2, u_nR(3), u_nR(3))
def u_Tt3(o: Nat, r: Nat, i: Nat, j: Nat) -> Real:
    return u_Tf(3, o, r, i, j)
@table(2, 2, u_nR(4), u_nR(4))
def u_Tt4(o: Nat, r: Nat, i: Nat, j: Nat) -> Real:
    return u_Tf(4, o, r, i, j)
@table(2, 2, u_nR(5), u_nR(5))
def u_Tt5(o: Nat, r: Nat, i: Nat, j: Nat) -> Real:
    return u_Tf(5, o, r, i, j)
@table(2, 2, u_nR(6), u_nR(6))
def u_Tt6(o: Nat, r: Nat, i: Nat, j: Nat) -> Real:
    return u_Tf(6, o, r, i, j)
@table(2, 2, u_nR(7), u_nR(7))
def u_Tt7(o: Nat, r: Nat, i: Nat, j: Nat) -> Real:
    return u_Tf(7, o, r, i, j)
@table(2, 2, u_nR(8), u_nR(8))
def u_Tt8(o: Nat, r: Nat, i: Nat, j: Nat) -> Real:
    return u_Tf(8, o, r, i, j)
@table(2, 2, u_nR(9), u_nR(9))
def u_Tt9(o: Nat, r: Nat, i: Nat, j: Nat) -> Real:
    return u_Tf(9, o, r, i, j)
@table(2, 2, u_nR(10), u_nR(10))
def u_Tt10(o: Nat, r: Nat, i: Nat, j: Nat) -> Real:
    return u_Tf(10, o, r, i, j)
def u_T(L: Nat, o: Nat, r: Nat, i: Nat, j: Nat) -> Real:
    return u_Tt0(o, r, i, j) if L == 0 else u_Tt1(o, r, i, j) if L == 1 else u_Tt2(o, r, i, j) if L == 2 else u_Tt3(o, r, i, j) if L == 3 else u_Tt4(o, r, i, j) if L == 4 else u_Tt5(o, r, i, j) if L == 5 else u_Tt6(o, r, i, j) if L == 6 else u_Tt7(o, r, i, j) if L == 7 else u_Tt8(o, r, i, j) if L == 8 else u_Tt9(o, r, i, j) if L == 9 else u_Tt10(o, r, i, j) if L == 10 else u_Tf(L, o, r, i, j)
def u_Csf(L: Nat, o: Nat, r: Nat, p: Nat, k: Nat, j: Nat) -> Real:
    return u_C(am(u_os(p)), u_ok(p), j) * u_gs(L, o, r, u_os(p), j, k)
@table(2, 2, u_np(0), u_nq(0), u_nP(0))
def u_Cst0(o: Nat, r: Nat, p: Nat, k: Nat, j: Nat) -> Real:
    return u_Csf(0, o, r, p, k, j)
@table(2, 2, u_np(1), u_nq(1), u_nP(0))
def u_Cst1(o: Nat, r: Nat, p: Nat, k: Nat, j: Nat) -> Real:
    return u_Csf(1, o, r, p, k, j)
@table(2, 2, u_np(2), u_nq(2), u_nP(0))
def u_Cst2(o: Nat, r: Nat, p: Nat, k: Nat, j: Nat) -> Real:
    return u_Csf(2, o, r, p, k, j)
@table(2, 2, u_np(3), u_nq(3), u_nP(0))
def u_Cst3(o: Nat, r: Nat, p: Nat, k: Nat, j: Nat) -> Real:
    return u_Csf(3, o, r, p, k, j)
@table(2, 2, u_np(4), u_nq(4), u_nP(0))
def u_Cst4(o: Nat, r: Nat, p: Nat, k: Nat, j: Nat) -> Real:
    return u_Csf(4, o, r, p, k, j)
@table(2, 2, u_np(5), u_nq(5), u_nP(0))
def u_Cst5(o: Nat, r: Nat, p: Nat, k: Nat, j: Nat) -> Real:
    return u_Csf(5, o, r, p, k, j)
@table(2, 2, u_np(6), u_nq(6), u_nP(0))
def u_Cst6(o: Nat, r: Nat, p: Nat, k: Nat, j: Nat) -> Real:
    return u_Csf(6, o, r, p, k, j)
@table(2, 2, u_np(7), u_nq(7), u_nP(0))
def u_Cst7(o: Nat, r: Nat, p: Nat, k: Nat, j: Nat) -> Real:
    return u_Csf(7, o, r, p, k, j)
@table(2, 2, u_np(8), u_nq(8), u_nP(0))
def u_Cst8(o: Nat, r: Nat, p: Nat, k: Nat, j: Nat) -> Real:
    return u_Csf(8, o, r, p, k, j)
@table(2, 2, u_np(9), u_nq(9), u_nP(0))
def u_Cst9(o: Nat, r: Nat, p: Nat, k: Nat, j: Nat) -> Real:
    return u_Csf(9, o, r, p, k, j)
@table(2, 2, u_np(10), u_nq(10), u_nP(0))
def u_Cst10(o: Nat, r: Nat, p: Nat, k: Nat, j: Nat) -> Real:
    return u_Csf(10, o, r, p, k, j)
def u_Cs(L: Nat, o: Nat, r: Nat, p: Nat, k: Nat, j: Nat) -> Real:
    return u_Cst0(o, r, p, k, j) if L == 0 else u_Cst1(o, r, p, k, j) if L == 1 else u_Cst2(o, r, p, k, j) if L == 2 else u_Cst3(o, r, p, k, j) if L == 3 else u_Cst4(o, r, p, k, j) if L == 4 else u_Cst5(o, r, p, k, j) if L == 5 else u_Cst6(o, r, p, k, j) if L == 6 else u_Cst7(o, r, p, k, j) if L == 7 else u_Cst8(o, r, p, k, j) if L == 8 else u_Cst9(o, r, p, k, j) if L == 9 else u_Cst10(o, r, p, k, j) if L == 10 else u_Csf(L, o, r, p, k, j)
@table(20, 17, u_nq(11), u_nq(11))
def u_Gs(g: Nat, s: Nat, j: Nat, k: Nat) -> Real:
    return u_G(g, am(s), j, k) / 2 * u_gs(0, 0, g // 10, s, j, k)
@table(u_nR(0), 17, u_nq(11))
def u_ct(i: Nat, s: Nat, j: Nat) -> Nat:
    return sum(1 if u_gi(0, s, j, k) == i else 0 for k in range(u_nG(am(s))))
def u_Gvf(L: Nat, g: Nat, i: Nat) -> Real:
    return sum(0 if L == 0 and u_ct(i, s, j) == 0 else sum(u_Gs(g, s, j, k) if u_gi(L, s, j, k) == i else 0 for k in range(u_nG(am(s)))) for s in range(17) for j in range(u_nG(am(s))))
@table(20, u_nR(0))
def u_Gvt0(g: Nat, i: Nat) -> Real:
    return u_Gvf(0, g, i)
def u_Gv(L: Nat, g: Nat, i: Nat) -> Real:
    return u_Gvt0(g, i) if L == 0 else u_Gvf(L, g, i)
def u_X1f(L: Nat, o: Nat, r: Nat, c: Nat, p: Nat, k: Nat) -> Real:
    return sum(u_Cs(L, o, r, p, k, j) * u_T(L, o, r, c, u_gi(L, u_os(p), j, k)) for j in range(u_nP(am(u_os(p))))) if k < u_nP(am(L + 16 - u_os(p))) else 0
@table(2, 2, u_nR(0), u_np(0), u_nq(0))
def u_X1t0(o: Nat, r: Nat, c: Nat, p: Nat, k: Nat) -> Real:
    return u_X1f(0, o, r, c, p, k)
@table(2, 2, u_nR(1), u_np(1), u_nq(1))
def u_X1t1(o: Nat, r: Nat, c: Nat, p: Nat, k: Nat) -> Real:
    return u_X1f(1, o, r, c, p, k)
@table(2, 2, u_nR(2), u_np(2), u_nq(2))
def u_X1t2(o: Nat, r: Nat, c: Nat, p: Nat, k: Nat) -> Real:
    return u_X1f(2, o, r, c, p, k)
@table(2, 2, u_nR(3), u_np(3), u_nq(3))
def u_X1t3(o: Nat, r: Nat, c: Nat, p: Nat, k: Nat) -> Real:
    return u_X1f(3, o, r, c, p, k)
@table(2, 2, u_nR(4), u_np(4), u_nq(4))
def u_X1t4(o: Nat, r: Nat, c: Nat, p: Nat, k: Nat) -> Real:
    return u_X1f(4, o, r, c, p, k)
@table(2, 2, u_nR(5), u_np(5), u_nq(5))
def u_X1t5(o: Nat, r: Nat, c: Nat, p: Nat, k: Nat) -> Real:
    return u_X1f(5, o, r, c, p, k)
@table(2, 2, u_nR(6), u_np(6), u_nq(6))
def u_X1t6(o: Nat, r: Nat, c: Nat, p: Nat, k: Nat) -> Real:
    return u_X1f(6, o, r, c, p, k)
@table(2, 2, u_nR(7), u_np(7), u_nq(7))
def u_X1t7(o: Nat, r: Nat, c: Nat, p: Nat, k: Nat) -> Real:
    return u_X1f(7, o, r, c, p, k)
@table(2, 2, u_nR(8), u_np(8), u_nq(8))
def u_X1t8(o: Nat, r: Nat, c: Nat, p: Nat, k: Nat) -> Real:
    return u_X1f(8, o, r, c, p, k)
@table(2, 2, u_nR(9), u_np(9), u_nq(9))
def u_X1t9(o: Nat, r: Nat, c: Nat, p: Nat, k: Nat) -> Real:
    return u_X1f(9, o, r, c, p, k)
@table(2, 2, u_nR(10), u_np(10), u_nq(10))
def u_X1t10(o: Nat, r: Nat, c: Nat, p: Nat, k: Nat) -> Real:
    return u_X1f(10, o, r, c, p, k)
def u_X1(L: Nat, o: Nat, r: Nat, c: Nat, p: Nat, k: Nat) -> Real:
    return u_X1t0(o, r, c, p, k) if L == 0 else u_X1t1(o, r, c, p, k) if L == 1 else u_X1t2(o, r, c, p, k) if L == 2 else u_X1t3(o, r, c, p, k) if L == 3 else u_X1t4(o, r, c, p, k) if L == 4 else u_X1t5(o, r, c, p, k) if L == 5 else u_X1t6(o, r, c, p, k) if L == 6 else u_X1t7(o, r, c, p, k) if L == 7 else u_X1t8(o, r, c, p, k) if L == 8 else u_X1t9(o, r, c, p, k) if L == 9 else u_X1t10(o, r, c, p, k) if L == 10 else u_X1f(L, o, r, c, p, k)
def u_Y1f(L: Nat, o: Nat, r: Nat, I: Nat, c: Nat) -> Real:
    return sum(u_C(am(u_os(u_LQ(L, r, I))), u_ok(u_LQ(L, r, I)), k) * u_X1(L, o, r, c, u_LP(L, r, I), k) for k in range(u_nP(am(L + 16 - u_os(u_LP(L, r, I)))))) / 2 if I < u_nF(L, r) else sum(u_Gv(L, r * 10 + (I - u_nF(L, r)), i) * u_T(L, o, r, c, i) for i in range(u_nR(L))) if I < u_nT(L, o, r) else 0
@table(2, 2, u_nF(0, 2), u_nR(0))
def u_Y1t0(o: Nat, r: Nat, I: Nat, c: Nat) -> Real:
    return u_Y1f(0, o, r, I, c)
@table(2, 2, u_nF(1, 2), u_nR(1))
def u_Y1t1(o: Nat, r: Nat, I: Nat, c: Nat) -> Real:
    return u_Y1f(1, o, r, I, c)
@table(2, 2, u_nF(2, 2), u_nR(2))
def u_Y1t2(o: Nat, r: Nat, I: Nat, c: Nat) -> Real:
    return u_Y1f(2, o, r, I, c)
@table(2, 2, u_nF(3, 2), u_nR(3))
def u_Y1t3(o: Nat, r: Nat, I: Nat, c: Nat) -> Real:
    return u_Y1f(3, o, r, I, c)
@table(2, 2, u_nF(4, 2), u_nR(4))
def u_Y1t4(o: Nat, r: Nat, I: Nat, c: Nat) -> Real:
    return u_Y1f(4, o, r, I, c)
@table(2, 2, u_nF(5, 2), u_nR(5))
def u_Y1t5(o: Nat, r: Nat, I: Nat, c: Nat) -> Real:
    return u_Y1f(5, o, r, I, c)
@table(2, 2, u_nF(6, 2), u_nR(6))
def u_Y1t6(o: Nat, r: Nat, I: Nat, c: Nat) -> Real:
    return u_Y1f(6, o, r, I, c)
@table(2, 2, u_nF(7, 2), u_nR(7))
def u_Y1t7(o: Nat, r: Nat, I: Nat, c: Nat) -> Real:
    return u_Y1f(7, o, r, I, c)
@table(2, 2, u_nF(8, 2), u_nR(8))
def u_Y1t8(o: Nat, r: Nat, I: Nat, c: Nat) -> Real:
    return u_Y1f(8, o, r, I, c)
@table(2, 2, u_nF(9, 2), u_nR(9))
def u_Y1t9(o: Nat, r: Nat, I: Nat, c: Nat) -> Real:
    return u_Y1f(9, o, r, I, c)
@table(2, 2, u_nF(10, 2), u_nR(10))
def u_Y1t10(o: Nat, r: Nat, I: Nat, c: Nat) -> Real:
    return u_Y1f(10, o, r, I, c)
def u_Y1(L: Nat, o: Nat, r: Nat, I: Nat, c: Nat) -> Real:
    return u_Y1t0(o, r, I, c) if L == 0 else u_Y1t1(o, r, I, c) if L == 1 else u_Y1t2(o, r, I, c) if L == 2 else u_Y1t3(o, r, I, c) if L == 3 else u_Y1t4(o, r, I, c) if L == 4 else u_Y1t5(o, r, I, c) if L == 5 else u_Y1t6(o, r, I, c) if L == 6 else u_Y1t7(o, r, I, c) if L == 7 else u_Y1t8(o, r, I, c) if L == 8 else u_Y1t9(o, r, I, c) if L == 9 else u_Y1t10(o, r, I, c) if L == 10 else u_Y1f(L, o, r, I, c)
# Left out here: 39 repetitive lines, which define u_X2f, u_X2t0, u_X2t1, u_X2t2, u_X2t3, u_X2t4, u_X2t5, u_X2t6, u_X2t7, u_X2t8, u_X2t9, u_X2t10 and more.

@table(2, 2, u_nF(0, 2), u_nF(0, 2))
def u_Y2t0(o: Nat, r: Nat, I: Nat, c: Nat) -> Real:
    return u_Y2f(0, o, r, I, c)
# Left out here: 33 repetitive lines, which define u_Y2t1, u_Y2t2, u_Y2t3, u_Y2t4, u_Y2t5, u_Y2t6, u_Y2t7, u_Y2t8, u_Y2t9, u_Y2t10, u_Y2.

def u_B(m: Nat, j: Nat, a: Nat) -> Real: ...
def u_taud(m: Nat, i: Nat, j: Nat) -> Real: ...
def u_tau(m: Nat, i: Nat, j: Nat) -> Real:
    return u_taud(m, max(i, j), min(i, j))
def u_BCf(m: Nat, j: Nat, i: Nat) -> Real:
    return sum(u_B(m, j, a) * u_C(m, a, i) for a in range(u_nO(m)))
@table(u_nG(0), u_nX(0))
def u_BCt0(j: Nat, i: Nat) -> Real:
    return u_BCf(0, j, i)
@table(u_nG(1), u_nX(1))
def u_BCt1(j: Nat, i: Nat) -> Real:
    return u_BCf(1, j, i)
@table(u_nG(2), u_nX(2))
def u_BCt2(j: Nat, i: Nat) -> Real:
    return u_BCf(2, j, i)
@table(u_nG(3), u_nX(3))
def u_BCt3(j: Nat, i: Nat) -> Real:
    return u_BCf(3, j, i)
@table(u_nG(4), u_nX(4))
def u_BCt4(j: Nat, i: Nat) -> Real:
    return u_BCf(4, j, i)
@table(u_nG(5), u_nX(5))
def u_BCt5(j: Nat, i: Nat) -> Real:
    return u_BCf(5, j, i)
@table(u_nG(6), u_nX(6))
def u_BCt6(j: Nat, i: Nat) -> Real:
    return u_BCf(6, j, i)
@table(u_nG(7), u_nX(7))
def u_BCt7(j: Nat, i: Nat) -> Real:
    return u_BCf(7, j, i)
@table(u_nG(8), u_nX(8))
def u_BCt8(j: Nat, i: Nat) -> Real:
    return u_BCf(8, j, i)
def u_BC(m: Nat, j: Nat, i: Nat) -> Real:
    return u_BCt0(j, i) if m == 0 else u_BCt1(j, i) if m == 1 else u_BCt2(j, i) if m == 2 else u_BCt3(j, i) if m == 3 else u_BCt4(j, i) if m == 4 else u_BCt5(j, i) if m == 5 else u_BCt6(j, i) if m == 6 else u_BCt7(j, i) if m == 7 else u_BCt8(j, i) if m == 8 else u_BCf(m, j, i)
def u_chi(m: Nat, i: Nat, j: Nat) -> Real:
    return (real(1) if i == j else 0) - u_BC(m, j, i)
assert all(psd(u_nX(m) + u_nG(m), lambda i, j: (u_Tm(m, i, j) if j < u_nX(m) else u_chi(m, i, j - u_nX(m))) if i < u_nX(m) else (u_chi(m, j, i - u_nX(m)) if j < u_nX(m) else u_tau(m, i - u_nX(m), j - u_nX(m)))) for m in range(9))
def u_zef(m: Nat, g: Nat, j: Nat, i: Nat) -> Real:
    return sum(u_G(g, m, j, k) * ((real(1) if i == k else 0) + u_BC(m, k, i)) for k in range(u_nG(m)))
@table(20, u_nG(0), u_nG(0))
def u_zet0(g: Nat, j: Nat, i: Nat) -> Real:
    return u_zef(0, g, j, i)
@table(20, u_nG(1), u_nG(1))
def u_zet1(g: Nat, j: Nat, i: Nat) -> Real:
    return u_zef(1, g, j, i)
@table(20, u_nG(2), u_nG(2))
def u_zet2(g: Nat, j: Nat, i: Nat) -> Real:
    return u_zef(2, g, j, i)
@table(20, u_nG(3), u_nG(3))
def u_zet3(g: Nat, j: Nat, i: Nat) -> Real:
    return u_zef(3, g, j, i)
@table(20, u_nG(4), u_nG(4))
def u_zet4(g: Nat, j: Nat, i: Nat) -> Real:
    return u_zef(4, g, j, i)
@table(20, u_nG(5), u_nG(5))
def u_zet5(g: Nat, j: Nat, i: Nat) -> Real:
    return u_zef(5, g, j, i)
@table(20, u_nG(6), u_nG(6))
def u_zet6(g: Nat, j: Nat, i: Nat) -> Real:
    return u_zef(6, g, j, i)
@table(20, u_nG(7), u_nG(7))
def u_zet7(g: Nat, j: Nat, i: Nat) -> Real:
    return u_zef(7, g, j, i)
@table(20, u_nG(8), u_nG(8))
def u_zet8(g: Nat, j: Nat, i: Nat) -> Real:
    return u_zef(8, g, j, i)
def u_ze(m: Nat, g: Nat, j: Nat, i: Nat) -> Real:
    return u_zet0(g, j, i) if m == 0 else u_zet1(g, j, i) if m == 1 else u_zet2(g, j, i) if m == 2 else u_zet3(g, j, i) if m == 3 else u_zet4(g, j, i) if m == 4 else u_zet5(g, j, i) if m == 5 else u_zet6(g, j, i) if m == 6 else u_zet7(g, j, i) if m == 7 else u_zet8(g, j, i) if m == 8 else u_zef(m, g, j, i)
def u_zSf(m: Nat, g: Nat, j: Nat, k: Nat) -> Real:
    return sum(u_ze(m, g, j, l) * u_S(m, k, l) for l in range(u_nG(m)))
@table(20, u_nG(0), u_nG(0))
def u_zSt0(g: Nat, j: Nat, k: Nat) -> Real:
    return u_zSf(0, g, j, k)
@table(20, u_nG(1), u_nG(1))
def u_zSt1(g: Nat, j: Nat, k: Nat) -> Real:
    return u_zSf(1, g, j, k)
@table(20, u_nG(2), u_nG(2))
def u_zSt2(g: Nat, j: Nat, k: Nat) -> Real:
    return u_zSf(2, g, j, k)
@table(20, u_nG(3), u_nG(3))
def u_zSt3(g: Nat, j: Nat, k: Nat) -> Real:
    return u_zSf(3, g, j, k)
@table(20, u_nG(4), u_nG(4))
def u_zSt4(g: Nat, j: Nat, k: Nat) -> Real:
    return u_zSf(4, g, j, k)
@table(20, u_nG(5), u_nG(5))
def u_zSt5(g: Nat, j: Nat, k: Nat) -> Real:
    return u_zSf(5, g, j, k)
@table(20, u_nG(6), u_nG(6))
def u_zSt6(g: Nat, j: Nat, k: Nat) -> Real:
    return u_zSf(6, g, j, k)
@table(20, u_nG(7), u_nG(7))
def u_zSt7(g: Nat, j: Nat, k: Nat) -> Real:
    return u_zSf(7, g, j, k)
@table(20, u_nG(8), u_nG(8))
def u_zSt8(g: Nat, j: Nat, k: Nat) -> Real:
    return u_zSf(8, g, j, k)
def u_zS(m: Nat, g: Nat, j: Nat, k: Nat) -> Real:
    return u_zSt0(g, j, k) if m == 0 else u_zSt1(g, j, k) if m == 1 else u_zSt2(g, j, k) if m == 2 else u_zSt3(g, j, k) if m == 3 else u_zSt4(g, j, k) if m == 4 else u_zSt5(g, j, k) if m == 5 else u_zSt6(g, j, k) if m == 6 else u_zSt7(g, j, k) if m == 7 else u_zSt8(g, j, k) if m == 8 else u_zSf(m, g, j, k)
def u_zTf(m: Nat, g: Nat, i: Nat, k: Nat) -> Real:
    return sum(u_tau(m, i, j) * u_zS(m, g, j, k) for j in range(u_nG(m)))
@table(20, u_nG(0), u_nG(0))
def u_zTt0(g: Nat, i: Nat, k: Nat) -> Real:
    return u_zTf(0, g, i, k)
@table(20, u_nG(1), u_nG(1))
def u_zTt1(g: Nat, i: Nat, k: Nat) -> Real:
    return u_zTf(1, g, i, k)
@table(20, u_nG(2), u_nG(2))
def u_zTt2(g: Nat, i: Nat, k: Nat) -> Real:
    return u_zTf(2, g, i, k)
@table(20, u_nG(3), u_nG(3))
def u_zTt3(g: Nat, i: Nat, k: Nat) -> Real:
    return u_zTf(3, g, i, k)
@table(20, u_nG(4), u_nG(4))
def u_zTt4(g: Nat, i: Nat, k: Nat) -> Real:
    return u_zTf(4, g, i, k)
@table(20, u_nG(5), u_nG(5))
def u_zTt5(g: Nat, i: Nat, k: Nat) -> Real:
    return u_zTf(5, g, i, k)
@table(20, u_nG(6), u_nG(6))
def u_zTt6(g: Nat, i: Nat, k: Nat) -> Real:
    return u_zTf(6, g, i, k)
@table(20, u_nG(7), u_nG(7))
def u_zTt7(g: Nat, i: Nat, k: Nat) -> Real:
    return u_zTf(7, g, i, k)
@table(20, u_nG(8), u_nG(8))
def u_zTt8(g: Nat, i: Nat, k: Nat) -> Real:
    return u_zTf(8, g, i, k)
def u_zT(m: Nat, g: Nat, i: Nat, k: Nat) -> Real:
    return u_zTt0(g, i, k) if m == 0 else u_zTt1(g, i, k) if m == 1 else u_zTt2(g, i, k) if m == 2 else u_zTt3(g, i, k) if m == 3 else u_zTt4(g, i, k) if m == 4 else u_zTt5(g, i, k) if m == 5 else u_zTt6(g, i, k) if m == 6 else u_zTt7(g, i, k) if m == 7 else u_zTt8(g, i, k) if m == 8 else u_zTf(m, g, i, k)
assert psd(20, lambda a, b: (1 / (2 * real(3)) if a == b else 0) - sum(u_ze(am(s), a, i, k) * u_zT(am(s), b, i, k) for s in range(17) for i in range(u_nG(am(s))) for k in range(u_nG(am(s)))))
def u_GBf(m: Nat, g: Nat, i: Nat, b: Nat) -> Real:
    return sum(u_G(g, m, i, j) * u_B(m, j, b) for j in range(u_nG(m)))
@table(20, u_nG(0), u_nO(0))
def u_GBt0(g: Nat, i: Nat, b: Nat) -> Real:
    return u_GBf(0, g, i, b)
@table(20, u_nG(1), u_nO(1))
def u_GBt1(g: Nat, i: Nat, b: Nat) -> Real:
    return u_GBf(1, g, i, b)
@table(20, u_nG(2), u_nO(2))
def u_GBt2(g: Nat, i: Nat, b: Nat) -> Real:
    return u_GBf(2, g, i, b)
@table(20, u_nG(3), u_nO(3))
def u_GBt3(g: Nat, i: Nat, b: Nat) -> Real:
    return u_GBf(3, g, i, b)
@table(20, u_nG(4), u_nO(4))
def u_GBt4(g: Nat, i: Nat, b: Nat) -> Real:
    return u_GBf(4, g, i, b)
@table(20, u_nG(5), u_nO(5))
def u_GBt5(g: Nat, i: Nat, b: Nat) -> Real:
    return u_GBf(5, g, i, b)
@table(20, u_nG(6), u_nO(6))
def u_GBt6(g: Nat, i: Nat, b: Nat) -> Real:
    return u_GBf(6, g, i, b)
@table(20, u_nG(7), u_nO(7))
def u_GBt7(g: Nat, i: Nat, b: Nat) -> Real:
    return u_GBf(7, g, i, b)
@table(20, u_nG(8), u_nO(8))
def u_GBt8(g: Nat, i: Nat, b: Nat) -> Real:
    return u_GBf(8, g, i, b)
def u_GB(m: Nat, g: Nat, i: Nat, b: Nat) -> Real:
    return u_GBt0(g, i, b) if m == 0 else u_GBt1(g, i, b) if m == 1 else u_GBt2(g, i, b) if m == 2 else u_GBt3(g, i, b) if m == 3 else u_GBt4(g, i, b) if m == 4 else u_GBt5(g, i, b) if m == 5 else u_GBt6(g, i, b) if m == 6 else u_GBt7(g, i, b) if m == 7 else u_GBt8(g, i, b) if m == 8 else u_GBf(m, g, i, b)
def u_Gqf(m: Nat, g: Nat, a: Nat, b: Nat) -> Real:
    return sum(u_B(m, i, a) * u_GB(m, g, i, b) for i in range(u_nG(m)))
@table(20, u_nO(0), u_nO(0))
def u_Gqt0(g: Nat, a: Nat, b: Nat) -> Real:
    return u_Gqf(0, g, a, b)
@table(20, u_nO(1), u_nO(1))
def u_Gqt1(g: Nat, a: Nat, b: Nat) -> Real:
    return u_Gqf(1, g, a, b)
@table(20, u_nO(2), u_nO(2))
def u_Gqt2(g: Nat, a: Nat, b: Nat) -> Real:
    return u_Gqf(2, g, a, b)
@table(20, u_nO(3), u_nO(3))
def u_Gqt3(g: Nat, a: Nat, b: Nat) -> Real:
    return u_Gqf(3, g, a, b)
@table(20, u_nO(4), u_nO(4))
def u_Gqt4(g: Nat, a: Nat, b: Nat) -> Real:
    return u_Gqf(4, g, a, b)
@table(20, u_nO(5), u_nO(5))
def u_Gqt5(g: Nat, a: Nat, b: Nat) -> Real:
    return u_Gqf(5, g, a, b)
@table(20, u_nO(6), u_nO(6))
def u_Gqt6(g: Nat, a: Nat, b: Nat) -> Real:
    return u_Gqf(6, g, a, b)
@table(20, u_nO(7), u_nO(7))
def u_Gqt7(g: Nat, a: Nat, b: Nat) -> Real:
    return u_Gqf(7, g, a, b)
@table(20, u_nO(8), u_nO(8))
def u_Gqt8(g: Nat, a: Nat, b: Nat) -> Real:
    return u_Gqf(8, g, a, b)
def u_Gq(m: Nat, g: Nat, a: Nat, b: Nat) -> Real:
    return u_Gqt0(g, a, b) if m == 0 else u_Gqt1(g, a, b) if m == 1 else u_Gqt2(g, a, b) if m == 2 else u_Gqt3(g, a, b) if m == 3 else u_Gqt4(g, a, b) if m == 4 else u_Gqt5(g, a, b) if m == 5 else u_Gqt6(g, a, b) if m == 6 else u_Gqt7(g, a, b) if m == 7 else u_Gqt8(g, a, b) if m == 8 else u_Gqf(m, g, a, b)
def u_pl(s: Nat, a: Nat, b: Nat) -> Nat: ...
def u_isp(p: Nat, q: Nat, s: Nat, a: Nat, b: Nat) -> Nat:
    return 1 if u_os(p) == s and u_ok(p) == a and u_os(q) == 16 - s and u_ok(q) == b or u_os(q) == s and u_ok(q) == a and u_os(p) == 16 - s and u_ok(p) == b else 0
assert all(u_Gq(am(s), r * 10 + k, a, b) == 0 or u_pl(s, a, b) < u_nF(0, r) and u_isp(u_LP(0, r, u_pl(s, a, b)), u_LQ(0, r, u_pl(s, a, b)), s, a, b) == 1 for r in range(2) for k in range(10) for s in range(17) for a in range(u_nO(am(s))) for b in range(u_nO(am(s))))
@table(2, 10, u_nF(0, 2))
def u_Jv(r: Nat, k: Nat, I: Nat) -> Real:
    return -sum(u_Gq(am(s), r * 10 + k, a, b) if u_pl(s, a, b) == I else 0 for s in range(17) for a in range(u_nO(am(s))) for b in range(u_nO(am(s)))) if I < u_nF(0, r) else real(1) if I == u_nF(0, r) + k else 0

def u_de(p: Nat, q: Nat) -> Real:
    return real(1) if p == q else 0
def u_cls(p: Nat, q: Nat) -> Nat:
    return 2 * (u_os(p) + u_os(q)) + (u_pr(p) + u_pr(q)) % 2
def u_cl(t: Nat, p: Nat, q: Nat) -> Nat:
    return 2 * (u_os(p) + (16 - u_os(q))) + (u_pr(p) + u_pr(q)) % 2 if t < 2 else u_cls(p, q)
def u_zn(t: Nat, c: Nat) -> Nat: ...
def u_zo(t: Nat, c: Nat) -> Nat: ...
def u_zp(t: Nat, p: Nat, q: Nat) -> Nat: ...
def u_zw(t: Nat, p: Nat, q: Nat) -> Real: ...
def u_zd(i: Nat) -> Real: ...
def u_Zb(t: Nat, c: Nat, i: Nat, j: Nat) -> Real:
    return u_zd(u_zo(t, c) + max(i, j) * (max(i, j) + 1) // 2 + min(i, j))
assert all(psd(u_zn(t, c), lambda i, j: u_Zb(t, c, i, j)) for t in range(4) for c in range(66))
def u_Zk(t: Nat, p: Nat, q: Nat, r: Nat, s: Nat) -> Real:
    return u_zw(t, p, q) * u_Zb(t, u_cl(t, p, q), u_zp(t, p, q), u_zp(t, r, s)) * u_zw(t, r, s) if u_cl(t, p, q) == u_cl(t, r, s) and u_zp(t, p, q) < u_zn(t, u_cl(t, p, q)) and u_zp(t, r, s) < u_zn(t, u_cl(t, p, q)) else 0
def u_Zq(p: Nat, q: Nat, r: Nat, s: Nat) -> Real:
    return u_Zk(2, p, q, r, s) + u_Zk(3, p, q, r, s)
def u_Yd(t: Nat, p: Nat, q: Nat) -> Real: ...
def u_Ys(t: Nat, p: Nat, q: Nat) -> Real:
    return u_Yd(t, p, q) if u_os(p) == u_os(q) and u_pr(p) == u_pr(q) else 0
def u_z() -> Real: ...
assert all(psd(u_nM(), lambda p, q: u_Ys(t, p, q)) for t in range(2))
assert 0 <= u_z()
def u_Z0(p: Nat, q: Nat, r: Nat, s: Nat) -> Real:
    return u_Zk(0, p, r, s, q) - u_Zk(1, p, r, s, q) - 2 * u_Zk(1, p, s, r, q) + u_Zq(p, q, r, s) + u_de(q, s) * (u_Ys(1, p, r) - u_Ys(0, p, r) + u_de(p, r) * u_z())
def u_Zs(p: Nat, q: Nat, r: Nat, s: Nat) -> Real:
    return u_Z0(p, q, r, s) + u_Z0(q, p, s, r)
def u_Zw(p: Nat, q: Nat, r: Nat, s: Nat) -> Real:
    return (u_Zs(p, q, r, s) + u_Zs(u_bar(p), u_bar(q), u_bar(r), u_bar(s))) / 2
u_trH = sum(u_Ys(1, q, q) for q in range(u_nM()))
@table(u_nM(), u_nM())
def u_Z1(p: Nat, r: Nat) -> Real:
    return sum(u_Zk(0, p, q, r, q) + 3 * u_Zk(1, p, q, r, q) - 2 * u_Zq(q, p, q, r) - 2 * u_Zq(p, q, r, q) + u_Zq(q, p, r, q) + u_Zq(p, q, q, r) for q in range(u_nM())) + (real(6) - 1) * (u_Ys(0, p, r) - u_Ys(1, p, r)) - u_de(p, r) * (2 * u_trH + 2 * (real(6) - 1) * u_z())
u_z0 = sum(4 * u_Zq(p, q, p, q) - 2 * u_Zq(p, q, q, p) for p in range(u_nM()) for q in range(u_nM())) + 2 * real(6) * u_trH + u_z() * (real(6) * (real(6) - 1))
assert psd(u_nM(), lambda p, q: u_hg(p, q) - (u_Z1(p, q) + u_Z1(u_bar(p), u_bar(q))) / 2)
def u_bb(b: Nat, p: Nat) -> Nat:
    return p if b == 0 else u_bar(p)
def u_wt(L: Nat, r: Nat, i: Nat) -> Real: ...
@table(11, 2, 2, u_nF(0, 2))
def u_bP(L: Nat, b: Nat, r: Nat, i: Nat) -> Nat:
    return u_bb(b, u_LP(L, r, i))
@table(11, 2, 2, u_nF(0, 2))
def u_bQ(L: Nat, b: Nat, r: Nat, i: Nat) -> Nat:
    return u_bb(b, u_LQ(L, r, i))
assert all(sum(u_wt(L, r, i) * (u_de(u_bP(L, b, r, i), p) * u_de(u_bQ(L, b, r, i), q) + u_de(u_bQ(L, b, r, i), p) * u_de(u_bP(L, b, r, i), q)) for L in range(11) for b in range(1 if L == 0 else 2) for r in range(2) for i in range(u_nF(L, r))) == 1 for p in range(u_nM()) for q in range(u_nM()))
def u_W0(L: Nat, o: Nat, r: Nat, i: Nat, j: Nat) -> Real:
    return u_wt(L, r, i) * u_wt(L, r, j) * (u_Zw(u_LP(L, r, i), u_LQ(L, r, i), u_LP(L, r, j), u_LQ(L, r, j)) + sgn(o) * u_Zw(u_LP(L, r, i), u_LQ(L, r, i), u_LQ(L, r, j), u_LP(L, r, j))) / 2
def u_Wf(L: Nat, o: Nat, r: Nat, i: Nat, j: Nat) -> Real:
    return (u_W0(L, o, r, i, j) if i < u_nF(L, r) and j < u_nF(L, r) else 0) - (sum(u_Jv(r, k, i) * u_Jv(r, k, j) for k in range(10)) if L == 0 and o == 0 else 0)
@table(2, 2, u_nF(0, 2), u_nF(0, 2))
def u_Wt0(o: Nat, r: Nat, i: Nat, j: Nat) -> Real:
    return u_Wf(0, o, r, i, j)
@table(2, 2, u_nF(1, 2), u_nF(1, 2))
def u_Wt1(o: Nat, r: Nat, i: Nat, j: Nat) -> Real:
    return u_Wf(1, o, r, i, j)
@table(2, 2, u_nF(2, 2), u_nF(2, 2))
def u_Wt2(o: Nat, r: Nat, i: Nat, j: Nat) -> Real:
    return u_Wf(2, o, r, i, j)
@table(2, 2, u_nF(3, 2), u_nF(3, 2))
def u_Wt3(o: Nat, r: Nat, i: Nat, j: Nat) -> Real:
    return u_Wf(3, o, r, i, j)
@table(2, 2, u_nF(4, 2), u_nF(4, 2))
def u_Wt4(o: Nat, r: Nat, i: Nat, j: Nat) -> Real:
    return u_Wf(4, o, r, i, j)
@table(2, 2, u_nF(5, 2), u_nF(5, 2))
def u_Wt5(o: Nat, r: Nat, i: Nat, j: Nat) -> Real:
    return u_Wf(5, o, r, i, j)
@table(2, 2, u_nF(6, 2), u_nF(6, 2))
def u_Wt6(o: Nat, r: Nat, i: Nat, j: Nat) -> Real:
    return u_Wf(6, o, r, i, j)
@table(2, 2, u_nF(7, 2), u_nF(7, 2))
def u_Wt7(o: Nat, r: Nat, i: Nat, j: Nat) -> Real:
    return u_Wf(7, o, r, i, j)
@table(2, 2, u_nF(8, 2), u_nF(8, 2))
def u_Wt8(o: Nat, r: Nat, i: Nat, j: Nat) -> Real:
    return u_Wf(8, o, r, i, j)
@table(2, 2, u_nF(9, 2), u_nF(9, 2))
def u_Wt9(o: Nat, r: Nat, i: Nat, j: Nat) -> Real:
    return u_Wf(9, o, r, i, j)
@table(2, 2, u_nF(10, 2), u_nF(10, 2))
def u_Wt10(o: Nat, r: Nat, i: Nat, j: Nat) -> Real:
    return u_Wf(10, o, r, i, j)
def u_W(L: Nat, o: Nat, r: Nat, i: Nat, j: Nat) -> Real:
    return u_Wt0(o, r, i, j) if L == 0 else u_Wt1(o, r, i, j) if L == 1 else u_Wt2(o, r, i, j) if L == 2 else u_Wt3(o, r, i, j) if L == 3 else u_Wt4(o, r, i, j) if L == 4 else u_Wt5(o, r, i, j) if L == 5 else u_Wt6(o, r, i, j) if L == 6 else u_Wt7(o, r, i, j) if L == 7 else u_Wt8(o, r, i, j) if L == 8 else u_Wt9(o, r, i, j) if L == 9 else u_Wt10(o, r, i, j) if L == 10 else u_Wf(L, o, r, i, j)
def u_Rf(L: Nat, o: Nat, r: Nat, i: Nat, j: Nat) -> Real:
    return u_Y2(L, o, r, i, j) + (0.00000001 if i == j else 0)
@table(2, 2, u_nF(0, 2), u_nF(0, 2))
def u_Rt0(o: Nat, r: Nat, i: Nat, j: Nat) -> Real:
    return u_Rf(0, o, r, i, j)
@table(2, 2, u_nF(1, 2), u_nF(1, 2))
def u_Rt1(o: Nat, r: Nat, i: Nat, j: Nat) -> Real:
    return u_Rf(1, o, r, i, j)
@table(2, 2, u_nF(2, 2), u_nF(2, 2))
def u_Rt2(o: Nat, r: Nat, i: Nat, j: Nat) -> Real:
    return u_Rf(2, o, r, i, j)
@table(2, 2, u_nF(3, 2), u_nF(3, 2))
def u_Rt3(o: Nat, r: Nat, i: Nat, j: Nat) -> Real:
    return u_Rf(3, o, r, i, j)
@table(2, 2, u_nF(4, 2), u_nF(4, 2))
def u_Rt4(o: Nat, r: Nat, i: Nat, j: Nat) -> Real:
    return u_Rf(4, o, r, i, j)
@table(2, 2, u_nF(5, 2), u_nF(5, 2))
def u_Rt5(o: Nat, r: Nat, i: Nat, j: Nat) -> Real:
    return u_Rf(5, o, r, i, j)
@table(2, 2, u_nF(6, 2), u_nF(6, 2))
def u_Rt6(o: Nat, r: Nat, i: Nat, j: Nat) -> Real:
    return u_Rf(6, o, r, i, j)
@table(2, 2, u_nF(7, 2), u_nF(7, 2))
def u_Rt7(o: Nat, r: Nat, i: Nat, j: Nat) -> Real:
    return u_Rf(7, o, r, i, j)
@table(2, 2, u_nF(8, 2), u_nF(8, 2))
def u_Rt8(o: Nat, r: Nat, i: Nat, j: Nat) -> Real:
    return u_Rf(8, o, r, i, j)
@table(2, 2, u_nF(9, 2), u_nF(9, 2))
def u_Rt9(o: Nat, r: Nat, i: Nat, j: Nat) -> Real:
    return u_Rf(9, o, r, i, j)
@table(2, 2, u_nF(10, 2), u_nF(10, 2))
def u_Rt10(o: Nat, r: Nat, i: Nat, j: Nat) -> Real:
    return u_Rf(10, o, r, i, j)
def u_R(L: Nat, o: Nat, r: Nat, i: Nat, j: Nat) -> Real:
    return u_Rt0(o, r, i, j) if L == 0 else u_Rt1(o, r, i, j) if L == 1 else u_Rt2(o, r, i, j) if L == 2 else u_Rt3(o, r, i, j) if L == 3 else u_Rt4(o, r, i, j) if L == 4 else u_Rt5(o, r, i, j) if L == 5 else u_Rt6(o, r, i, j) if L == 6 else u_Rt7(o, r, i, j) if L == 7 else u_Rt8(o, r, i, j) if L == 8 else u_Rt9(o, r, i, j) if L == 9 else u_Rt10(o, r, i, j) if L == 10 else u_Rf(L, o, r, i, j)
def u_RWf(L: Nat, o: Nat, r: Nat, j: Nat, k: Nat) -> Real:
    return sum(u_R(L, o, r, j, l) * u_W(L, o, r, k, l) for l in range(u_nT(L, o, r)))
@table(2, 2, u_nF(0, 2), u_nF(0, 2))
def u_RWt0(o: Nat, r: Nat, j: Nat, k: Nat) -> Real:
    return u_RWf(0, o, r, j, k)
@table(2, 2, u_nF(1, 2), u_nF(1, 2))
def u_RWt1(o: Nat, r: Nat, j: Nat, k: Nat) -> Real:
    return u_RWf(1, o, r, j, k)
@table(2, 2, u_nF(2, 2), u_nF(2, 2))
def u_RWt2(o: Nat, r: Nat, j: Nat, k: Nat) -> Real:
    return u_RWf(2, o, r, j, k)
@table(2, 2, u_nF(3, 2), u_nF(3, 2))
def u_RWt3(o: Nat, r: Nat, j: Nat, k: Nat) -> Real:
    return u_RWf(3, o, r, j, k)
@table(2, 2, u_nF(4, 2), u_nF(4, 2))
def u_RWt4(o: Nat, r: Nat, j: Nat, k: Nat) -> Real:
    return u_RWf(4, o, r, j, k)
@table(2, 2, u_nF(5, 2), u_nF(5, 2))
def u_RWt5(o: Nat, r: Nat, j: Nat, k: Nat) -> Real:
    return u_RWf(5, o, r, j, k)
@table(2, 2, u_nF(6, 2), u_nF(6, 2))
def u_RWt6(o: Nat, r: Nat, j: Nat, k: Nat) -> Real:
    return u_RWf(6, o, r, j, k)
@table(2, 2, u_nF(7, 2), u_nF(7, 2))
def u_RWt7(o: Nat, r: Nat, j: Nat, k: Nat) -> Real:
    return u_RWf(7, o, r, j, k)
@table(2, 2, u_nF(8, 2), u_nF(8, 2))
def u_RWt8(o: Nat, r: Nat, j: Nat, k: Nat) -> Real:
    return u_RWf(8, o, r, j, k)
@table(2, 2, u_nF(9, 2), u_nF(9, 2))
def u_RWt9(o: Nat, r: Nat, j: Nat, k: Nat) -> Real:
    return u_RWf(9, o, r, j, k)
@table(2, 2, u_nF(10, 2), u_nF(10, 2))
def u_RWt10(o: Nat, r: Nat, j: Nat, k: Nat) -> Real:
    return u_RWf(10, o, r, j, k)
def u_RW(L: Nat, o: Nat, r: Nat, j: Nat, k: Nat) -> Real:
    return u_RWt0(o, r, j, k) if L == 0 else u_RWt1(o, r, j, k) if L == 1 else u_RWt2(o, r, j, k) if L == 2 else u_RWt3(o, r, j, k) if L == 3 else u_RWt4(o, r, j, k) if L == 4 else u_RWt5(o, r, j, k) if L == 5 else u_RWt6(o, r, j, k) if L == 6 else u_RWt7(o, r, j, k) if L == 7 else u_RWt8(o, r, j, k) if L == 8 else u_RWt9(o, r, j, k) if L == 9 else u_RWt10(o, r, j, k) if L == 10 else u_RWf(L, o, r, j, k)
def u_RRf(L: Nat, o: Nat, r: Nat, i: Nat, j: Nat) -> Real:
    return sum(u_R(L, o, r, i, k) * u_RW(L, o, r, j, k) for k in range(u_nT(L, o, r)))
@table(2, 2, u_nF(0, 2), u_nF(0, 2))
def u_RRt0(o: Nat, r: Nat, i: Nat, j: Nat) -> Real:
    return u_RRf(0, o, r, i, j)
@table(2, 2, u_nF(1, 2), u_nF(1, 2))
def u_RRt1(o: Nat, r: Nat, i: Nat, j: Nat) -> Real:
    return u_RRf(1, o, r, i, j)
@table(2, 2, u_nF(2, 2), u_nF(2, 2))
def u_RRt2(o: Nat, r: Nat, i: Nat, j: Nat) -> Real:
    return u_RRf(2, o, r, i, j)
@table(2, 2, u_nF(3, 2), u_nF(3, 2))
def u_RRt3(o: Nat, r: Nat, i: Nat, j: Nat) -> Real:
    return u_RRf(3, o, r, i, j)
@table(2, 2, u_nF(4, 2), u_nF(4, 2))
def u_RRt4(o: Nat, r: Nat, i: Nat, j: Nat) -> Real:
    return u_RRf(4, o, r, i, j)
@table(2, 2, u_nF(5, 2), u_nF(5, 2))
def u_RRt5(o: Nat, r: Nat, i: Nat, j: Nat) -> Real:
    return u_RRf(5, o, r, i, j)
@table(2, 2, u_nF(6, 2), u_nF(6, 2))
def u_RRt6(o: Nat, r: Nat, i: Nat, j: Nat) -> Real:
    return u_RRf(6, o, r, i, j)
@table(2, 2, u_nF(7, 2), u_nF(7, 2))
def u_RRt7(o: Nat, r: Nat, i: Nat, j: Nat) -> Real:
    return u_RRf(7, o, r, i, j)
@table(2, 2, u_nF(8, 2), u_nF(8, 2))
def u_RRt8(o: Nat, r: Nat, i: Nat, j: Nat) -> Real:
    return u_RRf(8, o, r, i, j)
@table(2, 2, u_nF(9, 2), u_nF(9, 2))
def u_RRt9(o: Nat, r: Nat, i: Nat, j: Nat) -> Real:
    return u_RRf(9, o, r, i, j)
@table(2, 2, u_nF(10, 2), u_nF(10, 2))
def u_RRt10(o: Nat, r: Nat, i: Nat, j: Nat) -> Real:
    return u_RRf(10, o, r, i, j)
def u_RR(L: Nat, o: Nat, r: Nat, i: Nat, j: Nat) -> Real:
    return u_RRt0(o, r, i, j) if L == 0 else u_RRt1(o, r, i, j) if L == 1 else u_RRt2(o, r, i, j) if L == 2 else u_RRt3(o, r, i, j) if L == 3 else u_RRt4(o, r, i, j) if L == 4 else u_RRt5(o, r, i, j) if L == 5 else u_RRt6(o, r, i, j) if L == 6 else u_RRt7(o, r, i, j) if L == 7 else u_RRt8(o, r, i, j) if L == 8 else u_RRt9(o, r, i, j) if L == 9 else u_RRt10(o, r, i, j) if L == 10 else u_RRf(L, o, r, i, j)
assert all(psd(u_nT(L, o, r), lambda i, j: u_R(L, o, r, i, j) - u_RR(L, o, r, i, j)) for o in range(2) for r in range(2) for L in range(11))
assert -15.96357 <= show(real(6) * -(0.9 ** 2 / 2) - u_z0 + 8.5 / 2.507)

@table(3)
def v_Z(a: Nat) -> Real:
    return real(4) if a == 0 else real(1)
@table(3)
def v_X(a: Nat) -> Real:
    return real(0) if a == 0 else 2.507 if a == 1 else -2.507

def v_nX(m: Nat) -> Nat: ...
def v_nG(m: Nat) -> Nat: ...
def v_nP(m: Nat) -> Nat: ...
def v_nO(m: Nat) -> Nat: ...
def v_nk(m: Nat) -> Nat:
    return (7 - m) * (8 - m) // 2
def v_exd(m: Nat, j: Nat) -> Real: ...
def v_ex(m: Nat, j: Nat) -> Real:
    return max(v_exd(m, j), 0.0009765625)
def v_zz(m: Nat, j: Nat) -> Real: ...
def v_O(m: Nat, v: Nat, i: Nat) -> Real: ...
def v_sgv(m: Nat, v: Nat) -> Nat: ...
def v_Ud(A: Nat, m: Nat, v: Nat, a: Nat) -> Real: ...
def v_Pd(A: Nat, m: Nat, v: Nat, a: Nat) -> Real: ...
def v_Md(A: Nat, m: Nat, v: Nat, a: Nat) -> Real: ...
def v_C(m: Nat, a: Nat, j: Nat) -> Real: ...
def v_h(m: Nat, a: Nat, b: Nat) -> Real: ...
def v_ms(A: Nat, m: Nat, v: Nat, a: Nat) -> Real:
    return sgn(A // 2 * (v_sgv(m, v) + v_sgv(m, a)))
def v_al(m: Nat, i: Nat) -> Real:
    return v_ex(m, i) * (2 * real(m) + 3) + 0.75 ** 2 / 2
def v_be(m: Nat, i: Nat) -> Real:
    return -2 * v_ex(m, i) ** 2
def v_Pf(m: Nat, A: Nat, v: Nat, a: Nat) -> Real:
    return v_ms(A, m, v, a) * v_Pd(min(A, 1), m, v, a)
@table(1, v_nX(0) + v_nk(0), v_nX(0))
def v_Pt0(A: Nat, v: Nat, a: Nat) -> Real:
    return v_Pf(0, A, v, a)
@table(1, v_nX(1) + v_nk(1), v_nX(1))
def v_Pt1(A: Nat, v: Nat, a: Nat) -> Real:
    return v_Pf(1, A, v, a)
@table(1, v_nX(2) + v_nk(2), v_nX(2))
def v_Pt2(A: Nat, v: Nat, a: Nat) -> Real:
    return v_Pf(2, A, v, a)
@table(1, v_nX(3) + v_nk(3), v_nX(3))
def v_Pt3(A: Nat, v: Nat, a: Nat) -> Real:
    return v_Pf(3, A, v, a)
@table(1, v_nX(4) + v_nk(4), v_nX(4))
def v_Pt4(A: Nat, v: Nat, a: Nat) -> Real:
    return v_Pf(4, A, v, a)
@table(1, v_nX(5) + v_nk(5), v_nX(5))
def v_Pt5(A: Nat, v: Nat, a: Nat) -> Real:
    return v_Pf(5, A, v, a)
@table(1, v_nX(6) + v_nk(6), v_nX(6))
def v_Pt6(A: Nat, v: Nat, a: Nat) -> Real:
    return v_Pf(6, A, v, a)
@table(1, v_nX(7) + v_nk(7), v_nX(7))
def v_Pt7(A: Nat, v: Nat, a: Nat) -> Real:
    return v_Pf(7, A, v, a)
@table(1, v_nX(8) + v_nk(8), v_nX(8))
def v_Pt8(A: Nat, v: Nat, a: Nat) -> Real:
    return v_Pf(8, A, v, a)
def v_P(m: Nat, A: Nat, v: Nat, a: Nat) -> Real:
    return v_Pt0(A, v, a) if m == 0 else v_Pt1(A, v, a) if m == 1 else v_Pt2(A, v, a) if m == 2 else v_Pt3(A, v, a) if m == 3 else v_Pt4(A, v, a) if m == 4 else v_Pt5(A, v, a) if m == 5 else v_Pt6(A, v, a) if m == 6 else v_Pt7(A, v, a) if m == 7 else v_Pt8(A, v, a) if m == 8 else v_Pf(m, A, v, a)
def v_Uof(m: Nat, A: Nat, v: Nat, a: Nat) -> Real:
    return v_ms(A, m, v, a) * v_Ud(min(A, 1), m, v, a)
@table(1, v_nX(0) + v_nk(0), v_nX(0))
def v_Uot0(A: Nat, v: Nat, a: Nat) -> Real:
    return v_Uof(0, A, v, a)
@table(1, v_nX(1) + v_nk(1), v_nX(1))
def v_Uot1(A: Nat, v: Nat, a: Nat) -> Real:
    return v_Uof(1, A, v, a)
@table(1, v_nX(2) + v_nk(2), v_nX(2))
def v_Uot2(A: Nat, v: Nat, a: Nat) -> Real:
    return v_Uof(2, A, v, a)
@table(1, v_nX(3) + v_nk(3), v_nX(3))
def v_Uot3(A: Nat, v: Nat, a: Nat) -> Real:
    return v_Uof(3, A, v, a)
@table(1, v_nX(4) + v_nk(4), v_nX(4))
def v_Uot4(A: Nat, v: Nat, a: Nat) -> Real:
    return v_Uof(4, A, v, a)
@table(1, v_nX(5) + v_nk(5), v_nX(5))
def v_Uot5(A: Nat, v: Nat, a: Nat) -> Real:
    return v_Uof(5, A, v, a)
@table(1, v_nX(6) + v_nk(6), v_nX(6))
def v_Uot6(A: Nat, v: Nat, a: Nat) -> Real:
    return v_Uof(6, A, v, a)
@table(1, v_nX(7) + v_nk(7), v_nX(7))
def v_Uot7(A: Nat, v: Nat, a: Nat) -> Real:
    return v_Uof(7, A, v, a)
@table(1, v_nX(8) + v_nk(8), v_nX(8))
def v_Uot8(A: Nat, v: Nat, a: Nat) -> Real:
    return v_Uof(8, A, v, a)
def v_Uo(m: Nat, A: Nat, v: Nat, a: Nat) -> Real:
    return v_Uot0(A, v, a) if m == 0 else v_Uot1(A, v, a) if m == 1 else v_Uot2(A, v, a) if m == 2 else v_Uot3(A, v, a) if m == 3 else v_Uot4(A, v, a) if m == 4 else v_Uot5(A, v, a) if m == 5 else v_Uot6(A, v, a) if m == 6 else v_Uot7(A, v, a) if m == 7 else v_Uot8(A, v, a) if m == 8 else v_Uof(m, A, v, a)
def v_MA(m: Nat, A: Nat, v: Nat, a: Nat) -> Real:
    return v_ms(A, m, v, a) * v_Md(min(A, 1), m, max(v, a), min(v, a))
def v_Uf(m: Nat, A: Nat, v: Nat, i: Nat) -> Real:
    return sum(v_Uo(m, A, v, a) * v_O(m, a, i) for a in range(v_nX(m)))
@table(1, v_nX(0) + v_nk(0), v_nX(0))
def v_Ut0(A: Nat, v: Nat, i: Nat) -> Real:
    return v_Uf(0, A, v, i)
@table(1, v_nX(1) + v_nk(1), v_nX(1))
def v_Ut1(A: Nat, v: Nat, i: Nat) -> Real:
    return v_Uf(1, A, v, i)
@table(1, v_nX(2) + v_nk(2), v_nX(2))
def v_Ut2(A: Nat, v: Nat, i: Nat) -> Real:
    return v_Uf(2, A, v, i)
@table(1, v_nX(3) + v_nk(3), v_nX(3))
def v_Ut3(A: Nat, v: Nat, i: Nat) -> Real:
    return v_Uf(3, A, v, i)
@table(1, v_nX(4) + v_nk(4), v_nX(4))
def v_Ut4(A: Nat, v: Nat, i: Nat) -> Real:
    return v_Uf(4, A, v, i)
@table(1, v_nX(5) + v_nk(5), v_nX(5))
def v_Ut5(A: Nat, v: Nat, i: Nat) -> Real:
    return v_Uf(5, A, v, i)
@table(1, v_nX(6) + v_nk(6), v_nX(6))
def v_Ut6(A: Nat, v: Nat, i: Nat) -> Real:
    return v_Uf(6, A, v, i)
@table(1, v_nX(7) + v_nk(7), v_nX(7))
def v_Ut7(A: Nat, v: Nat, i: Nat) -> Real:
    return v_Uf(7, A, v, i)
@table(1, v_nX(8) + v_nk(8), v_nX(8))
def v_Ut8(A: Nat, v: Nat, i: Nat) -> Real:
    return v_Uf(8, A, v, i)
def v_U(m: Nat, A: Nat, v: Nat, i: Nat) -> Real:
    return v_Ut0(A, v, i) if m == 0 else v_Ut1(A, v, i) if m == 1 else v_Ut2(A, v, i) if m == 2 else v_Ut3(A, v, i) if m == 3 else v_Ut4(A, v, i) if m == 4 else v_Ut5(A, v, i) if m == 5 else v_Ut6(A, v, i) if m == 6 else v_Ut7(A, v, i) if m == 7 else v_Ut8(A, v, i) if m == 8 else v_Uf(m, A, v, i)
def v_Ff(m: Nat, A: Nat, v: Nat, i: Nat) -> Real:
    return sum(v_P(m, A, v, a) * v_O(m, a, i) for a in range(v_nX(m)))
@table(1, v_nX(0) + v_nk(0), v_nX(0))
def v_Ft0(A: Nat, v: Nat, i: Nat) -> Real:
    return v_Ff(0, A, v, i)
@table(1, v_nX(1) + v_nk(1), v_nX(1))
def v_Ft1(A: Nat, v: Nat, i: Nat) -> Real:
    return v_Ff(1, A, v, i)
@table(1, v_nX(2) + v_nk(2), v_nX(2))
def v_Ft2(A: Nat, v: Nat, i: Nat) -> Real:
    return v_Ff(2, A, v, i)
@table(1, v_nX(3) + v_nk(3), v_nX(3))
def v_Ft3(A: Nat, v: Nat, i: Nat) -> Real:
    return v_Ff(3, A, v, i)
@table(1, v_nX(4) + v_nk(4), v_nX(4))
def v_Ft4(A: Nat, v: Nat, i: Nat) -> Real:
    return v_Ff(4, A, v, i)
@table(1, v_nX(5) + v_nk(5), v_nX(5))
def v_Ft5(A: Nat, v: Nat, i: Nat) -> Real:
    return v_Ff(5, A, v, i)
@table(1, v_nX(6) + v_nk(6), v_nX(6))
def v_Ft6(A: Nat, v: Nat, i: Nat) -> Real:
    return v_Ff(6, A, v, i)
@table(1, v_nX(7) + v_nk(7), v_nX(7))
def v_Ft7(A: Nat, v: Nat, i: Nat) -> Real:
    return v_Ff(7, A, v, i)
@table(1, v_nX(8) + v_nk(8), v_nX(8))
def v_Ft8(A: Nat, v: Nat, i: Nat) -> Real:
    return v_Ff(8, A, v, i)
def v_F(m: Nat, A: Nat, v: Nat, i: Nat) -> Real:
    return v_Ft0(A, v, i) if m == 0 else v_Ft1(A, v, i) if m == 1 else v_Ft2(A, v, i) if m == 2 else v_Ft3(A, v, i) if m == 3 else v_Ft4(A, v, i) if m == 4 else v_Ft5(A, v, i) if m == 5 else v_Ft6(A, v, i) if m == 6 else v_Ft7(A, v, i) if m == 7 else v_Ft8(A, v, i) if m == 8 else v_Ff(m, A, v, i)
def v_Sf(m: Nat, i: Nat, j: Nat) -> Real:
    return obS(m, v_ex(m, i), v_zz(m, i), v_ex(m, j), v_zz(m, j), 1, 0)
@table(v_nX(0), v_nX(0))
def v_St0(i: Nat, j: Nat) -> Real:
    return v_Sf(0, i, j)
@table(v_nX(1), v_nX(1))
def v_St1(i: Nat, j: Nat) -> Real:
    return v_Sf(1, i, j)
@table(v_nX(2), v_nX(2))
def v_St2(i: Nat, j: Nat) -> Real:
    return v_Sf(2, i, j)
@table(v_nX(3), v_nX(3))
def v_St3(i: Nat, j: Nat) -> Real:
    return v_Sf(3, i, j)
@table(v_nX(4), v_nX(4))
def v_St4(i: Nat, j: Nat) -> Real:
    return v_Sf(4, i, j)
@table(v_nX(5), v_nX(5))
def v_St5(i: Nat, j: Nat) -> Real:
    return v_Sf(5, i, j)
@table(v_nX(6), v_nX(6))
def v_St6(i: Nat, j: Nat) -> Real:
    return v_Sf(6, i, j)
@table(v_nX(7), v_nX(7))
def v_St7(i: Nat, j: Nat) -> Real:
    return v_Sf(7, i, j)
@table(v_nX(8), v_nX(8))
def v_St8(i: Nat, j: Nat) -> Real:
    return v_Sf(8, i, j)
def v_S(m: Nat, i: Nat, j: Nat) -> Real:
    return v_St0(i, j) if m == 0 else v_St1(i, j) if m == 1 else v_St2(i, j) if m == 2 else v_St3(i, j) if m == 3 else v_St4(i, j) if m == 4 else v_St5(i, j) if m == 5 else v_St6(i, j) if m == 6 else v_St7(i, j) if m == 7 else v_St8(i, j) if m == 8 else v_Sf(m, i, j)
def v_SA(m: Nat, i: Nat, j: Nat) -> Real:
    return obS(m, v_ex(m, i), v_zz(m, i), v_ex(m, j), v_zz(m, j), v_al(m, i), v_be(m, i))
def v_Qf(m: Nat, A: Nat, i: Nat, j: Nat) -> Real:
    return v_SA(m, i, j) - 8 * 0.75 * obI(m, v_X(A), v_ex(m, i), v_zz(m, i), v_ex(m, j), v_zz(m, j))
@table(1, v_nX(0), v_nX(0))
def v_Qt0(A: Nat, i: Nat, j: Nat) -> Real:
    return v_Qf(0, A, i, j)
@table(1, v_nX(1), v_nX(1))
def v_Qt1(A: Nat, i: Nat, j: Nat) -> Real:
    return v_Qf(1, A, i, j)
@table(1, v_nX(2), v_nX(2))
def v_Qt2(A: Nat, i: Nat, j: Nat) -> Real:
    return v_Qf(2, A, i, j)
@table(1, v_nX(3), v_nX(3))
def v_Qt3(A: Nat, i: Nat, j: Nat) -> Real:
    return v_Qf(3, A, i, j)
@table(1, v_nX(4), v_nX(4))
def v_Qt4(A: Nat, i: Nat, j: Nat) -> Real:
    return v_Qf(4, A, i, j)
@table(1, v_nX(5), v_nX(5))
def v_Qt5(A: Nat, i: Nat, j: Nat) -> Real:
    return v_Qf(5, A, i, j)
@table(1, v_nX(6), v_nX(6))
def v_Qt6(A: Nat, i: Nat, j: Nat) -> Real:
    return v_Qf(6, A, i, j)
@table(1, v_nX(7), v_nX(7))
def v_Qt7(A: Nat, i: Nat, j: Nat) -> Real:
    return v_Qf(7, A, i, j)
@table(1, v_nX(8), v_nX(8))
def v_Qt8(A: Nat, i: Nat, j: Nat) -> Real:
    return v_Qf(8, A, i, j)
def v_Q(m: Nat, A: Nat, i: Nat, j: Nat) -> Real:
    return v_Qt0(A, i, j) if m == 0 else v_Qt1(A, i, j) if m == 1 else v_Qt2(A, i, j) if m == 2 else v_Qt3(A, i, j) if m == 3 else v_Qt4(A, i, j) if m == 4 else v_Qt5(A, i, j) if m == 5 else v_Qt6(A, i, j) if m == 6 else v_Qt7(A, i, j) if m == 7 else v_Qt8(A, i, j) if m == 8 else v_Qf(m, A, i, j)
def v_N1f(m: Nat, A: Nat, i: Nat, j: Nat) -> Real:
    return v_Q(m, A, i, j) + (obR(3, m, v_X(A), v_ex(m, i), v_zz(m, i), v_ex(m, j), v_zz(m, j), v_al(m, i), v_be(m, i), v_al(m, j), v_be(m, j)) - 8 * 0.75 * (v_Q(m, A, i, j) + v_SA(m, i, j))) / 2
@table(1, v_nX(0), v_nX(0))
def v_N1t0(A: Nat, i: Nat, j: Nat) -> Real:
    return v_N1f(0, A, i, j)
@table(1, v_nX(1), v_nX(1))
def v_N1t1(A: Nat, i: Nat, j: Nat) -> Real:
    return v_N1f(1, A, i, j)
@table(1, v_nX(2), v_nX(2))
def v_N1t2(A: Nat, i: Nat, j: Nat) -> Real:
    return v_N1f(2, A, i, j)
@table(1, v_nX(3), v_nX(3))
def v_N1t3(A: Nat, i: Nat, j: Nat) -> Real:
    return v_N1f(3, A, i, j)
@table(1, v_nX(4), v_nX(4))
def v_N1t4(A: Nat, i: Nat, j: Nat) -> Real:
    return v_N1f(4, A, i, j)
@table(1, v_nX(5), v_nX(5))
def v_N1t5(A: Nat, i: Nat, j: Nat) -> Real:
    return v_N1f(5, A, i, j)
@table(1, v_nX(6), v_nX(6))
def v_N1t6(A: Nat, i: Nat, j: Nat) -> Real:
    return v_N1f(6, A, i, j)
@table(1, v_nX(7), v_nX(7))
def v_N1t7(A: Nat, i: Nat, j: Nat) -> Real:
    return v_N1f(7, A, i, j)
@table(1, v_nX(8), v_nX(8))
def v_N1t8(A: Nat, i: Nat, j: Nat) -> Real:
    return v_N1f(8, A, i, j)
def v_N1(m: Nat, A: Nat, i: Nat, j: Nat) -> Real:
    return v_N1t0(A, i, j) if m == 0 else v_N1t1(A, i, j) if m == 1 else v_N1t2(A, i, j) if m == 2 else v_N1t3(A, i, j) if m == 3 else v_N1t4(A, i, j) if m == 4 else v_N1t5(A, i, j) if m == 5 else v_N1t6(A, i, j) if m == 6 else v_N1t7(A, i, j) if m == 7 else v_N1t8(A, i, j) if m == 8 else v_N1f(m, A, i, j)
def v_N2f(m: Nat, A: Nat, i: Nat, j: Nat) -> Real:
    return 2 * (8 * 0.75 * v_S(m, i, j) - obR(2, m, v_X(A), v_ex(m, i), v_zz(m, i), v_ex(m, j), v_zz(m, j), v_al(m, i), v_be(m, i), 1, 0)) / 2
# Left out here: 60 repetitive lines, which define v_N2t0, v_N2t1, v_N2t2, v_N2t3, v_N2t4, v_N2t5, v_N2t6, v_N2t7, v_N2t8, v_N2, v_N3f, v_N3t0 and more.

def v_V1f(m: Nat, A: Nat, w: Nat, i: Nat) -> Real:
    return sum(v_U(m, A, w, j) * v_N1(m, A, i, j) + v_F(m, A, w, j) * v_N2(m, A, i, j) for j in range(v_nX(m)))
@table(1, v_nX(0) + v_nk(0), v_nX(0))
def v_V1t0(A: Nat, w: Nat, i: Nat) -> Real:
    return v_V1f(0, A, w, i)
@table(1, v_nX(1) + v_nk(1), v_nX(1))
def v_V1t1(A: Nat, w: Nat, i: Nat) -> Real:
    return v_V1f(1, A, w, i)
@table(1, v_nX(2) + v_nk(2), v_nX(2))
def v_V1t2(A: Nat, w: Nat, i: Nat) -> Real:
    return v_V1f(2, A, w, i)
@table(1, v_nX(3) + v_nk(3), v_nX(3))
def v_V1t3(A: Nat, w: Nat, i: Nat) -> Real:
    return v_V1f(3, A, w, i)
@table(1, v_nX(4) + v_nk(4), v_nX(4))
def v_V1t4(A: Nat, w: Nat, i: Nat) -> Real:
    return v_V1f(4, A, w, i)
@table(1, v_nX(5) + v_nk(5), v_nX(5))
def v_V1t5(A: Nat, w: Nat, i: Nat) -> Real:
    return v_V1f(5, A, w, i)
@table(1, v_nX(6) + v_nk(6), v_nX(6))
def v_V1t6(A: Nat, w: Nat, i: Nat) -> Real:
    return v_V1f(6, A, w, i)
@table(1, v_nX(7) + v_nk(7), v_nX(7))
def v_V1t7(A: Nat, w: Nat, i: Nat) -> Real:
    return v_V1f(7, A, w, i)
@table(1, v_nX(8) + v_nk(8), v_nX(8))
def v_V1t8(A: Nat, w: Nat, i: Nat) -> Real:
    return v_V1f(8, A, w, i)
def v_V1(m: Nat, A: Nat, w: Nat, i: Nat) -> Real:
    return v_V1t0(A, w, i) if m == 0 else v_V1t1(A, w, i) if m == 1 else v_V1t2(A, w, i) if m == 2 else v_V1t3(A, w, i) if m == 3 else v_V1t4(A, w, i) if m == 4 else v_V1t5(A, w, i) if m == 5 else v_V1t6(A, w, i) if m == 6 else v_V1t7(A, w, i) if m == 7 else v_V1t8(A, w, i) if m == 8 else v_V1f(m, A, w, i)
def v_V2f(m: Nat, A: Nat, w: Nat, i: Nat) -> Real:
    return sum(v_F(m, A, w, j) * v_N3(m, A, i, j) for j in range(v_nX(m)))
@table(1, v_nX(0) + v_nk(0), v_nX(0))
def v_V2t0(A: Nat, w: Nat, i: Nat) -> Real:
    return v_V2f(0, A, w, i)
@table(1, v_nX(1) + v_nk(1), v_nX(1))
def v_V2t1(A: Nat, w: Nat, i: Nat) -> Real:
    return v_V2f(1, A, w, i)
@table(1, v_nX(2) + v_nk(2), v_nX(2))
def v_V2t2(A: Nat, w: Nat, i: Nat) -> Real:
    return v_V2f(2, A, w, i)
@table(1, v_nX(3) + v_nk(3), v_nX(3))
def v_V2t3(A: Nat, w: Nat, i: Nat) -> Real:
    return v_V2f(3, A, w, i)
@table(1, v_nX(4) + v_nk(4), v_nX(4))
def v_V2t4(A: Nat, w: Nat, i: Nat) -> Real:
    return v_V2f(4, A, w, i)
@table(1, v_nX(5) + v_nk(5), v_nX(5))
def v_V2t5(A: Nat, w: Nat, i: Nat) -> Real:
    return v_V2f(5, A, w, i)
@table(1, v_nX(6) + v_nk(6), v_nX(6))
def v_V2t6(A: Nat, w: Nat, i: Nat) -> Real:
    return v_V2f(6, A, w, i)
@table(1, v_nX(7) + v_nk(7), v_nX(7))
def v_V2t7(A: Nat, w: Nat, i: Nat) -> Real:
    return v_V2f(7, A, w, i)
@table(1, v_nX(8) + v_nk(8), v_nX(8))
def v_V2t8(A: Nat, w: Nat, i: Nat) -> Real:
    return v_V2f(8, A, w, i)
def v_V2(m: Nat, A: Nat, w: Nat, i: Nat) -> Real:
    return v_V2t0(A, w, i) if m == 0 else v_V2t1(A, w, i) if m == 1 else v_V2t2(A, w, i) if m == 2 else v_V2t3(A, w, i) if m == 3 else v_V2t4(A, w, i) if m == 4 else v_V2t5(A, w, i) if m == 5 else v_V2t6(A, w, i) if m == 6 else v_V2t7(A, w, i) if m == 7 else v_V2t8(A, w, i) if m == 8 else v_V2f(m, A, w, i)
def v_V3f(m: Nat, A: Nat, w: Nat, i: Nat) -> Real:
    return sum(v_U(m, A, v_nX(m) + w, j) * v_Q(m, A, i, j) for j in range(v_nX(m)))
@table(1, v_nk(0), v_nX(0))
def v_V3t0(A: Nat, w: Nat, i: Nat) -> Real:
    return v_V3f(0, A, w, i)
@table(1, v_nk(1), v_nX(1))
def v_V3t1(A: Nat, w: Nat, i: Nat) -> Real:
    return v_V3f(1, A, w, i)
@table(1, v_nk(2), v_nX(2))
def v_V3t2(A: Nat, w: Nat, i: Nat) -> Real:
    return v_V3f(2, A, w, i)
@table(1, v_nk(3), v_nX(3))
def v_V3t3(A: Nat, w: Nat, i: Nat) -> Real:
    return v_V3f(3, A, w, i)
@table(1, v_nk(4), v_nX(4))
def v_V3t4(A: Nat, w: Nat, i: Nat) -> Real:
    return v_V3f(4, A, w, i)
@table(1, v_nk(5), v_nX(5))
def v_V3t5(A: Nat, w: Nat, i: Nat) -> Real:
    return v_V3f(5, A, w, i)
@table(1, v_nk(6), v_nX(6))
def v_V3t6(A: Nat, w: Nat, i: Nat) -> Real:
    return v_V3f(6, A, w, i)
@table(1, v_nk(7), v_nX(7))
def v_V3t7(A: Nat, w: Nat, i: Nat) -> Real:
    return v_V3f(7, A, w, i)
@table(1, v_nk(8), v_nX(8))
def v_V3t8(A: Nat, w: Nat, i: Nat) -> Real:
    return v_V3f(8, A, w, i)
def v_V3(m: Nat, A: Nat, w: Nat, i: Nat) -> Real:
    return v_V3t0(A, w, i) if m == 0 else v_V3t1(A, w, i) if m == 1 else v_V3t2(A, w, i) if m == 2 else v_V3t3(A, w, i) if m == 3 else v_V3t4(A, w, i) if m == 4 else v_V3t5(A, w, i) if m == 5 else v_V3t6(A, w, i) if m == 6 else v_V3t7(A, w, i) if m == 7 else v_V3t8(A, w, i) if m == 8 else v_V3f(m, A, w, i)
assert all(psd(v_nk(m), lambda v, w: -sum(v_U(m, A, v_nX(m) + v, i) * v_V3(m, A, w, i) for i in range(v_nX(m))) - (0.0001 if v == w else 0)) for A in range(1) for m in range(9))
assert all(psd(v_nX(m) + v_nk(m), lambda v, w: (2 * v_P(m, A, v, w) if w < v_nX(m) else 0) - (v_MA(m, A, v, w) if v < v_nX(m) and w < v_nX(m) else 0) - sum(v_U(m, A, v, i) * v_V1(m, A, w, i) + v_F(m, A, v, i) * v_V2(m, A, w, i) for i in range(v_nX(m)))) for A in range(1) for m in range(9))
def v_MSf(m: Nat, v: Nat, w: Nat) -> Real:
    return sum(v_Z(A) / 4 * v_MA(m, A, v, w) for A in range(1))
@table(v_nX(0), v_nX(0))
def v_MSt0(v: Nat, w: Nat) -> Real:
    return v_MSf(0, v, w)
@table(v_nX(1), v_nX(1))
def v_MSt1(v: Nat, w: Nat) -> Real:
    return v_MSf(1, v, w)
@table(v_nX(2), v_nX(2))
def v_MSt2(v: Nat, w: Nat) -> Real:
    return v_MSf(2, v, w)
@table(v_nX(3), v_nX(3))
def v_MSt3(v: Nat, w: Nat) -> Real:
    return v_MSf(3, v, w)
@table(v_nX(4), v_nX(4))
def v_MSt4(v: Nat, w: Nat) -> Real:
    return v_MSf(4, v, w)
@table(v_nX(5), v_nX(5))
def v_MSt5(v: Nat, w: Nat) -> Real:
    return v_MSf(5, v, w)
@table(v_nX(6), v_nX(6))
def v_MSt6(v: Nat, w: Nat) -> Real:
    return v_MSf(6, v, w)
@table(v_nX(7), v_nX(7))
def v_MSt7(v: Nat, w: Nat) -> Real:
    return v_MSf(7, v, w)
@table(v_nX(8), v_nX(8))
def v_MSt8(v: Nat, w: Nat) -> Real:
    return v_MSf(8, v, w)
def v_MS(m: Nat, v: Nat, w: Nat) -> Real:
    return v_MSt0(v, w) if m == 0 else v_MSt1(v, w) if m == 1 else v_MSt2(v, w) if m == 2 else v_MSt3(v, w) if m == 3 else v_MSt4(v, w) if m == 4 else v_MSt5(v, w) if m == 5 else v_MSt6(v, w) if m == 6 else v_MSt7(v, w) if m == 7 else v_MSt8(v, w) if m == 8 else v_MSf(m, v, w)
def v_MOf(m: Nat, j: Nat, v: Nat) -> Real:
    return sum(v_O(m, w, j) * v_MS(m, v, w) for w in range(v_nX(m)))
@table(v_nX(0), v_nX(0))
def v_MOt0(j: Nat, v: Nat) -> Real:
    return v_MOf(0, j, v)
@table(v_nX(1), v_nX(1))
def v_MOt1(j: Nat, v: Nat) -> Real:
    return v_MOf(1, j, v)
@table(v_nX(2), v_nX(2))
def v_MOt2(j: Nat, v: Nat) -> Real:
    return v_MOf(2, j, v)
@table(v_nX(3), v_nX(3))
def v_MOt3(j: Nat, v: Nat) -> Real:
    return v_MOf(3, j, v)
@table(v_nX(4), v_nX(4))
def v_MOt4(j: Nat, v: Nat) -> Real:
    return v_MOf(4, j, v)
@table(v_nX(5), v_nX(5))
def v_MOt5(j: Nat, v: Nat) -> Real:
    return v_MOf(5, j, v)
@table(v_nX(6), v_nX(6))
def v_MOt6(j: Nat, v: Nat) -> Real:
    return v_MOf(6, j, v)
@table(v_nX(7), v_nX(7))
def v_MOt7(j: Nat, v: Nat) -> Real:
    return v_MOf(7, j, v)
@table(v_nX(8), v_nX(8))
def v_MOt8(j: Nat, v: Nat) -> Real:
    return v_MOf(8, j, v)
def v_MO(m: Nat, j: Nat, v: Nat) -> Real:
    return v_MOt0(j, v) if m == 0 else v_MOt1(j, v) if m == 1 else v_MOt2(j, v) if m == 2 else v_MOt3(j, v) if m == 3 else v_MOt4(j, v) if m == 4 else v_MOt5(j, v) if m == 5 else v_MOt6(j, v) if m == 6 else v_MOt7(j, v) if m == 7 else v_MOt8(j, v) if m == 8 else v_MOf(m, j, v)
def v_hCf(m: Nat, j: Nat, a: Nat) -> Real:
    return sum(v_C(m, b, j) * v_h(m, a, b) for b in range(v_nO(m)))
@table(v_nX(0), v_nO(0))
def v_hCt0(j: Nat, a: Nat) -> Real:
    return v_hCf(0, j, a)
@table(v_nX(1), v_nO(1))
def v_hCt1(j: Nat, a: Nat) -> Real:
    return v_hCf(1, j, a)
@table(v_nX(2), v_nO(2))
def v_hCt2(j: Nat, a: Nat) -> Real:
    return v_hCf(2, j, a)
@table(v_nX(3), v_nO(3))
def v_hCt3(j: Nat, a: Nat) -> Real:
    return v_hCf(3, j, a)
@table(v_nX(4), v_nO(4))
def v_hCt4(j: Nat, a: Nat) -> Real:
    return v_hCf(4, j, a)
@table(v_nX(5), v_nO(5))
def v_hCt5(j: Nat, a: Nat) -> Real:
    return v_hCf(5, j, a)
@table(v_nX(6), v_nO(6))
def v_hCt6(j: Nat, a: Nat) -> Real:
    return v_hCf(6, j, a)
@table(v_nX(7), v_nO(7))
def v_hCt7(j: Nat, a: Nat) -> Real:
    return v_hCf(7, j, a)
@table(v_nX(8), v_nO(8))
def v_hCt8(j: Nat, a: Nat) -> Real:
    return v_hCf(8, j, a)
def v_hC(m: Nat, j: Nat, a: Nat) -> Real:
    return v_hCt0(j, a) if m == 0 else v_hCt1(j, a) if m == 1 else v_hCt2(j, a) if m == 2 else v_hCt3(j, a) if m == 3 else v_hCt4(j, a) if m == 4 else v_hCt5(j, a) if m == 5 else v_hCt6(j, a) if m == 6 else v_hCt7(j, a) if m == 7 else v_hCt8(j, a) if m == 8 else v_hCf(m, j, a)
def v_Tmf(m: Nat, i: Nat, j: Nat) -> Real:
    return sum(v_O(m, v, i) * v_MO(m, j, v) for v in range(v_nX(m))) - sum(v_C(m, a, i) * v_hC(m, j, a) for a in range(v_nO(m)))
@table(v_nX(0), v_nX(0))
def v_Tmt0(i: Nat, j: Nat) -> Real:
    return v_Tmf(0, i, j)
@table(v_nX(1), v_nX(1))
def v_Tmt1(i: Nat, j: Nat) -> Real:
    return v_Tmf(1, i, j)
@table(v_nX(2), v_nX(2))
def v_Tmt2(i: Nat, j: Nat) -> Real:
    return v_Tmf(2, i, j)
@table(v_nX(3), v_nX(3))
def v_Tmt3(i: Nat, j: Nat) -> Real:
    return v_Tmf(3, i, j)
@table(v_nX(4), v_nX(4))
def v_Tmt4(i: Nat, j: Nat) -> Real:
    return v_Tmf(4, i, j)
@table(v_nX(5), v_nX(5))
def v_Tmt5(i: Nat, j: Nat) -> Real:
    return v_Tmf(5, i, j)
@table(v_nX(6), v_nX(6))
def v_Tmt6(i: Nat, j: Nat) -> Real:
    return v_Tmf(6, i, j)
@table(v_nX(7), v_nX(7))
def v_Tmt7(i: Nat, j: Nat) -> Real:
    return v_Tmf(7, i, j)
@table(v_nX(8), v_nX(8))
def v_Tmt8(i: Nat, j: Nat) -> Real:
    return v_Tmf(8, i, j)
def v_Tm(m: Nat, i: Nat, j: Nat) -> Real:
    return v_Tmt0(i, j) if m == 0 else v_Tmt1(i, j) if m == 1 else v_Tmt2(i, j) if m == 2 else v_Tmt3(i, j) if m == 3 else v_Tmt4(i, j) if m == 4 else v_Tmt5(i, j) if m == 5 else v_Tmt6(i, j) if m == 6 else v_Tmt7(i, j) if m == 7 else v_Tmt8(i, j) if m == 8 else v_Tmf(m, i, j)
assert all(v_nP(m) <= v_nG(m) and v_nG(m) <= v_nX(m) for m in range(9))
assert all(j < v_nP(m) or v_C(m, a, j) == 0 for m in range(9) for a in range(v_nO(m)) for j in range(v_nX(m)))
def v_nM() -> Nat: ...
def v_osd(p: Nat) -> Nat: ...
def v_os(p: Nat) -> Nat:
    return min(v_osd(p), 16)
def v_ok(p: Nat) -> Nat: ...
def v_oi(s: Nat, a: Nat) -> Nat: ...
def v_bar(p: Nat) -> Nat:
    return v_oi(16 - v_os(p), v_ok(p)) if p < v_nM() else p
assert all(v_ok(p) < v_nO(am(v_os(p))) and v_oi(v_os(p), v_ok(p)) == p for p in range(v_nM()))
assert all(v_oi(s, a) < v_nM() and v_os(v_oi(s, a)) == s and v_ok(v_oi(s, a)) == a for s in range(17) for a in range(v_nO(am(s))))
assert all(v_bar(v_bar(p)) == p and v_bar(p) < v_nM() and v_os(v_bar(p)) == 16 - v_os(p) and v_ok(v_bar(p)) == v_ok(p) for p in range(v_nM()))
def v_hg(p: Nat, q: Nat) -> Real:
    return v_h(am(v_os(p)), v_ok(p), v_ok(q)) if v_os(p) == v_os(q) else 0
def v_Sg(p: Nat, q: Nat) -> Real:
    return sum(v_C(am(v_os(p)), v_ok(p), i) * sum(v_C(am(v_os(q)), v_ok(q), j) * v_S(am(v_os(p)), i, j) for j in range(v_nP(am(v_os(q))))) for i in range(v_nP(am(v_os(p))))) if v_os(p) == v_os(q) else 0
assert psd(2 * v_nM(), lambda p, q: (1 if p == q else 0) - (1 if p % 2 == q % 2 else 0) * v_Sg(q // 2, p // 2))
assert v_nM() != 0

def v_mir(m: Nat, j: Nat) -> Nat: ...
def v_prd(m: Nat, a: Nat) -> Nat: ...
def v_pr(p: Nat) -> Nat:
    return v_prd(am(v_os(p)), v_ok(p))
def v_Gd(g: Nat, m: Nat, i: Nat, j: Nat) -> Real: ...
def v_G(g: Nat, m: Nat, i: Nat, j: Nat) -> Real:
    return v_Gd(g, m, max(i, j), min(i, j))
assert all(v_mir(m, j) < v_nG(m) and v_mir(m, v_mir(m, j)) == j and (v_nP(m) <= j or v_mir(m, j) < v_nP(m)) and v_ex(m, v_mir(m, j)) == v_ex(m, j) and v_zz(m, v_mir(m, j)) == -v_zz(m, j) for m in range(9) for j in range(v_nG(m)))
assert all(v_C(am(v_os(p)), v_ok(p), v_mir(am(v_os(p)), j)) == sgn(v_pr(p)) * v_C(am(v_os(p)), v_ok(p), j) for p in range(v_nM()) for j in range(v_nP(am(v_os(p)))))
assert all(v_G(g, m, v_mir(m, i), v_mir(m, j)) == sgn(g // 10) * v_G(g, m, i, j) for g in range(20) for m in range(9) for i in range(v_nG(m)) for j in range(v_nG(m)))
def v_nRd(L: Nat) -> Nat: ...
def v_nR(L: Nat) -> Nat:
    return v_nRd(L) + 1
def v_rs(L: Nat, i: Nat, w: Nat) -> Nat: ...
def v_rj(L: Nat, i: Nat, w: Nat) -> Nat: ...
def v_ra(L: Nat, i: Nat, w: Nat) -> Real:
    return v_ex(am(v_rs(L, i, w)), v_rj(L, i, w))
def v_rz(L: Nat, i: Nat, w: Nat) -> Real:
    return v_zz(am(v_rs(L, i, w)), v_rj(L, i, w))
assert all(v_rs(L, i, 0) <= 16 and v_rs(L, i, 1) <= 16 and v_rs(L, i, 0) + v_rs(L, i, 1) == L + 16 for L in range(9) for i in range(v_nR(L)))
def v_gid(L: Nat, s: Nat, j: Nat, k: Nat) -> Nat: ...
def v_gi(L: Nat, s: Nat, j: Nat, k: Nat) -> Nat:
    return v_gid(L, s, j, k) % v_nR(L)
def v_gw(L: Nat, s: Nat, j: Nat, k: Nat) -> Nat: ...
def v_gm(L: Nat, s: Nat, j: Nat, k: Nat) -> Nat: ...
def v_good(L: Nat, s: Nat, j: Nat, k: Nat) -> Nat:
    i = v_gi(L, s, j, k)
    w = 0 if v_gw(L, s, j, k) == 0 else 1
    e = 1 if v_gm(L, s, j, k) == 0 else -1
    return 1 if s == v_rs(L, i, w) and v_ex(am(s), j) == v_ra(L, i, w) and v_zz(am(s), j) == e * v_rz(L, i, w) and L + 16 - s == v_rs(L, i, 1 - w) and v_ex(am(L + 16 - s), k) == v_ra(L, i, 1 - w) and v_zz(am(L + 16 - s), k) == e * v_rz(L, i, 1 - w) else 0
def v_gs(L: Nat, o: Nat, r: Nat, s: Nat, j: Nat, k: Nat) -> Real:
    return (1 if v_gw(L, s, j, k) == 0 else sgn(o)) * (1 if v_gm(L, s, j, k) == 0 else sgn(r))
def v_nF(L: Nat, r: Nat) -> Nat: ...
def v_nT(L: Nat, o: Nat, r: Nat) -> Nat:
    return v_nF(L, r) + (10 if L == 0 and o == 0 else 0)
def v_LP(L: Nat, r: Nat, i: Nat) -> Nat: ...
def v_LQ(L: Nat, r: Nat, i: Nat) -> Nat: ...
def v_np(L: Nat) -> Nat: ...
def v_nq(L: Nat) -> Nat: ...
assert all(v_LP(L, r, i) < v_nM() and v_LQ(L, r, i) < v_nM() and v_os(v_LP(L, r, i)) + v_os(v_LQ(L, r, i)) == L + 16 and (v_pr(v_LP(L, r, i)) + v_pr(v_LQ(L, r, i))) % 2 == r and all(v_good(L, v_os(v_LP(L, r, i)), j, k) == 1 for j in range(v_nP(am(v_os(v_LP(L, r, i))))) for k in range(v_nP(am(v_os(v_LQ(L, r, i)))))) for L in range(9) for r in range(2) for i in range(v_nF(L, r)))
assert all(v_G(g, am(s), j, k) == 0 or v_good(0, s, j, k) == 1 for g in range(20) for s in range(17) for j in range(v_nG(am(s))) for k in range(v_nG(am(s))))
def v_rawf(L: Nat, i: Nat, j: Nat, w: Nat, e: Nat) -> Real:
    return eri(v_rs(L, i, 0), v_ra(L, i, 0), v_rz(L, i, 0), v_rs(L, i, 1), v_ra(L, i, 1), v_rz(L, i, 1), v_rs(L, j, w), v_ra(L, j, w), sgn(e) * v_rz(L, j, w), v_rs(L, j, 1 - w), v_ra(L, j, 1 - w), sgn(e) * v_rz(L, j, 1 - w)) if j <= i else 0
@table(v_nR(0), v_nR(0), 2, 2)
def v_rawt0(i: Nat, j: Nat, w: Nat, e: Nat) -> Real:
    return v_rawf(0, i, j, w, e)
@table(v_nR(1), v_nR(1), 2, 2)
def v_rawt1(i: Nat, j: Nat, w: Nat, e: Nat) -> Real:
    return v_rawf(1, i, j, w, e)
@table(v_nR(2), v_nR(2), 2, 2)
def v_rawt2(i: Nat, j: Nat, w: Nat, e: Nat) -> Real:
    return v_rawf(2, i, j, w, e)
@table(v_nR(3), v_nR(3), 2, 2)
def v_rawt3(i: Nat, j: Nat, w: Nat, e: Nat) -> Real:
    return v_rawf(3, i, j, w, e)
@table(v_nR(4), v_nR(4), 2, 2)
def v_rawt4(i: Nat, j: Nat, w: Nat, e: Nat) -> Real:
    return v_rawf(4, i, j, w, e)
@table(v_nR(5), v_nR(5), 2, 2)
def v_rawt5(i: Nat, j: Nat, w: Nat, e: Nat) -> Real:
    return v_rawf(5, i, j, w, e)
@table(v_nR(6), v_nR(6), 2, 2)
def v_rawt6(i: Nat, j: Nat, w: Nat, e: Nat) -> Real:
    return v_rawf(6, i, j, w, e)
@table(v_nR(7), v_nR(7), 2, 2)
def v_rawt7(i: Nat, j: Nat, w: Nat, e: Nat) -> Real:
    return v_rawf(7, i, j, w, e)
@table(v_nR(8), v_nR(8), 2, 2)
def v_rawt8(i: Nat, j: Nat, w: Nat, e: Nat) -> Real:
    return v_rawf(8, i, j, w, e)
def v_raw(L: Nat, i: Nat, j: Nat, w: Nat, e: Nat) -> Real:
    return v_rawt0(i, j, w, e) if L == 0 else v_rawt1(i, j, w, e) if L == 1 else v_rawt2(i, j, w, e) if L == 2 else v_rawt3(i, j, w, e) if L == 3 else v_rawt4(i, j, w, e) if L == 4 else v_rawt5(i, j, w, e) if L == 5 else v_rawt6(i, j, w, e) if L == 6 else v_rawt7(i, j, w, e) if L == 7 else v_rawt8(i, j, w, e) if L == 8 else v_rawf(L, i, j, w, e)
def v_T0(L: Nat, o: Nat, r: Nat, i: Nat, j: Nat) -> Real:
    return 4 * (v_raw(L, i, j, 0, 0) + sgn(o) * v_raw(L, i, j, 1, 0) + sgn(r) * (v_raw(L, i, j, 0, 1) + sgn(o) * v_raw(L, i, j, 1, 1)))
def v_Tf(L: Nat, o: Nat, r: Nat, i: Nat, j: Nat) -> Real:
    return v_T0(L, o, r, max(i, j), min(i, j))
@table(2, 2, v_nR(0), v_nR(0))
def v_Tt0(o: Nat, r: Nat, i: Nat, j: Nat) -> Real:
    return v_Tf(0, o, r, i, j)
@table(2, 2, v_nR(1), v_nR(1))
def v_Tt1(o: Nat, r: Nat, i: Nat, j: Nat) -> Real:
    return v_Tf(1, o, r, i, j)
@table(2, 2, v_nR(2), v_nR(2))
def v_Tt2(o: Nat, r: Nat, i: Nat, j: Nat) -> Real:
    return v_Tf(2, o, r, i, j)
@table(2, 2, v_nR(3), v_nR(3))
def v_Tt3(o: Nat, r: Nat, i: Nat, j: Nat) -> Real:
    return v_Tf(3, o, r, i, j)
@table(2, 2, v_nR(4), v_nR(4))
def v_Tt4(o: Nat, r: Nat, i: Nat, j: Nat) -> Real:
    return v_Tf(4, o, r, i, j)
@table(2, 2, v_nR(5), v_nR(5))
def v_Tt5(o: Nat, r: Nat, i: Nat, j: Nat) -> Real:
    return v_Tf(5, o, r, i, j)
@table(2, 2, v_nR(6), v_nR(6))
def v_Tt6(o: Nat, r: Nat, i: Nat, j: Nat) -> Real:
    return v_Tf(6, o, r, i, j)
@table(2, 2, v_nR(7), v_nR(7))
def v_Tt7(o: Nat, r: Nat, i: Nat, j: Nat) -> Real:
    return v_Tf(7, o, r, i, j)
@table(2, 2, v_nR(8), v_nR(8))
def v_Tt8(o: Nat, r: Nat, i: Nat, j: Nat) -> Real:
    return v_Tf(8, o, r, i, j)
def v_T(L: Nat, o: Nat, r: Nat, i: Nat, j: Nat) -> Real:
    return v_Tt0(o, r, i, j) if L == 0 else v_Tt1(o, r, i, j) if L == 1 else v_Tt2(o, r, i, j) if L == 2 else v_Tt3(o, r, i, j) if L == 3 else v_Tt4(o, r, i, j) if L == 4 else v_Tt5(o, r, i, j) if L == 5 else v_Tt6(o, r, i, j) if L == 6 else v_Tt7(o, r, i, j) if L == 7 else v_Tt8(o, r, i, j) if L == 8 else v_Tf(L, o, r, i, j)
def v_Csf(L: Nat, o: Nat, r: Nat, p: Nat, k: Nat, j: Nat) -> Real:
    return v_C(am(v_os(p)), v_ok(p), j) * v_gs(L, o, r, v_os(p), j, k)
@table(2, 2, v_np(0), v_nq(0), v_nP(0))
def v_Cst0(o: Nat, r: Nat, p: Nat, k: Nat, j: Nat) -> Real:
    return v_Csf(0, o, r, p, k, j)
@table(2, 2, v_np(1), v_nq(1), v_nP(0))
def v_Cst1(o: Nat, r: Nat, p: Nat, k: Nat, j: Nat) -> Real:
    return v_Csf(1, o, r, p, k, j)
@table(2, 2, v_np(2), v_nq(2), v_nP(0))
def v_Cst2(o: Nat, r: Nat, p: Nat, k: Nat, j: Nat) -> Real:
    return v_Csf(2, o, r, p, k, j)
@table(2, 2, v_np(3), v_nq(3), v_nP(0))
def v_Cst3(o: Nat, r: Nat, p: Nat, k: Nat, j: Nat) -> Real:
    return v_Csf(3, o, r, p, k, j)
@table(2, 2, v_np(4), v_nq(4), v_nP(0))
def v_Cst4(o: Nat, r: Nat, p: Nat, k: Nat, j: Nat) -> Real:
    return v_Csf(4, o, r, p, k, j)
@table(2, 2, v_np(5), v_nq(5), v_nP(0))
def v_Cst5(o: Nat, r: Nat, p: Nat, k: Nat, j: Nat) -> Real:
    return v_Csf(5, o, r, p, k, j)
@table(2, 2, v_np(6), v_nq(6), v_nP(0))
def v_Cst6(o: Nat, r: Nat, p: Nat, k: Nat, j: Nat) -> Real:
    return v_Csf(6, o, r, p, k, j)
@table(2, 2, v_np(7), v_nq(7), v_nP(0))
def v_Cst7(o: Nat, r: Nat, p: Nat, k: Nat, j: Nat) -> Real:
    return v_Csf(7, o, r, p, k, j)
@table(2, 2, v_np(8), v_nq(8), v_nP(0))
def v_Cst8(o: Nat, r: Nat, p: Nat, k: Nat, j: Nat) -> Real:
    return v_Csf(8, o, r, p, k, j)
def v_Cs(L: Nat, o: Nat, r: Nat, p: Nat, k: Nat, j: Nat) -> Real:
    return v_Cst0(o, r, p, k, j) if L == 0 else v_Cst1(o, r, p, k, j) if L == 1 else v_Cst2(o, r, p, k, j) if L == 2 else v_Cst3(o, r, p, k, j) if L == 3 else v_Cst4(o, r, p, k, j) if L == 4 else v_Cst5(o, r, p, k, j) if L == 5 else v_Cst6(o, r, p, k, j) if L == 6 else v_Cst7(o, r, p, k, j) if L == 7 else v_Cst8(o, r, p, k, j) if L == 8 else v_Csf(L, o, r, p, k, j)
@table(20, 17, v_nq(11), v_nq(11))
def v_Gs(g: Nat, s: Nat, j: Nat, k: Nat) -> Real:
    return v_G(g, am(s), j, k) / 2 * v_gs(0, 0, g // 10, s, j, k)
@table(v_nR(0), 17, v_nq(11))
def v_ct(i: Nat, s: Nat, j: Nat) -> Nat:
    return sum(1 if v_gi(0, s, j, k) == i else 0 for k in range(v_nG(am(s))))
def v_Gvf(L: Nat, g: Nat, i: Nat) -> Real:
    return sum(0 if L == 0 and v_ct(i, s, j) == 0 else sum(v_Gs(g, s, j, k) if v_gi(L, s, j, k) == i else 0 for k in range(v_nG(am(s)))) for s in range(17) for j in range(v_nG(am(s))))
@table(20, v_nR(0))
def v_Gvt0(g: Nat, i: Nat) -> Real:
    return v_Gvf(0, g, i)
def v_Gv(L: Nat, g: Nat, i: Nat) -> Real:
    return v_Gvt0(g, i) if L == 0 else v_Gvf(L, g, i)
def v_X1f(L: Nat, o: Nat, r: Nat, c: Nat, p: Nat, k: Nat) -> Real:
    return sum(v_Cs(L, o, r, p, k, j) * v_T(L, o, r, c, v_gi(L, v_os(p), j, k)) for j in range(v_nP(am(v_os(p))))) if k < v_nP(am(L + 16 - v_os(p))) else 0
@table(2, 2, v_nR(0), v_np(0), v_nq(0))
def v_X1t0(o: Nat, r: Nat, c: Nat, p: Nat, k: Nat) -> Real:
    return v_X1f(0, o, r, c, p, k)
@table(2, 2, v_nR(1), v_np(1), v_nq(1))
def v_X1t1(o: Nat, r: Nat, c: Nat, p: Nat, k: Nat) -> Real:
    return v_X1f(1, o, r, c, p, k)
@table(2, 2, v_nR(2), v_np(2), v_nq(2))
def v_X1t2(o: Nat, r: Nat, c: Nat, p: Nat, k: Nat) -> Real:
    return v_X1f(2, o, r, c, p, k)
@table(2, 2, v_nR(3), v_np(3), v_nq(3))
def v_X1t3(o: Nat, r: Nat, c: Nat, p: Nat, k: Nat) -> Real:
    return v_X1f(3, o, r, c, p, k)
@table(2, 2, v_nR(4), v_np(4), v_nq(4))
def v_X1t4(o: Nat, r: Nat, c: Nat, p: Nat, k: Nat) -> Real:
    return v_X1f(4, o, r, c, p, k)
@table(2, 2, v_nR(5), v_np(5), v_nq(5))
def v_X1t5(o: Nat, r: Nat, c: Nat, p: Nat, k: Nat) -> Real:
    return v_X1f(5, o, r, c, p, k)
@table(2, 2, v_nR(6), v_np(6), v_nq(6))
def v_X1t6(o: Nat, r: Nat, c: Nat, p: Nat, k: Nat) -> Real:
    return v_X1f(6, o, r, c, p, k)
@table(2, 2, v_nR(7), v_np(7), v_nq(7))
def v_X1t7(o: Nat, r: Nat, c: Nat, p: Nat, k: Nat) -> Real:
    return v_X1f(7, o, r, c, p, k)
@table(2, 2, v_nR(8), v_np(8), v_nq(8))
def v_X1t8(o: Nat, r: Nat, c: Nat, p: Nat, k: Nat) -> Real:
    return v_X1f(8, o, r, c, p, k)
def v_X1(L: Nat, o: Nat, r: Nat, c: Nat, p: Nat, k: Nat) -> Real:
    return v_X1t0(o, r, c, p, k) if L == 0 else v_X1t1(o, r, c, p, k) if L == 1 else v_X1t2(o, r, c, p, k) if L == 2 else v_X1t3(o, r, c, p, k) if L == 3 else v_X1t4(o, r, c, p, k) if L == 4 else v_X1t5(o, r, c, p, k) if L == 5 else v_X1t6(o, r, c, p, k) if L == 6 else v_X1t7(o, r, c, p, k) if L == 7 else v_X1t8(o, r, c, p, k) if L == 8 else v_X1f(L, o, r, c, p, k)
def v_Y1f(L: Nat, o: Nat, r: Nat, I: Nat, c: Nat) -> Real:
    return sum(v_C(am(v_os(v_LQ(L, r, I))), v_ok(v_LQ(L, r, I)), k) * v_X1(L, o, r, c, v_LP(L, r, I), k) for k in range(v_nP(am(L + 16 - v_os(v_LP(L, r, I)))))) / 2 if I < v_nF(L, r) else sum(v_Gv(L, r * 10 + (I - v_nF(L, r)), i) * v_T(L, o, r, c, i) for i in range(v_nR(L))) if I < v_nT(L, o, r) else 0
@table(2, 2, v_nF(0, 2), v_nR(0))
def v_Y1t0(o: Nat, r: Nat, I: Nat, c: Nat) -> Real:
    return v_Y1f(0, o, r, I, c)
@table(2, 2, v_nF(1, 2), v_nR(1))
def v_Y1t1(o: Nat, r: Nat, I: Nat, c: Nat) -> Real:
    return v_Y1f(1, o, r, I, c)
@table(2, 2, v_nF(2, 2), v_nR(2))
def v_Y1t2(o: Nat, r: Nat, I: Nat, c: Nat) -> Real:
    return v_Y1f(2, o, r, I, c)
@table(2, 2, v_nF(3, 2), v_nR(3))
def v_Y1t3(o: Nat, r: Nat, I: Nat, c: Nat) -> Real:
    return v_Y1f(3, o, r, I, c)
@table(2, 2, v_nF(4, 2), v_nR(4))
def v_Y1t4(o: Nat, r: Nat, I: Nat, c: Nat) -> Real:
    return v_Y1f(4, o, r, I, c)
@table(2, 2, v_nF(5, 2), v_nR(5))
def v_Y1t5(o: Nat, r: Nat, I: Nat, c: Nat) -> Real:
    return v_Y1f(5, o, r, I, c)
@table(2, 2, v_nF(6, 2), v_nR(6))
def v_Y1t6(o: Nat, r: Nat, I: Nat, c: Nat) -> Real:
    return v_Y1f(6, o, r, I, c)
@table(2, 2, v_nF(7, 2), v_nR(7))
def v_Y1t7(o: Nat, r: Nat, I: Nat, c: Nat) -> Real:
    return v_Y1f(7, o, r, I, c)
@table(2, 2, v_nF(8, 2), v_nR(8))
def v_Y1t8(o: Nat, r: Nat, I: Nat, c: Nat) -> Real:
    return v_Y1f(8, o, r, I, c)
def v_Y1(L: Nat, o: Nat, r: Nat, I: Nat, c: Nat) -> Real:
    return v_Y1t0(o, r, I, c) if L == 0 else v_Y1t1(o, r, I, c) if L == 1 else v_Y1t2(o, r, I, c) if L == 2 else v_Y1t3(o, r, I, c) if L == 3 else v_Y1t4(o, r, I, c) if L == 4 else v_Y1t5(o, r, I, c) if L == 5 else v_Y1t6(o, r, I, c) if L == 6 else v_Y1t7(o, r, I, c) if L == 7 else v_Y1t8(o, r, I, c) if L == 8 else v_Y1f(L, o, r, I, c)
def v_X2f(L: Nat, o: Nat, r: Nat, c: Nat, p: Nat, k: Nat) -> Real:
    return sum(v_Cs(L, o, r, p, k, j) * v_Y1(L, o, r, c, v_gi(L, v_os(p), j, k)) for j in range(v_nP(am(v_os(p))))) if k < v_nP(am(L + 16 - v_os(p))) else 0
@table(2, 2, v_nF(0, 2), v_np(0), v_nq(0))
def v_X2t0(o: Nat, r: Nat, c: Nat, p: Nat, k: Nat) -> Real:
    return v_X2f(0, o, r, c, p, k)
# Left out here: 28 repetitive lines, which define v_X2t1, v_X2t2, v_X2t3, v_X2t4, v_X2t5, v_X2t6, v_X2t7, v_X2t8, v_X2, v_Y2f.

@table(2, 2, v_nF(0, 2), v_nF(0, 2))
def v_Y2t0(o: Nat, r: Nat, I: Nat, c: Nat) -> Real:
    return v_Y2f(0, o, r, I, c)
@table(2, 2, v_nF(1, 2), v_nF(1, 2))
def v_Y2t1(o: Nat, r: Nat, I: Nat, c: Nat) -> Real:
    return v_Y2f(1, o, r, I, c)
@table(2, 2, v_nF(2, 2), v_nF(2, 2))
def v_Y2t2(o: Nat, r: Nat, I: Nat, c: Nat) -> Real:
    return v_Y2f(2, o, r, I, c)
@table(2, 2, v_nF(3, 2), v_nF(3, 2))
def v_Y2t3(o: Nat, r: Nat, I: Nat, c: Nat) -> Real:
    return v_Y2f(3, o, r, I, c)
@table(2, 2, v_nF(4, 2), v_nF(4, 2))
def v_Y2t4(o: Nat, r: Nat, I: Nat, c: Nat) -> Real:
    return v_Y2f(4, o, r, I, c)
@table(2, 2, v_nF(5, 2), v_nF(5, 2))
def v_Y2t5(o: Nat, r: Nat, I: Nat, c: Nat) -> Real:
    return v_Y2f(5, o, r, I, c)
@table(2, 2, v_nF(6, 2), v_nF(6, 2))
def v_Y2t6(o: Nat, r: Nat, I: Nat, c: Nat) -> Real:
    return v_Y2f(6, o, r, I, c)
@table(2, 2, v_nF(7, 2), v_nF(7, 2))
def v_Y2t7(o: Nat, r: Nat, I: Nat, c: Nat) -> Real:
    return v_Y2f(7, o, r, I, c)
@table(2, 2, v_nF(8, 2), v_nF(8, 2))
def v_Y2t8(o: Nat, r: Nat, I: Nat, c: Nat) -> Real:
    return v_Y2f(8, o, r, I, c)
def v_Y2(L: Nat, o: Nat, r: Nat, I: Nat, c: Nat) -> Real:
    return v_Y2t0(o, r, I, c) if L == 0 else v_Y2t1(o, r, I, c) if L == 1 else v_Y2t2(o, r, I, c) if L == 2 else v_Y2t3(o, r, I, c) if L == 3 else v_Y2t4(o, r, I, c) if L == 4 else v_Y2t5(o, r, I, c) if L == 5 else v_Y2t6(o, r, I, c) if L == 6 else v_Y2t7(o, r, I, c) if L == 7 else v_Y2t8(o, r, I, c) if L == 8 else v_Y2f(L, o, r, I, c)

def v_B(m: Nat, j: Nat, a: Nat) -> Real: ...
def v_taud(m: Nat, i: Nat, j: Nat) -> Real: ...
def v_tau(m: Nat, i: Nat, j: Nat) -> Real:
    return v_taud(m, max(i, j), min(i, j))
def v_BCf(m: Nat, j: Nat, i: Nat) -> Real:
    return sum(v_B(m, j, a) * v_C(m, a, i) for a in range(v_nO(m)))
@table(v_nG(0), v_nX(0))
def v_BCt0(j: Nat, i: Nat) -> Real:
    return v_BCf(0, j, i)
@table(v_nG(1), v_nX(1))
def v_BCt1(j: Nat, i: Nat) -> Real:
    return v_BCf(1, j, i)
@table(v_nG(2), v_nX(2))
def v_BCt2(j: Nat, i: Nat) -> Real:
    return v_BCf(2, j, i)
@table(v_nG(3), v_nX(3))
def v_BCt3(j: Nat, i: Nat) -> Real:
    return v_BCf(3, j, i)
@table(v_nG(4), v_nX(4))
def v_BCt4(j: Nat, i: Nat) -> Real:
    return v_BCf(4, j, i)
@table(v_nG(5), v_nX(5))
def v_BCt5(j: Nat, i: Nat) -> Real:
    return v_BCf(5, j, i)
@table(v_nG(6), v_nX(6))
def v_BCt6(j: Nat, i: Nat) -> Real:
    return v_BCf(6, j, i)
@table(v_nG(7), v_nX(7))
def v_BCt7(j: Nat, i: Nat) -> Real:
    return v_BCf(7, j, i)
@table(v_nG(8), v_nX(8))
def v_BCt8(j: Nat, i: Nat) -> Real:
    return v_BCf(8, j, i)
def v_BC(m: Nat, j: Nat, i: Nat) -> Real:
    return v_BCt0(j, i) if m == 0 else v_BCt1(j, i) if m == 1 else v_BCt2(j, i) if m == 2 else v_BCt3(j, i) if m == 3 else v_BCt4(j, i) if m == 4 else v_BCt5(j, i) if m == 5 else v_BCt6(j, i) if m == 6 else v_BCt7(j, i) if m == 7 else v_BCt8(j, i) if m == 8 else v_BCf(m, j, i)
def v_chi(m: Nat, i: Nat, j: Nat) -> Real:
    return (real(1) if i == j else 0) - v_BC(m, j, i)
assert all(psd(v_nX(m) + v_nG(m), lambda i, j: (v_Tm(m, i, j) if j < v_nX(m) else v_chi(m, i, j - v_nX(m))) if i < v_nX(m) else (v_chi(m, j, i - v_nX(m)) if j < v_nX(m) else v_tau(m, i - v_nX(m), j - v_nX(m)))) for m in range(9))
def v_zef(m: Nat, g: Nat, j: Nat, i: Nat) -> Real:
    return sum(v_G(g, m, j, k) * ((real(1) if i == k else 0) + v_BC(m, k, i)) for k in range(v_nG(m)))
@table(20, v_nG(0), v_nG(0))
def v_zet0(g: Nat, j: Nat, i: Nat) -> Real:
    return v_zef(0, g, j, i)
@table(20, v_nG(1), v_nG(1))
def v_zet1(g: Nat, j: Nat, i: Nat) -> Real:
    return v_zef(1, g, j, i)
@table(20, v_nG(2), v_nG(2))
def v_zet2(g: Nat, j: Nat, i: Nat) -> Real:
    return v_zef(2, g, j, i)
@table(20, v_nG(3), v_nG(3))
def v_zet3(g: Nat, j: Nat, i: Nat) -> Real:
    return v_zef(3, g, j, i)
@table(20, v_nG(4), v_nG(4))
def v_zet4(g: Nat, j: Nat, i: Nat) -> Real:
    return v_zef(4, g, j, i)
@table(20, v_nG(5), v_nG(5))
def v_zet5(g: Nat, j: Nat, i: Nat) -> Real:
    return v_zef(5, g, j, i)
@table(20, v_nG(6), v_nG(6))
def v_zet6(g: Nat, j: Nat, i: Nat) -> Real:
    return v_zef(6, g, j, i)
@table(20, v_nG(7), v_nG(7))
def v_zet7(g: Nat, j: Nat, i: Nat) -> Real:
    return v_zef(7, g, j, i)
@table(20, v_nG(8), v_nG(8))
def v_zet8(g: Nat, j: Nat, i: Nat) -> Real:
    return v_zef(8, g, j, i)
def v_ze(m: Nat, g: Nat, j: Nat, i: Nat) -> Real:
    return v_zet0(g, j, i) if m == 0 else v_zet1(g, j, i) if m == 1 else v_zet2(g, j, i) if m == 2 else v_zet3(g, j, i) if m == 3 else v_zet4(g, j, i) if m == 4 else v_zet5(g, j, i) if m == 5 else v_zet6(g, j, i) if m == 6 else v_zet7(g, j, i) if m == 7 else v_zet8(g, j, i) if m == 8 else v_zef(m, g, j, i)
def v_zSf(m: Nat, g: Nat, j: Nat, k: Nat) -> Real:
    return sum(v_ze(m, g, j, l) * v_S(m, k, l) for l in range(v_nG(m)))
@table(20, v_nG(0), v_nG(0))
def v_zSt0(g: Nat, j: Nat, k: Nat) -> Real:
    return v_zSf(0, g, j, k)
@table(20, v_nG(1), v_nG(1))
def v_zSt1(g: Nat, j: Nat, k: Nat) -> Real:
    return v_zSf(1, g, j, k)
@table(20, v_nG(2), v_nG(2))
def v_zSt2(g: Nat, j: Nat, k: Nat) -> Real:
    return v_zSf(2, g, j, k)
@table(20, v_nG(3), v_nG(3))
def v_zSt3(g: Nat, j: Nat, k: Nat) -> Real:
    return v_zSf(3, g, j, k)
@table(20, v_nG(4), v_nG(4))
def v_zSt4(g: Nat, j: Nat, k: Nat) -> Real:
    return v_zSf(4, g, j, k)
@table(20, v_nG(5), v_nG(5))
def v_zSt5(g: Nat, j: Nat, k: Nat) -> Real:
    return v_zSf(5, g, j, k)
@table(20, v_nG(6), v_nG(6))
def v_zSt6(g: Nat, j: Nat, k: Nat) -> Real:
    return v_zSf(6, g, j, k)
@table(20, v_nG(7), v_nG(7))
def v_zSt7(g: Nat, j: Nat, k: Nat) -> Real:
    return v_zSf(7, g, j, k)
@table(20, v_nG(8), v_nG(8))
def v_zSt8(g: Nat, j: Nat, k: Nat) -> Real:
    return v_zSf(8, g, j, k)
def v_zS(m: Nat, g: Nat, j: Nat, k: Nat) -> Real:
    return v_zSt0(g, j, k) if m == 0 else v_zSt1(g, j, k) if m == 1 else v_zSt2(g, j, k) if m == 2 else v_zSt3(g, j, k) if m == 3 else v_zSt4(g, j, k) if m == 4 else v_zSt5(g, j, k) if m == 5 else v_zSt6(g, j, k) if m == 6 else v_zSt7(g, j, k) if m == 7 else v_zSt8(g, j, k) if m == 8 else v_zSf(m, g, j, k)
def v_zTf(m: Nat, g: Nat, i: Nat, k: Nat) -> Real:
    return sum(v_tau(m, i, j) * v_zS(m, g, j, k) for j in range(v_nG(m)))
@table(20, v_nG(0), v_nG(0))
def v_zTt0(g: Nat, i: Nat, k: Nat) -> Real:
    return v_zTf(0, g, i, k)
@table(20, v_nG(1), v_nG(1))
def v_zTt1(g: Nat, i: Nat, k: Nat) -> Real:
    return v_zTf(1, g, i, k)
@table(20, v_nG(2), v_nG(2))
def v_zTt2(g: Nat, i: Nat, k: Nat) -> Real:
    return v_zTf(2, g, i, k)
@table(20, v_nG(3), v_nG(3))
def v_zTt3(g: Nat, i: Nat, k: Nat) -> Real:
    return v_zTf(3, g, i, k)
@table(20, v_nG(4), v_nG(4))
def v_zTt4(g: Nat, i: Nat, k: Nat) -> Real:
    return v_zTf(4, g, i, k)
@table(20, v_nG(5), v_nG(5))
def v_zTt5(g: Nat, i: Nat, k: Nat) -> Real:
    return v_zTf(5, g, i, k)
@table(20, v_nG(6), v_nG(6))
def v_zTt6(g: Nat, i: Nat, k: Nat) -> Real:
    return v_zTf(6, g, i, k)
@table(20, v_nG(7), v_nG(7))
def v_zTt7(g: Nat, i: Nat, k: Nat) -> Real:
    return v_zTf(7, g, i, k)
@table(20, v_nG(8), v_nG(8))
def v_zTt8(g: Nat, i: Nat, k: Nat) -> Real:
    return v_zTf(8, g, i, k)
def v_zT(m: Nat, g: Nat, i: Nat, k: Nat) -> Real:
    return v_zTt0(g, i, k) if m == 0 else v_zTt1(g, i, k) if m == 1 else v_zTt2(g, i, k) if m == 2 else v_zTt3(g, i, k) if m == 3 else v_zTt4(g, i, k) if m == 4 else v_zTt5(g, i, k) if m == 5 else v_zTt6(g, i, k) if m == 6 else v_zTt7(g, i, k) if m == 7 else v_zTt8(g, i, k) if m == 8 else v_zTf(m, g, i, k)
assert psd(20, lambda a, b: (1 / (2 * real(2)) if a == b else 0) - sum(v_ze(am(s), a, i, k) * v_zT(am(s), b, i, k) for s in range(17) for i in range(v_nG(am(s))) for k in range(v_nG(am(s)))))
def v_GBf(m: Nat, g: Nat, i: Nat, b: Nat) -> Real:
    return sum(v_G(g, m, i, j) * v_B(m, j, b) for j in range(v_nG(m)))
@table(20, v_nG(0), v_nO(0))
def v_GBt0(g: Nat, i: Nat, b: Nat) -> Real:
    return v_GBf(0, g, i, b)
@table(20, v_nG(1), v_nO(1))
def v_GBt1(g: Nat, i: Nat, b: Nat) -> Real:
    return v_GBf(1, g, i, b)
@table(20, v_nG(2), v_nO(2))
def v_GBt2(g: Nat, i: Nat, b: Nat) -> Real:
    return v_GBf(2, g, i, b)
@table(20, v_nG(3), v_nO(3))
def v_GBt3(g: Nat, i: Nat, b: Nat) -> Real:
    return v_GBf(3, g, i, b)
@table(20, v_nG(4), v_nO(4))
def v_GBt4(g: Nat, i: Nat, b: Nat) -> Real:
    return v_GBf(4, g, i, b)
@table(20, v_nG(5), v_nO(5))
def v_GBt5(g: Nat, i: Nat, b: Nat) -> Real:
    return v_GBf(5, g, i, b)
@table(20, v_nG(6), v_nO(6))
def v_GBt6(g: Nat, i: Nat, b: Nat) -> Real:
    return v_GBf(6, g, i, b)
@table(20, v_nG(7), v_nO(7))
def v_GBt7(g: Nat, i: Nat, b: Nat) -> Real:
    return v_GBf(7, g, i, b)
@table(20, v_nG(8), v_nO(8))
def v_GBt8(g: Nat, i: Nat, b: Nat) -> Real:
    return v_GBf(8, g, i, b)
def v_GB(m: Nat, g: Nat, i: Nat, b: Nat) -> Real:
    return v_GBt0(g, i, b) if m == 0 else v_GBt1(g, i, b) if m == 1 else v_GBt2(g, i, b) if m == 2 else v_GBt3(g, i, b) if m == 3 else v_GBt4(g, i, b) if m == 4 else v_GBt5(g, i, b) if m == 5 else v_GBt6(g, i, b) if m == 6 else v_GBt7(g, i, b) if m == 7 else v_GBt8(g, i, b) if m == 8 else v_GBf(m, g, i, b)
def v_Gqf(m: Nat, g: Nat, a: Nat, b: Nat) -> Real:
    return sum(v_B(m, i, a) * v_GB(m, g, i, b) for i in range(v_nG(m)))
@table(20, v_nO(0), v_nO(0))
def v_Gqt0(g: Nat, a: Nat, b: Nat) -> Real:
    return v_Gqf(0, g, a, b)
@table(20, v_nO(1), v_nO(1))
def v_Gqt1(g: Nat, a: Nat, b: Nat) -> Real:
    return v_Gqf(1, g, a, b)
@table(20, v_nO(2), v_nO(2))
def v_Gqt2(g: Nat, a: Nat, b: Nat) -> Real:
    return v_Gqf(2, g, a, b)
@table(20, v_nO(3), v_nO(3))
def v_Gqt3(g: Nat, a: Nat, b: Nat) -> Real:
    return v_Gqf(3, g, a, b)
@table(20, v_nO(4), v_nO(4))
def v_Gqt4(g: Nat, a: Nat, b: Nat) -> Real:
    return v_Gqf(4, g, a, b)
@table(20, v_nO(5), v_nO(5))
def v_Gqt5(g: Nat, a: Nat, b: Nat) -> Real:
    return v_Gqf(5, g, a, b)
@table(20, v_nO(6), v_nO(6))
def v_Gqt6(g: Nat, a: Nat, b: Nat) -> Real:
    return v_Gqf(6, g, a, b)
@table(20, v_nO(7), v_nO(7))
def v_Gqt7(g: Nat, a: Nat, b: Nat) -> Real:
    return v_Gqf(7, g, a, b)
@table(20, v_nO(8), v_nO(8))
def v_Gqt8(g: Nat, a: Nat, b: Nat) -> Real:
    return v_Gqf(8, g, a, b)
def v_Gq(m: Nat, g: Nat, a: Nat, b: Nat) -> Real:
    return v_Gqt0(g, a, b) if m == 0 else v_Gqt1(g, a, b) if m == 1 else v_Gqt2(g, a, b) if m == 2 else v_Gqt3(g, a, b) if m == 3 else v_Gqt4(g, a, b) if m == 4 else v_Gqt5(g, a, b) if m == 5 else v_Gqt6(g, a, b) if m == 6 else v_Gqt7(g, a, b) if m == 7 else v_Gqt8(g, a, b) if m == 8 else v_Gqf(m, g, a, b)
def v_pl(s: Nat, a: Nat, b: Nat) -> Nat: ...
def v_isp(p: Nat, q: Nat, s: Nat, a: Nat, b: Nat) -> Nat:
    return 1 if v_os(p) == s and v_ok(p) == a and v_os(q) == 16 - s and v_ok(q) == b or v_os(q) == s and v_ok(q) == a and v_os(p) == 16 - s and v_ok(p) == b else 0
assert all(v_Gq(am(s), r * 10 + k, a, b) == 0 or v_pl(s, a, b) < v_nF(0, r) and v_isp(v_LP(0, r, v_pl(s, a, b)), v_LQ(0, r, v_pl(s, a, b)), s, a, b) == 1 for r in range(2) for k in range(10) for s in range(17) for a in range(v_nO(am(s))) for b in range(v_nO(am(s))))
@table(2, 10, v_nF(0, 2))
def v_Jv(r: Nat, k: Nat, I: Nat) -> Real:
    return -sum(v_Gq(am(s), r * 10 + k, a, b) if v_pl(s, a, b) == I else 0 for s in range(17) for a in range(v_nO(am(s))) for b in range(v_nO(am(s)))) if I < v_nF(0, r) else real(1) if I == v_nF(0, r) + k else 0

def v_de(p: Nat, q: Nat) -> Real:
    return real(1) if p == q else 0
def v_cls(p: Nat, q: Nat) -> Nat:
    return 2 * (v_os(p) + v_os(q)) + (v_pr(p) + v_pr(q)) % 2
def v_cl(t: Nat, p: Nat, q: Nat) -> Nat:
    return 2 * (v_os(p) + (16 - v_os(q))) + (v_pr(p) + v_pr(q)) % 2 if t < 2 else v_cls(p, q)
def v_zn(t: Nat, c: Nat) -> Nat: ...
def v_zo(t: Nat, c: Nat) -> Nat: ...
def v_zp(t: Nat, p: Nat, q: Nat) -> Nat: ...
def v_zw(t: Nat, p: Nat, q: Nat) -> Real: ...
def v_zd(i: Nat) -> Real: ...
def v_Zb(t: Nat, c: Nat, i: Nat, j: Nat) -> Real:
    return v_zd(v_zo(t, c) + max(i, j) * (max(i, j) + 1) // 2 + min(i, j))
assert all(psd(v_zn(t, c), lambda i, j: v_Zb(t, c, i, j)) for t in range(4) for c in range(66))
def v_Zk(t: Nat, p: Nat, q: Nat, r: Nat, s: Nat) -> Real:
    return v_zw(t, p, q) * v_Zb(t, v_cl(t, p, q), v_zp(t, p, q), v_zp(t, r, s)) * v_zw(t, r, s) if v_cl(t, p, q) == v_cl(t, r, s) and v_zp(t, p, q) < v_zn(t, v_cl(t, p, q)) and v_zp(t, r, s) < v_zn(t, v_cl(t, p, q)) else 0
def v_Zq(p: Nat, q: Nat, r: Nat, s: Nat) -> Real:
    return v_Zk(2, p, q, r, s) + v_Zk(3, p, q, r, s)
def v_Yd(t: Nat, p: Nat, q: Nat) -> Real: ...
def v_Ys(t: Nat, p: Nat, q: Nat) -> Real:
    return v_Yd(t, p, q) if v_os(p) == v_os(q) and v_pr(p) == v_pr(q) else 0
def v_z() -> Real: ...
assert all(psd(v_nM(), lambda p, q: v_Ys(t, p, q)) for t in range(2))
assert 0 <= v_z()
def v_Z0(p: Nat, q: Nat, r: Nat, s: Nat) -> Real:
    return v_Zk(0, p, r, s, q) - v_Zk(1, p, r, s, q) - 2 * v_Zk(1, p, s, r, q) + v_Zq(p, q, r, s) + v_de(q, s) * (v_Ys(1, p, r) - v_Ys(0, p, r) + v_de(p, r) * v_z())
def v_Zs(p: Nat, q: Nat, r: Nat, s: Nat) -> Real:
    return v_Z0(p, q, r, s) + v_Z0(q, p, s, r)
def v_Zw(p: Nat, q: Nat, r: Nat, s: Nat) -> Real:
    return (v_Zs(p, q, r, s) + v_Zs(v_bar(p), v_bar(q), v_bar(r), v_bar(s))) / 2
v_trH = sum(v_Ys(1, q, q) for q in range(v_nM()))
@table(v_nM(), v_nM())
def v_Z1(p: Nat, r: Nat) -> Real:
    return sum(v_Zk(0, p, q, r, q) + 3 * v_Zk(1, p, q, r, q) - 2 * v_Zq(q, p, q, r) - 2 * v_Zq(p, q, r, q) + v_Zq(q, p, r, q) + v_Zq(p, q, q, r) for q in range(v_nM())) + (real(4) - 1) * (v_Ys(0, p, r) - v_Ys(1, p, r)) - v_de(p, r) * (2 * v_trH + 2 * (real(4) - 1) * v_z())
v_z0 = sum(4 * v_Zq(p, q, p, q) - 2 * v_Zq(p, q, q, p) for p in range(v_nM()) for q in range(v_nM())) + 2 * real(4) * v_trH + v_z() * (real(4) * (real(4) - 1))
assert psd(v_nM(), lambda p, q: v_hg(p, q) - (v_Z1(p, q) + v_Z1(v_bar(p), v_bar(q))) / 2)
def v_bb(b: Nat, p: Nat) -> Nat:
    return p if b == 0 else v_bar(p)
def v_wt(L: Nat, r: Nat, i: Nat) -> Real: ...
@table(9, 2, 2, v_nF(0, 2))
def v_bP(L: Nat, b: Nat, r: Nat, i: Nat) -> Nat:
    return v_bb(b, v_LP(L, r, i))
@table(9, 2, 2, v_nF(0, 2))
def v_bQ(L: Nat, b: Nat, r: Nat, i: Nat) -> Nat:
    return v_bb(b, v_LQ(L, r, i))
assert all(sum(v_wt(L, r, i) * (v_de(v_bP(L, b, r, i), p) * v_de(v_bQ(L, b, r, i), q) + v_de(v_bQ(L, b, r, i), p) * v_de(v_bP(L, b, r, i), q)) for L in range(9) for b in range(1 if L == 0 else 2) for r in range(2) for i in range(v_nF(L, r))) == 1 for p in range(v_nM()) for q in range(v_nM()))
def v_W0(L: Nat, o: Nat, r: Nat, i: Nat, j: Nat) -> Real:
    return v_wt(L, r, i) * v_wt(L, r, j) * (v_Zw(v_LP(L, r, i), v_LQ(L, r, i), v_LP(L, r, j), v_LQ(L, r, j)) + sgn(o) * v_Zw(v_LP(L, r, i), v_LQ(L, r, i), v_LQ(L, r, j), v_LP(L, r, j))) / 2
def v_Wf(L: Nat, o: Nat, r: Nat, i: Nat, j: Nat) -> Real:
    return (v_W0(L, o, r, i, j) if i < v_nF(L, r) and j < v_nF(L, r) else 0) - (sum(v_Jv(r, k, i) * v_Jv(r, k, j) for k in range(10)) if L == 0 and o == 0 else 0)
@table(2, 2, v_nF(0, 2), v_nF(0, 2))
def v_Wt0(o: Nat, r: Nat, i: Nat, j: Nat) -> Real:
    return v_Wf(0, o, r, i, j)
@table(2, 2, v_nF(1, 2), v_nF(1, 2))
def v_Wt1(o: Nat, r: Nat, i: Nat, j: Nat) -> Real:
    return v_Wf(1, o, r, i, j)
@table(2, 2, v_nF(2, 2), v_nF(2, 2))
def v_Wt2(o: Nat, r: Nat, i: Nat, j: Nat) -> Real:
    return v_Wf(2, o, r, i, j)
@table(2, 2, v_nF(3, 2), v_nF(3, 2))
def v_Wt3(o: Nat, r: Nat, i: Nat, j: Nat) -> Real:
    return v_Wf(3, o, r, i, j)
@table(2, 2, v_nF(4, 2), v_nF(4, 2))
def v_Wt4(o: Nat, r: Nat, i: Nat, j: Nat) -> Real:
    return v_Wf(4, o, r, i, j)
@table(2, 2, v_nF(5, 2), v_nF(5, 2))
def v_Wt5(o: Nat, r: Nat, i: Nat, j: Nat) -> Real:
    return v_Wf(5, o, r, i, j)
@table(2, 2, v_nF(6, 2), v_nF(6, 2))
def v_Wt6(o: Nat, r: Nat, i: Nat, j: Nat) -> Real:
    return v_Wf(6, o, r, i, j)
@table(2, 2, v_nF(7, 2), v_nF(7, 2))
def v_Wt7(o: Nat, r: Nat, i: Nat, j: Nat) -> Real:
    return v_Wf(7, o, r, i, j)
@table(2, 2, v_nF(8, 2), v_nF(8, 2))
def v_Wt8(o: Nat, r: Nat, i: Nat, j: Nat) -> Real:
    return v_Wf(8, o, r, i, j)
def v_W(L: Nat, o: Nat, r: Nat, i: Nat, j: Nat) -> Real:
    return v_Wt0(o, r, i, j) if L == 0 else v_Wt1(o, r, i, j) if L == 1 else v_Wt2(o, r, i, j) if L == 2 else v_Wt3(o, r, i, j) if L == 3 else v_Wt4(o, r, i, j) if L == 4 else v_Wt5(o, r, i, j) if L == 5 else v_Wt6(o, r, i, j) if L == 6 else v_Wt7(o, r, i, j) if L == 7 else v_Wt8(o, r, i, j) if L == 8 else v_Wf(L, o, r, i, j)
def v_Rf(L: Nat, o: Nat, r: Nat, i: Nat, j: Nat) -> Real:
    return v_Y2(L, o, r, i, j) + (0.00000001 if i == j else 0)
@table(2, 2, v_nF(0, 2), v_nF(0, 2))
def v_Rt0(o: Nat, r: Nat, i: Nat, j: Nat) -> Real:
    return v_Rf(0, o, r, i, j)
@table(2, 2, v_nF(1, 2), v_nF(1, 2))
def v_Rt1(o: Nat, r: Nat, i: Nat, j: Nat) -> Real:
    return v_Rf(1, o, r, i, j)
@table(2, 2, v_nF(2, 2), v_nF(2, 2))
def v_Rt2(o: Nat, r: Nat, i: Nat, j: Nat) -> Real:
    return v_Rf(2, o, r, i, j)
@table(2, 2, v_nF(3, 2), v_nF(3, 2))
def v_Rt3(o: Nat, r: Nat, i: Nat, j: Nat) -> Real:
    return v_Rf(3, o, r, i, j)
@table(2, 2, v_nF(4, 2), v_nF(4, 2))
def v_Rt4(o: Nat, r: Nat, i: Nat, j: Nat) -> Real:
    return v_Rf(4, o, r, i, j)
@table(2, 2, v_nF(5, 2), v_nF(5, 2))
def v_Rt5(o: Nat, r: Nat, i: Nat, j: Nat) -> Real:
    return v_Rf(5, o, r, i, j)
@table(2, 2, v_nF(6, 2), v_nF(6, 2))
def v_Rt6(o: Nat, r: Nat, i: Nat, j: Nat) -> Real:
    return v_Rf(6, o, r, i, j)
@table(2, 2, v_nF(7, 2), v_nF(7, 2))
def v_Rt7(o: Nat, r: Nat, i: Nat, j: Nat) -> Real:
    return v_Rf(7, o, r, i, j)
@table(2, 2, v_nF(8, 2), v_nF(8, 2))
def v_Rt8(o: Nat, r: Nat, i: Nat, j: Nat) -> Real:
    return v_Rf(8, o, r, i, j)
def v_R(L: Nat, o: Nat, r: Nat, i: Nat, j: Nat) -> Real:
    return v_Rt0(o, r, i, j) if L == 0 else v_Rt1(o, r, i, j) if L == 1 else v_Rt2(o, r, i, j) if L == 2 else v_Rt3(o, r, i, j) if L == 3 else v_Rt4(o, r, i, j) if L == 4 else v_Rt5(o, r, i, j) if L == 5 else v_Rt6(o, r, i, j) if L == 6 else v_Rt7(o, r, i, j) if L == 7 else v_Rt8(o, r, i, j) if L == 8 else v_Rf(L, o, r, i, j)
def v_RWf(L: Nat, o: Nat, r: Nat, j: Nat, k: Nat) -> Real:
    return sum(v_R(L, o, r, j, l) * v_W(L, o, r, k, l) for l in range(v_nT(L, o, r)))
@table(2, 2, v_nF(0, 2), v_nF(0, 2))
def v_RWt0(o: Nat, r: Nat, j: Nat, k: Nat) -> Real:
    return v_RWf(0, o, r, j, k)
@table(2, 2, v_nF(1, 2), v_nF(1, 2))
def v_RWt1(o: Nat, r: Nat, j: Nat, k: Nat) -> Real:
    return v_RWf(1, o, r, j, k)
@table(2, 2, v_nF(2, 2), v_nF(2, 2))
def v_RWt2(o: Nat, r: Nat, j: Nat, k: Nat) -> Real:
    return v_RWf(2, o, r, j, k)
@table(2, 2, v_nF(3, 2), v_nF(3, 2))
def v_RWt3(o: Nat, r: Nat, j: Nat, k: Nat) -> Real:
    return v_RWf(3, o, r, j, k)
@table(2, 2, v_nF(4, 2), v_nF(4, 2))
def v_RWt4(o: Nat, r: Nat, j: Nat, k: Nat) -> Real:
    return v_RWf(4, o, r, j, k)
@table(2, 2, v_nF(5, 2), v_nF(5, 2))
def v_RWt5(o: Nat, r: Nat, j: Nat, k: Nat) -> Real:
    return v_RWf(5, o, r, j, k)
@table(2, 2, v_nF(6, 2), v_nF(6, 2))
def v_RWt6(o: Nat, r: Nat, j: Nat, k: Nat) -> Real:
    return v_RWf(6, o, r, j, k)
@table(2, 2, v_nF(7, 2), v_nF(7, 2))
def v_RWt7(o: Nat, r: Nat, j: Nat, k: Nat) -> Real:
    return v_RWf(7, o, r, j, k)
@table(2, 2, v_nF(8, 2), v_nF(8, 2))
def v_RWt8(o: Nat, r: Nat, j: Nat, k: Nat) -> Real:
    return v_RWf(8, o, r, j, k)
def v_RW(L: Nat, o: Nat, r: Nat, j: Nat, k: Nat) -> Real:
    return v_RWt0(o, r, j, k) if L == 0 else v_RWt1(o, r, j, k) if L == 1 else v_RWt2(o, r, j, k) if L == 2 else v_RWt3(o, r, j, k) if L == 3 else v_RWt4(o, r, j, k) if L == 4 else v_RWt5(o, r, j, k) if L == 5 else v_RWt6(o, r, j, k) if L == 6 else v_RWt7(o, r, j, k) if L == 7 else v_RWt8(o, r, j, k) if L == 8 else v_RWf(L, o, r, j, k)
def v_RRf(L: Nat, o: Nat, r: Nat, i: Nat, j: Nat) -> Real:
    return sum(v_R(L, o, r, i, k) * v_RW(L, o, r, j, k) for k in range(v_nT(L, o, r)))
@table(2, 2, v_nF(0, 2), v_nF(0, 2))
def v_RRt0(o: Nat, r: Nat, i: Nat, j: Nat) -> Real:
    return v_RRf(0, o, r, i, j)
@table(2, 2, v_nF(1, 2), v_nF(1, 2))
def v_RRt1(o: Nat, r: Nat, i: Nat, j: Nat) -> Real:
    return v_RRf(1, o, r, i, j)
@table(2, 2, v_nF(2, 2), v_nF(2, 2))
def v_RRt2(o: Nat, r: Nat, i: Nat, j: Nat) -> Real:
    return v_RRf(2, o, r, i, j)
@table(2, 2, v_nF(3, 2), v_nF(3, 2))
def v_RRt3(o: Nat, r: Nat, i: Nat, j: Nat) -> Real:
    return v_RRf(3, o, r, i, j)
@table(2, 2, v_nF(4, 2), v_nF(4, 2))
def v_RRt4(o: Nat, r: Nat, i: Nat, j: Nat) -> Real:
    return v_RRf(4, o, r, i, j)
@table(2, 2, v_nF(5, 2), v_nF(5, 2))
def v_RRt5(o: Nat, r: Nat, i: Nat, j: Nat) -> Real:
    return v_RRf(5, o, r, i, j)
@table(2, 2, v_nF(6, 2), v_nF(6, 2))
def v_RRt6(o: Nat, r: Nat, i: Nat, j: Nat) -> Real:
    return v_RRf(6, o, r, i, j)
@table(2, 2, v_nF(7, 2), v_nF(7, 2))
def v_RRt7(o: Nat, r: Nat, i: Nat, j: Nat) -> Real:
    return v_RRf(7, o, r, i, j)
@table(2, 2, v_nF(8, 2), v_nF(8, 2))
def v_RRt8(o: Nat, r: Nat, i: Nat, j: Nat) -> Real:
    return v_RRf(8, o, r, i, j)
def v_RR(L: Nat, o: Nat, r: Nat, i: Nat, j: Nat) -> Real:
    return v_RRt0(o, r, i, j) if L == 0 else v_RRt1(o, r, i, j) if L == 1 else v_RRt2(o, r, i, j) if L == 2 else v_RRt3(o, r, i, j) if L == 3 else v_RRt4(o, r, i, j) if L == 4 else v_RRt5(o, r, i, j) if L == 5 else v_RRt6(o, r, i, j) if L == 6 else v_RRt7(o, r, i, j) if L == 7 else v_RRt8(o, r, i, j) if L == 8 else v_RRf(L, o, r, i, j)
assert all(psd(v_nT(L, o, r), lambda i, j: v_R(L, o, r, i, j) - v_RR(L, o, r, i, j)) for o in range(2) for r in range(2) for L in range(9))
assert -14.69085 <= show(real(4) * -(0.75 ** 2 / 2) - v_z0 + 0)

def u_K() -> Nat: ...
def u_A(k: Nat, i: Nat, j: Nat) -> Real: ...
def u_s(k: Nat, i: Nat) -> Real: ...
def u_c(k: Nat) -> Real: ...
assert all(u_A(k, i, j) == u_A(k, j, i) for k in range(u_K()) for i in range(6) for j in range(6))
assert all(psd(6, lambda i, j: u_A(k, i, j) - (0.000001 if i == j else 0)) for k in range(u_K()))
@table(qm_perms(6, 3), 2, 6)
def u_q(p: Nat, f: Nat, i: Nat) -> Nat:
    return qm_perm(6, 3, p, (i + f * 3) % 6)
@table(u_K(), 6)
def u_b(k: Nat, j: Nat) -> Real:
    return sum(u_A(k, j, l) * u_s(k, l) for l in range(6))
def u_el(k: Nat, n: Nat, p: Nat, f: Nat) -> Real:
    @table(6, 6)
    def B(i: Nat, j: Nat) -> Real:
        return u_A(n, u_q(p, f, i), u_q(p, f, j))
    @table(6, 6)
    def C0(i: Nat, j: Nat) -> Real:
        return u_A(k, i, j) + B(i, j)
    @table(6, 6)
    def C1(i: Nat, j: Nat) -> Real:
        return qm_eliminate(0, i, j, C0(i, j), C0(i, 0), C0(0, j), C0(0, 0))
    @table(6, 6)
    def C2(i: Nat, j: Nat) -> Real:
        return qm_eliminate(1, i, j, C1(i, j), C1(i, 1), C1(1, j), C1(1, 1))
    @table(6, 6)
    def C3(i: Nat, j: Nat) -> Real:
        return qm_eliminate(2, i, j, C2(i, j), C2(i, 2), C2(2, j), C2(2, 2))
    @table(6, 6)
    def C4(i: Nat, j: Nat) -> Real:
        return qm_eliminate(3, i, j, C3(i, j), C3(i, 3), C3(3, j), C3(3, 3))
    @table(6, 6)
    def C5(i: Nat, j: Nat) -> Real:
        return qm_eliminate(4, i, j, C4(i, j), C4(i, 4), C4(4, j), C4(4, 4))
    @table(6, 6)
    def C6(i: Nat, j: Nat) -> Real:
        return qm_eliminate(5, i, j, C5(i, j), C5(i, 5), C5(5, j), C5(5, 5))
    d = sqrt(pi ** 6 / (1 * C0(0, 0) * C1(1, 1) * C2(2, 2) * C3(3, 3) * C4(4, 4) * C5(5, 5))) ** 3
    @table(6)
    def kin(i: Nat) -> Real:
        return 3 * sum(u_A(k, i, j) * sum(C6(j, l) * B(i, l) for l in range(6)) for j in range(6))
    def one(g: Nat) -> Real:
        @table(6)
        def t(i: Nat) -> Real:
            return (-1) ** g * u_s(n, u_q(p, f, i))
        @table(6)
        def b(j: Nat) -> Real:
            return u_b(k, j) + sum(B(j, l) * t(l) for l in range(6))
        @table(6)
        def m(i: Nat) -> Real:
            return sum(C6(i, j) * b(j) for j in range(6))
        @table(6)
        def v(i: Nat) -> Real:
            return sum(u_A(k, i, j) * (m(j) - u_s(k, j)) for j in range(6))
        return exp(sum((u_s(k, i) - t(i)) * v(i) for i in range(6))) * d * (sum(kin(i) - 2 * v(i) ** 2 + (sum(cavg(C6(i, i) - C6(i, j) - C6(j, i) + C6(j, j), m(i) - m(j)) for j in range(i)) - sum(u_Z(a) * cavg(C6(i, i), m(i) - u_X(a)) for a in range(3))) for i in range(6)) + (8.5 / 2.507 - (-15.895794)))
    return sum(one(g) for g in range(2))
def u_M(k: Nat, j: Nat) -> Real:
    return sum(qm_perm_sign(6, 3, p) * sum(u_el(k, j, p, f) for f in range(2)) for p in range(qm_perms(6, 3)))
assert show(sum(u_c(k) * (u_c(k) * u_M(k, k) + 2 * sum(u_c(j) * u_M(k, j) for j in range(k))) for k in range(u_K()))) < 0

def v_K() -> Nat: ...
def v_A(k: Nat, i: Nat, j: Nat) -> Real: ...
def v_s(k: Nat, i: Nat) -> Real: ...
def v_c(k: Nat) -> Real: ...
assert all(v_A(k, i, j) == v_A(k, j, i) for k in range(v_K()) for i in range(4) for j in range(4))
assert all(psd(4, lambda i, j: v_A(k, i, j) - (0.000001 if i == j else 0)) for k in range(v_K()))
@table(qm_perms(4, 2), 2, 4)
def v_q(p: Nat, f: Nat, i: Nat) -> Nat:
    return qm_perm(4, 2, p, (i + f * 2) % 4)
@table(v_K(), 4)
def v_b(k: Nat, j: Nat) -> Real:
    return sum(v_A(k, j, l) * v_s(k, l) for l in range(4))
def v_el(k: Nat, n: Nat, p: Nat, f: Nat) -> Real:
    @table(4, 4)
    def B(i: Nat, j: Nat) -> Real:
        return v_A(n, v_q(p, f, i), v_q(p, f, j))
    @table(4, 4)
    def C0(i: Nat, j: Nat) -> Real:
        return v_A(k, i, j) + B(i, j)
    @table(4, 4)
    def C1(i: Nat, j: Nat) -> Real:
        return qm_eliminate(0, i, j, C0(i, j), C0(i, 0), C0(0, j), C0(0, 0))
    @table(4, 4)
    def C2(i: Nat, j: Nat) -> Real:
        return qm_eliminate(1, i, j, C1(i, j), C1(i, 1), C1(1, j), C1(1, 1))
    @table(4, 4)
    def C3(i: Nat, j: Nat) -> Real:
        return qm_eliminate(2, i, j, C2(i, j), C2(i, 2), C2(2, j), C2(2, 2))
    @table(4, 4)
    def C4(i: Nat, j: Nat) -> Real:
        return qm_eliminate(3, i, j, C3(i, j), C3(i, 3), C3(3, j), C3(3, 3))
    d = sqrt(pi ** 4 / (1 * C0(0, 0) * C1(1, 1) * C2(2, 2) * C3(3, 3))) ** 3
    @table(4)
    def kin(i: Nat) -> Real:
        return 3 * sum(v_A(k, i, j) * sum(C4(j, l) * B(i, l) for l in range(4)) for j in range(4))
    def one(g: Nat) -> Real:
        @table(4)
        def t(i: Nat) -> Real:
            return (-1) ** g * v_s(n, v_q(p, f, i))
        @table(4)
        def b(j: Nat) -> Real:
            return v_b(k, j) + sum(B(j, l) * t(l) for l in range(4))
        @table(4)
        def m(i: Nat) -> Real:
            return sum(C4(i, j) * b(j) for j in range(4))
        @table(4)
        def v(i: Nat) -> Real:
            return sum(v_A(k, i, j) * (m(j) - v_s(k, j)) for j in range(4))
        return exp(sum((v_s(k, i) - t(i)) * v(i) for i in range(4))) * d * (sum(kin(i) - 2 * v(i) ** 2 + (sum(cavg(C4(i, i) - C4(i, j) - C4(j, i) + C4(j, j), m(i) - m(j)) for j in range(i)) - sum(v_Z(a) * cavg(C4(i, i), m(i) - v_X(a)) for a in range(1))) for i in range(4)) + (0 - (-14.667033)))
    return sum(one(g) for g in range(2))
def v_M(k: Nat, j: Nat) -> Real:
    return sum(qm_perm_sign(4, 2, p) * sum(v_el(k, j, p, f) for f in range(2)) for p in range(qm_perms(4, 2)))
assert show(sum(v_c(k) * (v_c(k) * v_M(k, k) + 2 * sum(v_c(j) * v_M(k, j) for j in range(k))) for k in range(v_K()))) < 0

def h_c(k: Nat) -> Real: ...
def h_a(k: Nat) -> Real:
    return 0.035 * 2.1 ** k
def h_m(a: Real, b: Real) -> Real:
    return sqrt(pi / (a + b)) ** 3 * (3 * (a * (1 / (a + b) * b)) - cavg(1 / (a + b), 0) + 0.4999999)
assert sum(h_c(i) * h_m(h_a(i), h_a(j)) * h_c(j) for i in range(20) for j in range(20)) < 0
```

The certificate's arrays, by value or by size: u_nX = [272, 199, 174, 160, 151, 143, 114, 32, 25]; u_nG = [164, 138, 116, 85, 72, 54, 38, 31, 24]; u_nP = [43, 27, 15, 7, 3, 1, 0, 0, 0, 0, 0, 0, 0, 0, 0, 0, 0, 0, 0, 0, 0, 0, 0, 0, 0, 0, 0, 0, 0]; u_nO = [33, 22, 13, 6, 3, 1, 0, 0, 0]; u_exd: 9 × 272; u_zz: 9 × 272; u_O: 9 × 272 × 272; u_sgv: 9 × 400; u_C: 9 × 33 × 272; u_h: 9 × 33 × 33; u_B: 9 × 164 × 33; u_taud: 9 × 164 × 164; u_mir: 9 × 272; u_prd: 9 × 33; u_Ud: 2 × 9 × 300 × 272; u_Pd: 2 × 9 × 300 × 272; u_Md: 2 × 9 × 272 × 272; u_Gd: 20 × 9 × 164 × 164; u_nM = 123; u_osd: 123; u_ok: 123; u_oi: 17 × 33; u_nRd = [2737, 880, 667, 421, 250, 122, 56, 20, 7, 1, 0]; u_rs: 11 × 2738 × 2; u_rj: 11 × 2738 × 2; u_gid: 11 × 17 × 164 × 164; u_gw: 11 × 17 × 164 × 164; u_gm: 11 × 17 × 164 × 164; u_nF: 11 × 3; u_LP: 11 × 2 × 670; u_LQ: 11 × 2 × 670; u_wt: 11 × 2 × 670; u_np = [78, 45, 45, 23, 23, 10, 10, 4, 4, 1, 1]; u_nq = [43, 43, 43, 43, 43, 43, 27, 15, 7, 3, 1, 164]; u_pl: 17 × 33 × 33; u_z = 0.15924306795129822; u_zn: 4 × 66; u_zo: 4 × 66; u_zp: 4 × 123 × 123; u_zw: 4 × 123 × 123; u_zd: 1683873; u_Yd: 2 × 123 × 123; u_K = 213; u_A: 213 × 6 × 6; u_s: 213 × 6; u_c: 213; v_nX = [177, 148, 127, 123, 123, 119, 104, 35, 31]; v_nG = [112, 90, 77, 64, 55, 43, 43, 34, 30]; v_nP = [37, 20, 11, 5, 1, 0, 0, 0, 0, 0, 0, 0, 0, 0, 0, 0, 0, 0, 0, 0, 0, 0, 0, 0, 0, 0, 0, 0, 0]; v_nO = [25, 16, 9, 4, 1, 0, 0, 0, 0]; v_exd: 9 × 177; v_zz: 9 × 177; v_O: 9 × 177 × 177; v_sgv: 9 × 400; v_C: 9 × 25 × 177; v_h: 9 × 25 × 25; v_B: 9 × 112 × 25; v_taud: 9 × 112 × 112; v_mir: 9 × 177; v_prd: 9 × 25; v_Ud: 1 × 9 × 205 × 177; v_Pd: 1 × 9 × 205 × 177; v_Md: 1 × 9 × 177 × 177; v_Gd: 20 × 9 × 112 × 112; v_nM = 85; v_osd: 85; v_ok: 85; v_oi: 17 × 25; v_nRd = [2452, 535, 390, 230, 115, 43, 17, 3, 0]; v_rs: 9 × 2453 × 2; v_rj: 9 × 2453 × 2; v_gid: 9 × 17 × 112 × 112; v_gw: 9 × 17 × 112 × 112; v_gm: 9 × 17 × 112 × 112; v_nF: 9 × 3; v_LP: 9 × 2 × 377; v_LQ: 9 × 2 × 377; v_wt: 9 × 2 × 377; v_np = [55, 30, 30, 14, 14, 5, 5, 1, 1]; v_nq = [37, 37, 37, 37, 37, 20, 11, 5, 1, 0, 0, 112]; ….

The calls to `show` printed:

```text
[-15.96356458850749196943243 +/- 3.68e-24]
[-14.69083593822258905769122 +/- 4.69e-24]
[-0.05903795576747085667181484 +/- 2.34e-27]
[-0.002684655843333889230235825 +/- 1.03e-28]
```

## Proof

Comments that start with `-->` or `/->` are Lean's own output: what is new in the first goal and its hypotheses before the next tactic, apart from very long entries. In them, … is a subterm that hasn't changed since that goal or hypothesis was last shown.

```lean
-- Left out here: 1438 repetitive declarations (Config, unit, unitOf, …, molecule_potential_comp).
section
noncomputable section
namespace BH
open QM Finset Numerics Real ComplexConjugate
lemma sum_eq_inter {M} [AddCommMonoid M] {n k : ℕ} {f : ℕ → M} (h : n ≤ k) (h0 : ∀ i, n ≤ i → i < k → f i = 0) :
    ∑ i ∈ range k, f i = ∑ i ∈ range n, f i :=
  (sum_subset (range_mono h) fun i a b => h0 i (by simpa using b) (by simpa using a)).symm
def W (x : Space) : ℂ := x 0 • (1:ℂ) + x 1 • Complex.I
def rr (x : Space) : ℝ := x 0 ^ 2 + x 1 ^ 2
def ax (z : ℝ) : Space := !₂[0, 0, z]
def ga (a z : ℝ) (x : Space) : ℝ := exp (-a * ‖x - ax z‖ ^ 2)
def mo (k l : ℕ) (x : Space) : ℂ := W x ^ k * conj (W x) ^ l
@[simp] lemma W_re (x) : (W x).re = x 0 := by simp [W]
@[simp] lemma W_im (x) : (W x).im = x 1 := by simp [W]
@[simp] lemma ax0 : ax 0 = 0 := by ext i; fin_cases i <;> simp [ax]
lemma nsq (x : Space) (z) : ‖x - ax z‖ ^ 2 = rr x + (x 2 - z) ^ 2 := by
  simp [EuclideanSpace.norm_sq_eq, Fin.sum_univ_three, ax, rr]
lemma nsq0 (x : Space) : ‖x‖ ^ 2 = rr x + x 2 ^ 2 := by simpa using nsq x 0
lemma rr_eq (x) : rr x = ‖W x‖ ^ 2 := by rw [Complex.sq_norm, Complex.normSq_apply]; /-> ⊢ rr x = (W x).re * (W x).re + (W x).im * (W x).im -/ simp [rr, sq]
lemma mo_self (n x) : mo n n x = (rr x ^ n : ℝ) := by rw [mo, ← mul_pow, Complex.mul_conj', rr_eq]; /-> ⊢ (↑‖W x‖ ^ 2) ^ n = ↑((‖W x‖ ^ 2) ^ n) -/ simp
lemma mo_mul (a b c d x) : mo a b x * mo c d x = mo (a+c) (b+d) x := by unfold mo; /-> ⊢ W x ^ a * (starRingEnd ℂ) (W x) ^ b * (W x ^ c * (starRingEnd ℂ) (W x) ^ d) = W x ^ (a + c) * (starRingEnd ℂ) (W x) ^ (b + d) -/ ring
lemma mo_conj (a b x) : conj (mo a b x) = mo b a x := by simp [mo, mul_comm]
@[fun_prop] lemma trial_ga {a} (h : 0 < a) (z) : Trial (ga a z) := by unfold ga; fun_prop (disch := assumption)
@[fun_prop] lemma t_rr : Tempered rr := by unfold rr; fun_prop
lemma t_cmul {f g : Space → ℂ} (hf : Tempered f) (hg : Tempered g) : Tempered fun x => f x * g x := by
  have a := (Tempered.clm Complex.reCLM).comp hf
  --> a : Tempered fun x => Complex.reCLM (f x)
  have b := (Tempered.clm Complex.imCLM).comp hf
  --> b : Tempered fun x => Complex.imCLM (f x)
  have c := (Tempered.clm (ContinuousLinearMap.mul ℝ ℂ Complex.I)).comp hg
  --> c : Tempered fun x => ((ContinuousLinearMap.mul ℝ ℂ) Complex.I) (g x)
  convert (a.smul hg).add (b.smul c) using 2 with x
  --> x : Space
  --> ⊢ f x * g x = Complex.reCLM (f x) • g x + Complex.imCLM (f x) • ((ContinuousLinearMap.mul ℝ ℂ) Complex.I) (g x)
  apply Complex.ext <;> simp <;> ring
@[fun_prop] lemma t_mo (k l) : Tempered (mo k l) := by
  have w : Tempered W := by unfold W; /-> ⊢ Tempered fun x => x.ofLp 0 • 1 + x.ofLp 1 • Complex.I -/ fun_prop
  have p {f : Space → ℂ} (h : Tempered f) (n : ℕ) : Tempered fun x => f x ^ n := by
    induction n with
    --> ⊢ Tempered fun x => f x ^ 0
    | zero => simp only [pow_zero]; /-> ⊢ Tempered fun x => 1 -/ fun_prop
    --> ih : Tempered fun x => f x ^ n  ⊢ Tempered fun x => f x ^ (n + 1)
    | succ n ih => exact t_cmul ih h
  exact t_cmul (p w k) (p ((Tempered.clm Complex.conjCLE.toContinuousLinearMap).comp w) l)
@[fun_prop] lemma t_more (k l) : Tempered fun x => (mo k l x).re := (Tempered.clm Complex.reCLM).comp (t_mo k l)
@[fun_prop] lemma t_moim (k l) : Tempered fun x => (mo k l x).im := (Tempered.clm Complex.imCLM).comp (t_mo k l)
lemma int_mo {f : Space → ℝ} (hf : Decays f) (k l) : Integrable fun x => mo k l x * (f x : ℂ) := by
  rw [← Integrable.re_im_iff]
  --> ⊢ Integrable (fun x => RCLike.re (mo k l x * ↑(f x))) volume ∧ Integrable (fun x => RCLike.im (mo k l x * ↑(f x))) volume
  simp only [RCLike.re_to_complex, RCLike.im_to_complex, Complex.re_mul_ofReal, Complex.im_mul_ofReal]
  --> ⊢ Integrable (fun x => (mo k l x).re * f x) volume ∧ Integrable (fun x => (mo k l x).im * f x) volume
  exact ⟨(hf.slow_mul (t_more k l).slow).integrable, (hf.slow_mul (t_moim k l).slow).integrable⟩
lemma cyl {E} [NormedAddCommGroup E] [NormedSpace ℝ E] (f : ℝ × ℂ → E) : ∫ x : Space, f (x 2, W x) = ∫ p, f p := by
  let e : Space ≃ᵐ ℝ × ℂ := ((MeasurableEquiv.toLp 2 _).symm.trans (MeasurableEquiv.piFinSuccAbove (fun _ : Fin 3 => ℝ) 2)).trans
    ((MeasurableEquiv.refl ℝ).prodCongr Complex.measurableEquivPi.symm)
  have h : MeasurePreserving e := ((MeasurePreserving.id volume).prod Complex.volume_preserving_equiv_pi.symm).comp
    ((volume_preserving_piFinSuccAbove (fun _ : Fin 3 => ℝ) 2).comp (PiLp.volume_preserving_ofLp (Fin 3)))
  have hx (x : Space) : (e x).2 = Complex.measurableEquivPi.symm (fun j => x ((2 : Fin 3).succAbove j)) := rfl
  rw [← h.integral_comp' f]; congr! 3 with x
  --> x✝ : Space  ⊢ (x✝.ofLp 2, W x✝) = e x✝
  refine Prod.ext rfl (Complex.ext ?_ ?_) <;> simp [hx] <;> rfl
def Axial (f : Space → ℝ) : Prop := ∀ x y, rr x = rr y → x 2 = y 2 → f x = f y
lemma ax_norm (z) : Axial fun x => ‖x - ax z‖ := fun x y a b =>
  (sq_eq_sq₀ (norm_nonneg _) (norm_nonneg _)).1 (by rw [nsq, nsq, a, b])
lemma ax_ga (a z) : Axial (ga a z) := fun x y a b => by simp only [ga, nsq, a, b]
lemma Axial.mul {f g} (hf : Axial f) (hg : Axial g) : Axial fun x => f x * g x := fun x y a b => congrArg₂ _ (hf x y a b) (hg x y a b)
lemma int_ax {f} (hf : Axial f) (k l) : ∫ x, mo k l x * (f x : ℂ) = ((if k = l then ∫ x, rr x ^ k * f x else 0 : ℝ) : ℂ) := by
  split_ifs with h
  --> h : k = l  ⊢ ∫ (x : Space), mo k l x * ↑(f x) = ↑(∫ (x : Space), rr x ^ k * f x)
  · subst h; simp only [mo_self, ← Complex.ofReal_mul]; /-> ⊢ ∫ (x : Space), ↑(rr x ^ k * f x) = ↑(∫ (x : Space), rr x ^ k * f x) -/ exact integral_ofReal
  --> h : ¬k = l  ⊢ ∫ (x : Space), mo k l x * ↑(f x) = ↑0
  let F : ℝ × ℂ → ℂ := fun p => p.2 ^ k * conj p.2 ^ l * f !₂[‖p.2‖, 0, p.1]
  have : ∫ x, mo k l x * (f x : ℂ) = ∫ p, F p := by
    rw [← cyl]; congr 1; ext x; simp only [F, mo]; congr 2; /-> x : Space  ⊢ f x = f !₂[‖W x‖, 0, x.ofLp 2] -/ exact hf _ _ (by rw [rr_eq x]; simp [rr]) rfl
  let c := Circle.exp (π / (k - l))
  have hc : (c:ℂ) ^ k * conj (c:ℂ) ^ l = -1 := by
    have : (k:ℂ) - l ≠ 0 := sub_ne_zero.2 (by exact_mod_cast h)
    simp only [c, Circle.coe_exp, ← Complex.exp_conj, ← Complex.exp_nat_mul, ← Complex.exp_add]
    --> ⊢ Complex.exp (↑k * (↑(π / (↑k - ↑l)) * Complex.I) + ↑l * (starRingEnd ℂ) (↑(π / (↑k - ↑l)) * Complex.I)) = -1
    rw [← Complex.exp_pi_mul_I]; congr 1; simp; field_simp; /-> ⊢ ↑k + -↑l = ↑k - ↑l -/ ring
  have m : MeasurePreserving ((MeasurableEquiv.refl ℝ).prodCongr (rotation c).toMeasurableEquiv) :=
    (MeasurePreserving.id volume).prod (rotation c).measurePreserving
  have e : ∫ p : ℝ × ℂ, F (p.1, c * p.2) = _ := m.integral_comp' F
  --> e : ∫ (p : ℝ × ℂ), F (p.1, ↑c * p.2) = ∫ (y : ℝ × ℂ), F y ∂volume
  have n (p : ℝ × ℂ) : F (p.1, c * p.2) = -F p := by
    simp only [F, norm_mul, Circle.norm_coe, one_mul, map_mul]; /-> ⊢ (↑c * p.2) ^ k * ((starRingEnd ℂ) ↑c * (starRingEnd ℂ) p.2) ^ l * ↑(f !₂[‖p.2‖, 0, p.1]) = -(p.2 ^ k * (starRingEnd ℂ) p.2 ^ l * ↑(f !₂[‖p.2‖, 0, p.1])) -/ linear_combination p.2 ^ k * conj p.2 ^ l * f !₂[‖p.2‖, 0, p.1] * hc
  simp only [n, integral_neg] at e
  --> e : -∫ (a : ℝ × ℂ), F a = ∫ (a : ℝ × ℂ), F a ∂volume
  rw [this]; push_cast; /-> ⊢ ∫ (p : ℝ × ℂ), F p = 0 -/ linear_combination -e / 2
def zm (j : ℕ) (d h : ℝ) : ℝ := ∑ k ∈ range (j / 2 + 1), zco j k * d ^ (j - 2 * k) * h ^ k
lemma mom1 {a : ℝ} (ha : 0 < a) (z c : ℝ) {j} (hj : j < 7) : ∫ x : ℝ, (x - c) ^ j * exp (-a * (x - z) ^ 2) = √(π / a) * zm j (z - c) (1 / (2 * a)) := by
  have t : Trial fun x : ℝ => exp (-a * (x - z) ^ 2) := by
    have : Trial fun x : ℝ => exp (-a * ‖x - z‖ ^ 2) := by fun_prop (disch := assumption)
    simpa using this
  have i (j : ℕ) : Integrable fun x : ℝ => (x - c) ^ j * exp (-a * (x - z) ^ 2) :=
    (t.rapid.slow_mul (by fun_prop)).integrable
  let I (j : ℕ) := ∫ x : ℝ, (x - c) ^ j * exp (-a * (x - z) ^ 2)
  have r (j : ℕ) : I (j+1) = (z - c) * I j + j * (1 / (2 * a)) * I (j-1) := by
    have a1 := (i (j-1)).const_mul j
    --> a1 : Integrable (fun x => ↑j * ((x - c) ^ (j - 1) * rexp (-a * (x - z) ^ 2))) volume
    have a2 := (i j).const_mul (2*a*(z-c))
    --> a2 : Integrable (fun x => 2 * a * (z - c) * ((x - c) ^ j * rexp (-a * (x - z) ^ 2))) volume
    have a3 := (i (j+1)).const_mul (2*a)
    --> a3 : Integrable (fun x => 2 * a * ((x - c) ^ (j + 1) * rexp (-a * (x - z) ^ 2))) volume
    have := integral_eq_zero_of_hasDerivAt_of_integrable (fun x => ?_) ((a1.add a2).sub a3) (i j)
    --> this : ∫ (x : ℝ), (((fun x => ↑j * ((x - c) ^ (j - 1) * rexp (-a * (x - z) ^ 2))) + fun x => 2 * a * (z - c) * ((x - c) ^ j * rexp (-a * (x - z) ^ 2))) - fun x => 2 * a * ((x - c) ^ (j + 1) * rexp (-a * (x - z) ^ 2))) x = 0
    · rw [integral_sub' (a1.add a2) a3, integral_add' a1 a2] at this
      --> this : ((∫ (a_1 : ℝ), ↑j * ((a_1 - c) ^ (j - 1) * rexp (-a * (a_1 - z) ^ 2))) + ∫ (a_1 : ℝ), 2 * a * (z - c) * ((a_1 - c) ^ j * rexp (-a * (a_1 - z) ^ 2))) - ∫ (a_1 : ℝ), 2 * a * ((a_1 - c) ^ (j + 1) * rexp (-a * (a_1 - z) ^ 2)) = 0
      simp only [integral_const_mul] at this
      --> this : ((↑j * ∫ (a_1 : ℝ), (a_1 - c) ^ (j - 1) * rexp (-a * (a_1 - z) ^ 2)) + 2 * a * (z - c) * ∫ (a_1 : ℝ), (a_1 - c) ^ j * rexp (-a * (a_1 - z) ^ 2)) - 2 * a * ∫ (a_1 : ℝ), (a_1 - c) ^ (j + 1) * rexp (-a * (a_1 - z) ^ 2) = 0
      change j * I _ + _ * I _ - _ * I _ = _ at this
      --> this : ↑j * I (j - 1) + 2 * a * (z - c) * I j - 2 * a * I (j + 1) = 0
      field_simp; /-> ⊢ I (j + 1) * 2 * a = (z - c) * I j * 2 * a + ↑j * I (j - 1) -/ linarith
    --> x : ℝ
    --> ⊢ HasDerivAt (fun x => (x - c) ^ j * rexp (-a * (x - z) ^ 2)) ((((fun x => ↑j * ((x - c) ^ (j - 1) * rexp (-a * (x - z) ^ 2))) + fun x => 2 * a * (z - c) * ((x - c) ^ j * rexp (-a * (x - z) ^ 2))) - fun x => 2 * a * ((x - c) ^ (j + 1) * rexp (-a * (x - z) ^ 2))) x) x
    · refine ((((hasDerivAt_id' x).sub_const c).fun_pow j).fun_mul ((((hasDerivAt_id' x).sub_const z).fun_pow 2).const_mul (-a)).exp).congr_deriv ?_
      --> ⊢ ↑j * (x - c) ^ (j - 1) * 1 * rexp (-a * (x - z) ^ 2) + (x - c) ^ j * (rexp (-a * (x - z) ^ 2) * (-a * (↑2 * (x - z) ^ (2 - 1) * 1))) = … x
      simp; /-> ⊢ ↑j * (x - c) ^ (j - 1) * rexp (-(a * (x - z) ^ 2)) + -((x - c) ^ j * (rexp (-(a * (x - z) ^ 2)) * (a * (2 * (x - z))))) = ↑j * ((x - c) ^ (j - 1) * rexp (-(a * (x - z) ^ 2))) + 2 * a * (z - c) * ((x - c) ^ j * rexp (-(a * (x - z) ^ 2))) - 2 * a * ((x - c) ^ (j + 1) * rexp (-(a * (x - z) ^ 2))) -/ ring
  have r0 : I 0 = √(π / a) := by
    simp only [I, pow_zero, one_mul]; /-> ⊢ ∫ (x : ℝ), rexp (-a * (x - z) ^ 2) = √(π / a) -/ rw [integral_sub_right_eq_self (fun x => exp (-a * x ^ 2)), integral_gaussian]
  change I j = _
  --> ⊢ I j = √(π / a) * zm j (z - c) (1 / (2 * a))
  generalize 1 / (2 * a) = h at *
  --> h : ℝ;  r : ∀ (j : ℕ), I (j + 1) = (z - c) * I j + ↑j * h * I (j - 1)
  --> ⊢ I j = √(π / a) * zm j (z - c) h
  generalize z - c = d at *
  --> d : ℝ;  r : ∀ (j : ℕ), I (j + 1) = d * I j + ↑j * h * I (j - 1)  ⊢ I j = √(π / a) * zm j d h
  clear_value I
  interval_cases j <;> simp [r, r0, zm, zco, sum_range_succ, Nat.choose, -mul_eq_mul_left_iff] <;> ring
lemma momS {a : ℝ} (ha : 0 < a) (z c : ℝ) (n : ℕ) {j} (hj : j < 7) : ∫ x, rr x ^ n * (x 2 - c) ^ j * ga a z x =
    π * n.factorial / a ^ (n+1) * √(π / a) * zm j (z - c) (1 / (2 * a)) := by
  have h := Complex.integral_rpow_mul_exp_neg_mul_rpow (p := 2) (q := (2 * n : ℕ)) one_le_two (lt_of_lt_of_le (by norm_num) (Nat.cast_nonneg _)) ha
  --> h : ∫ (x : ℂ), ‖x‖ ^ ↑(2 * n) * rexp (-a * ‖x‖ ^ 2) = 2 * π / 2 * a ^ (-(↑(2 * n) + 2) / 2) * Gamma ((↑(2 * n) + 2) / 2)
  rw [neg_div, show (((2 * n : ℕ) : ℝ) + 2) / 2 = n + 1 by push_cast; ring, Gamma_nat_eq_factorial, rpow_neg ha.le, ← Nat.cast_succ] at h
  --> h : ∫ (x : ℂ), ‖x‖ ^ ↑(2 * n) * rexp (-a * ‖x‖ ^ 2) = 2 * π / 2 * (a ^ ↑n.succ)⁻¹ * ↑n.factorial
  simp only [rpow_natCast, rpow_two] at h
  --> h : ∫ (x : ℂ), ‖x‖ ^ (2 * n) * rexp (-a * ‖x‖ ^ 2) = 2 * π / 2 * (a ^ n.succ)⁻¹ * ↑n.factorial
  have e := cyl fun p => ((p.1 - c) ^ j * exp (-a * (p.1 - z) ^ 2)) * (‖p.2‖ ^ (2*n) * exp (-a * ‖p.2‖ ^ 2))
  --> e : ∫ (x : Space), ((x.ofLp 2, W x).1 - c) ^ j * rexp (-a * ((x.ofLp 2, W x).1 - z) ^ 2) * (‖(x.ofLp 2, W x).2‖ ^ (2 * n) * rexp (-a * ‖(x.ofLp 2, W x).2‖ ^ 2)) = ∫ (p : ℝ × ℂ), (p.1 - c) ^ j * rexp (-a * (p.1 - z) ^ 2) * (‖p.2‖ ^ (2 * n) * rexp (-a * ‖p.2‖ ^ 2))
  have := e.trans (integral_prod_mul (fun x : ℝ => (x - c) ^ j * exp (-a * (x - z) ^ 2)) fun w : ℂ => ‖w‖ ^ (2*n) * exp (-a * ‖w‖ ^ 2))
  --> this : ∫ (x : Space), ((x.ofLp 2, W x).1 - c) ^ j * rexp (-a * ((x.ofLp 2, W x).1 - z) ^ 2) * (‖(x.ofLp 2, W x).2‖ ^ (2 * n) * rexp (-a * ‖(x.ofLp 2, W x).2‖ ^ 2)) = (∫ (x : ℝ), (x - c) ^ j * rexp (-a * (x - z) ^ 2) ∂volume) * ∫ (y : ℂ), ‖y‖ ^ (2 * n) * rexp (-a * ‖y‖ ^ 2) ∂volume
  rw [h, mom1 ha z c hj] at this
  --> this : … = √(π / a) * zm j (z - c) (1 / (2 * a)) * (2 * π / 2 * (a ^ n.succ)⁻¹ * ↑n.factorial)
  convert this using 1
  --> ⊢ … = ∫ (x : Space), ((x.ofLp 2, W x).1 - c) ^ j * rexp (-a * ((x.ofLp 2, W x).1 - z) ^ 2) * (‖(x.ofLp 2, W x).2‖ ^ (2 * n) * rexp (-a * ‖(x.ofLp 2, W x).2‖ ^ 2))
  · congr 1; ext x; simp only [ga, nsq, rr_eq, mul_add, exp_add]; /-> x : Space  ⊢ (‖W x‖ ^ 2) ^ n * (x.ofLp 2 - c) ^ j * (rexp (-a * ‖W x‖ ^ 2) * rexp (-a * (x.ofLp 2 - z) ^ 2)) = (x.ofLp 2 - c) ^ j * rexp (-a * (x.ofLp 2 - z) ^ 2) * (‖W x‖ ^ (2 * n) * rexp (-a * ‖W x‖ ^ 2)) -/ ring
  --> ⊢ … = √(π / a) * zm j (z - c) (1 / (2 * a)) * (2 * π / 2 * (a ^ n.succ)⁻¹ * ↑n.factorial)
  · simp only [Nat.succ_eq_add_one]; /-> ⊢ … = … * (2 * π / 2 * (a ^ (n + 1))⁻¹ * ↑n.factorial) -/ ring
lemma ga_mul {a b : ℝ} (h : 0 < a + b) (z y x) : ga a z x * ga b y x = exp (gexp a z b y) * ga (a+b) (gcen a z b y) x := by
  simp only [ga, nsq, ← exp_add, gexp, gcen]; congr 1; field_simp; /-> ⊢ (-(a * (rr x + (x.ofLp 2 - z) ^ 2)) + -(b * (rr x + (x.ofLp 2 - y) ^ 2))) * (a + b) = -(a * b * (z - y) ^ 2) + -(rr x * (a + b) ^ 2 + (x.ofLp 2 * (a + b) - (z * (a + b) + b * (y - z))) ^ 2) -/ ring
def GG (n : ℕ) (T : ℝ) : ℝ := ∑ k ∈ range (n+1), sbin n k * boys k T
lemma GG_eq (n T) : GG n T = ∫ t in (0:ℝ)..1, (1 - t^2) ^ n * exp (-T * t ^ 2) := by
  simp only [GG, boys, ← intervalIntegral.integral_const_mul]
  --> ⊢ ∑ k ∈ range (n + 1), ∫ (x : ℝ) in 0..1, sbin n k * (x ^ (2 * k) * rexp (-T * x ^ 2)) = …
  rw [← intervalIntegral.integral_finsetSum fun _ _ => Continuous.intervalIntegrable (by fun_prop) _ _]
  --> ⊢ ∫ (x : ℝ) in 0..1, ∑ i ∈ range (n + 1), sbin n i * (x ^ (2 * i) * rexp (-T * x ^ 2)) = …
  congr 1; ext t; rw [sub_eq_neg_add, add_pow, sum_mul]; congr 1; ext k; rw [neg_pow, sbin]; /-> t : ℝ;  k : ℕ  ⊢ (-1) ^ k * ↑(n.choose k) * (t ^ (2 * k) * rexp (-T * t ^ 2)) = (-1) ^ k * (t ^ 2) ^ k * 1 ^ (n - k) * ↑(n.choose k) * rexp (-T * t ^ 2) -/ ring
lemma sq3 {a : ℝ} (h : 0 < a) : √(π * a⁻¹) ^ 3 = π / a * √(π / a) := by
  rw [pow_succ, sq_sqrt (by positivity)]; /-> ⊢ π * a⁻¹ * √(π * a⁻¹) = π / a * √(π / a) -/ rfl
open ECG in
lemma momC {a : ℝ} (ha : 0 < a) (z c : ℝ) (n : ℕ) {j} (hj : j < 7) : ∫ x, rr x ^ n * (x 2 - c) ^ j * ga a z x / ‖x - ax c‖ =
    2 * π * n.factorial / a ^ (n+1) * ∑ k ∈ range (j/2+1), zco j k * (z-c) ^ (j - 2*k) * (1/(2*a)) ^ k * GG (n + j - k) (a * (z-c)^2) := by
  let K : Matrix (Fin 1) (Fin 1) ℝ := .diagonal fun _ => a⁻¹
  have hK : K.PosDef := .diagonal fun _ => by positivity
  have hu : (1 : Fin 1 → ℝ) ≠ 0 := one_ne_zero
  have cv : cov K 1 1 = a⁻¹ := by simp [cov, K]
  have cb (x : Config 1) : combo 1 x = x 0 := by simp [combo]
  have h := avg_div_norm hK hu (fun _ => ax z) (ax c) (F := fun x => rr (combo 1 x) ^ n * (combo 1 x 2 - c) ^ j) (by simp only [cb]; /-> ⊢ Weight₂ fun x => rr (x 0) ^ n * ((x 0).ofLp 2 - c) ^ j -/ exact Tempered.weight₂ (by unfold rr; /-> ⊢ Tempered fun x => ((x 0).ofLp 0 ^ 2 + (x 0).ofLp 1 ^ 2) ^ n * ((x 0).ofLp 2 - c) ^ j -/ fun_prop))
  --> h : (avg K (fun x => ax z) fun x => rr (combo 1 x) ^ n * ((combo 1 x).ofLp 2 - c) ^ j / ‖combo 1 x - ax c‖) = 2 / √(π * cov K 1 1) * ∫ (t : ℝ) in Set.Ioo 0 1, rexp (-(‖(combo 1 fun x => ax z) - ax c‖ ^ 2 / cov K 1 1) * t ^ 2) * avg (pulledCov K 1 (t ^ 2 / cov K 1 1)) (pulledCentre K 1 (t ^ 2 / cov K 1 1) (fun x => ax z) (ax c)) fun x => rr (combo 1 x) ^ n * ((combo 1 x).ofLp 2 - c) ^ j
  rw [avg_comp_combo hK hu _ (fun x => rr x ^ n * (x 2 - c) ^ j / ‖x - ax c‖),
    setIntegral_congr_fun measurableSet_Ioo (g := fun t => n.factorial / a ^ n * ∑ k ∈ range (j/2+1), zco j k * (z-c) ^ (j - 2*k) * (1/(2*a)) ^ k * ((1 - t^2) ^ (n+j-k) * exp (-(a * (z-c)^2) * t ^ 2)))] at h
  --> h : (∫ (y : Space), rr y ^ n * (y.ofLp 2 - c) ^ j / ‖y - ax c‖ * rexp (-(cov K 1 1)⁻¹ * ‖y - combo 1 fun x => ax z‖ ^ 2)) / √(π * cov K 1 1) ^ 3 = 2 / √(π * cov K 1 1) * ∫ (x : ℝ) in Set.Ioo 0 1, ↑n.factorial / a ^ n * ∑ k ∈ range (j / 2 + 1), zco j k * (z - c) ^ (j - 2 * k) * (1 / (2 * a)) ^ k * ((1 - x ^ 2) ^ (n + j - k) * rexp (-(a * (z - c) ^ 2) * x ^ 2)) ∂volume
  · rw [← integral_Ioc_eq_integral_Ioo, ← intervalIntegral.integral_of_le zero_le_one, intervalIntegral.integral_const_mul,
      intervalIntegral.integral_finsetSum fun _ _ => Continuous.intervalIntegrable (by fun_prop) _ _] at h
    --> h : … = 2 / √(π * cov K 1 1) * (↑n.factorial / a ^ n * ∑ i ∈ range (j / 2 + 1), ∫ (x : ℝ) in 0..1, zco j i * (z - c) ^ (j - 2 * i) * (1 / (2 * a)) ^ i * ((1 - x ^ 2) ^ (n + j - i) * rexp (-(a * (z - c) ^ 2) * x ^ 2)))
    simp only [intervalIntegral.integral_const_mul, ← GG_eq, cv, cb, inv_inv, div_mul_eq_mul_div _ ‖_‖] at h
    --> h : (∫ (y : Space), rr y ^ n * (y.ofLp 2 - c) ^ j * rexp (-a * ‖y - ax z‖ ^ 2) / ‖y - ax c‖) / √(π * a⁻¹) ^ 3 = 2 / √(π * a⁻¹) * (↑n.factorial / a ^ n * ∑ x ∈ range (j / 2 + 1), zco j x * (z - c) ^ (j - 2 * x) * (1 / (2 * a)) ^ x * GG (n + j - x) (a * (z - c) ^ 2))
    rw [div_eq_iff (by positivity), sq3 ha] at h
    --> h : ∫ (y : Space), … = … * (π / a * √(π / a))
    refine h.trans ?_
    --> ⊢ 2 / √(π * a⁻¹) * (↑n.factorial / a ^ n * ∑ x ∈ range (j / 2 + 1), zco j x * (z - c) ^ (j - 2 * x) * (1 / (2 * a)) ^ x * GG (n + j - x) (a * (z - c) ^ 2)) * (π / a * √(π / a)) = …
    generalize ∑ k ∈ range _, (_ : ℝ) = s
    --> s : ℝ
    --> ⊢ 2 / √(π * a⁻¹) * (↑n.factorial / a ^ n * s) * (π / a * √(π / a)) = 2 * π * ↑n.factorial / a ^ (n + 1) * s
    field_simp; /-> ⊢ s * a ^ (n + 1) = a * a ^ n * s -/ ring
  --> h : (∫ (y : Space), rr y ^ n * (y.ofLp 2 - c) ^ j / ‖y - ax c‖ * rexp (-(cov K 1 1)⁻¹ * ‖y - combo 1 fun x => ax z‖ ^ 2)) / √(π * cov K 1 1) ^ 3 = …
  --> ⊢ Set.EqOn (fun t => rexp (-(‖(combo 1 fun x => ax z) - ax c‖ ^ 2 / cov K 1 1) * t ^ 2) * avg (pulledCov K 1 (t ^ 2 / cov K 1 1)) (pulledCentre K 1 (t ^ 2 / cov K 1 1) (fun x => ax z) (ax c)) fun x => rr (combo 1 x) ^ n * ((combo 1 x).ofLp 2 - c) ^ j) (fun t => ↑n.factorial / a ^ n * ∑ k ∈ range (j / 2 + 1), … * ((1 - t ^ 2) ^ (n + j - k) * rexp (-(a * (z - c) ^ 2) * t ^ 2))) (Set.Ioo 0 1)
  intro t ht
  --> t : ℝ;  ht : t ∈ Set.Ioo 0 1  ⊢ (long)
  have v0 : 0 < 1 - t ^ 2 := by nlinarith [ht.1, ht.2]
  beta_reduce
  --> ⊢ (rexp (-(‖(combo 1 fun x => ax z) - ax c‖ ^ 2 / cov K 1 1) * t ^ 2) * avg (pulledCov K 1 (t ^ 2 / cov K 1 1)) (pulledCentre K 1 (t ^ 2 / cov K 1 1) (fun x => ax z) (ax c)) fun x => rr (combo 1 x) ^ n * ((combo 1 x).ofLp 2 - c) ^ j) = ↑n.factorial / a ^ n * ∑ k ∈ range (j / 2 + 1), zco j k * (z - c) ^ (j - 2 * k) * (1 / (2 * a)) ^ k * ((1 - t ^ 2) ^ (n + j - k) * rexp (-(a * (z - c) ^ 2) * t ^ 2))
  rw [avg_comp_combo (posDef_mixed hK hu ht) hu _ (fun x => rr x ^ n * (x 2 - c) ^ j), cov_pulledCov, combo_pulledCentre]
  --> ⊢ … * ((∫ (y : Space), rr y ^ n * (y.ofLp 2 - c) ^ j * rexp (-(cov K 1 1 - t ^ 2 / cov K 1 1 * cov K 1 1 * cov K 1 1)⁻¹ * ‖y - ((combo 1 fun x => ax z) - (t ^ 2 / cov K 1 1 * cov K 1 1) • ((combo 1 fun x => ax z) - ax c))‖ ^ 2)) / √(π * (cov K 1 1 - t ^ 2 / cov K 1 1 * cov K 1 1 * cov K 1 1)) ^ 3) = …
  simp only [cv, cb]
  --> ⊢ rexp (-(‖ax z - ax c‖ ^ 2 / a⁻¹) * t ^ 2) * ((∫ (y : Space), rr y ^ n * (y.ofLp 2 - c) ^ j * rexp (-(a⁻¹ - t ^ 2 / a⁻¹ * a⁻¹ * a⁻¹)⁻¹ * ‖y - (ax z - (t ^ 2 / a⁻¹ * a⁻¹) • (ax z - ax c))‖ ^ 2)) / √(π * (a⁻¹ - t ^ 2 / a⁻¹ * a⁻¹ * a⁻¹)) ^ 3) = …
  have e1 : a⁻¹ - t ^ 2 / a⁻¹ * a⁻¹ * a⁻¹ = (a / (1 - t^2))⁻¹ := by field_simp
  have e2 : ax z - (t ^ 2 / a⁻¹ * a⁻¹) • (ax z - ax c) = ax ((z-c) * (1-t^2) + c) := by
    ext i; fin_cases i <;> simp [ax]; field_simp; /-> ⊢ z - t ^ 2 * (z - c) = (z - c) * (1 - t ^ 2) + c -/ ring
  have e3 : ‖ax z - ax c‖ ^ 2 / a⁻¹ = a * (z-c)^2 := by rw [nsq]; /-> ⊢ (rr (ax z) + ((ax z).ofLp 2 - c) ^ 2) / a⁻¹ = a * (z - c) ^ 2 -/ simp [rr, ax, mul_comm]
  rw [e1, e2, e3, inv_inv]
  --> ⊢ rexp (-(a * (z - c) ^ 2) * t ^ 2) * ((∫ (y : Space), rr y ^ n * (y.ofLp 2 - c) ^ j * rexp (-(a / (1 - t ^ 2)) * ‖y - ax ((z - c) * (1 - t ^ 2) + c)‖ ^ 2)) / √(π * (a / (1 - t ^ 2))⁻¹) ^ 3) = …
  generalize 1 - t ^ 2 = v at *
  --> v : ℝ;  v0 : 0 < v;  e1 : a⁻¹ - t ^ 2 / a⁻¹ * a⁻¹ * a⁻¹ = (a / v)⁻¹
  --> e2 : ax z - (t ^ 2 / a⁻¹ * a⁻¹) • (ax z - ax c) = ax ((z - c) * v + c)
  --> ⊢ rexp (-(a * (z - c) ^ 2) * t ^ 2) * ((∫ (y : Space), rr y ^ n * (y.ofLp 2 - c) ^ j * rexp (-(a / v) * ‖y - ax ((z - c) * v + c)‖ ^ 2)) / √(π * (a / v)⁻¹) ^ 3) = ↑n.factorial / a ^ n * ∑ k ∈ range (j / 2 + 1), … * (v ^ (n + j - k) * rexp (-(a * (z - c) ^ 2) * t ^ 2))
  have := momS (div_pos ha v0) ((z-c)*v+c) c n hj
  --> this : ∫ (x : Space), rr x ^ n * (x.ofLp 2 - c) ^ j * ga (a / v) ((z - c) * v + c) x = π * ↑n.factorial / (a / v) ^ (n + 1) * √(π / (a / v)) * zm j ((z - c) * v + c - c) (1 / (2 * (a / v)))
  unfold ga at this
  --> this : ∫ (x : Space), rr x ^ n * (x.ofLp 2 - c) ^ j * rexp (-(a / v) * ‖x - ax ((z - c) * v + c)‖ ^ 2) = …
  rw [this, sq3 (div_pos ha v0), zm, add_sub_cancel_right]
  --> ⊢ rexp (-(a * (z - c) ^ 2) * t ^ 2) * ((π * ↑n.factorial / (a / v) ^ (n + 1) * √(π / (a / v)) * ∑ k ∈ range (j / 2 + 1), zco j k * ((z - c) * v) ^ (j - 2 * k) * (1 / (2 * (a / v))) ^ k) / (π / (a / v) * √(π / (a / v)))) = …
  simp only [mul_sum, sum_div]
  --> ⊢ ∑ i ∈ range (j / 2 + 1), rexp (-(a * (z - c) ^ 2) * t ^ 2) * (… * (zco j i * ((z - c) * v) ^ (j - 2 * i) * (1 / (2 * (a / v))) ^ i) / (π / (a / v) * √(π / (a / v)))) = ∑ i ∈ range (j / 2 + 1), ↑n.factorial / a ^ n * (zco j i * (z - c) ^ (j - 2 * i) * (1 / (2 * a)) ^ i * (v ^ (n + j - i) * rexp (-(a * (z - c) ^ 2) * t ^ 2)))
  refine sum_congr rfl fun k hk => ?_
  --> k : ℕ;  hk : k ∈ range (j / 2 + 1)
  --> ⊢ rexp (-(a * (z - c) ^ 2) * t ^ 2) * (… * (zco j k * ((z - c) * v) ^ (j - 2 * k) * (1 / (2 * (a / v))) ^ k) / (π / (a / v) * √(π / (a / v)))) = ↑n.factorial / a ^ n * (zco j k * (z - c) ^ (j - 2 * k) * (1 / (2 * a)) ^ k * (v ^ (n + j - k) * rexp (-(a * (z - c) ^ 2) * t ^ 2)))
  rw [show n + j - k = n + (j - 2*k) + k by simp at hk; /-> hk : k ≤ j / 2 -/ omega]
  --> ⊢ … = ↑n.factorial / a ^ n * (… * (v ^ (n + (j - 2 * k) + k) * rexp (-(a * (z - c) ^ 2) * t ^ 2)))
  simp only [div_pow, mul_pow, pow_add]; /-> ⊢ rexp (-(a * (z - c) ^ 2) * t ^ 2) * (π * ↑n.factorial / (a ^ n / v ^ n * (a ^ 1 / v ^ 1)) * √(π / (a / v)) * (zco j k * ((z - c) ^ (j - 2 * k) * v ^ (j - 2 * k)) * (1 ^ k / (2 ^ k * (a ^ k / v ^ k)))) / (π / (a / v) * √(π / (a / v)))) = ↑n.factorial / a ^ n * (zco j k * (z - c) ^ (j - 2 * k) * (1 ^ k / (2 ^ k * a ^ k)) * (v ^ n * v ^ (j - 2 * k) * v ^ k * rexp (-(a * (z - c) ^ 2) * t ^ 2))) -/ field_simp
lemma momR {a : ℝ} (ha : 0 < a) (z : ℝ) (n : ℕ) : ∫ x, rr x ^ n * (‖x‖ * ga a z x) =
    2 * π * n.factorial / a ^ (n+2) * (nhalf n * GG (n+1) (a*z^2) + a*z^2 * GG (n+1+1) (a*z^2)) := by
  have t := trial_ga ha z
  --> t : Trial (ga a z)
  have e (x) : rr x ^ n * (‖x‖ * ga a z x) = rr x ^ (n+1) * (x 2 - 0) ^ 0 * ga a z x / ‖x - ax 0‖ + rr x ^ n * (x 2 - 0) ^ 2 * ga a z x / ‖x - ax 0‖ := by
    conv_lhs => rw [← mul_self_div_self ‖x‖, ← sq, nsq0]
    --> ⊢ rr x ^ n * ((rr x + x.ofLp 2 ^ 2) / ‖x‖ * ga a z x) = …
    simp only [ax0, sub_zero]; /-> ⊢ … = rr x ^ (n + 1) * x.ofLp 2 ^ 0 * ga a z x / ‖x‖ + rr x ^ n * x.ofLp 2 ^ 2 * ga a z x / ‖x‖ -/ ring
  simp only [e]
  --> ⊢ ∫ (x : Space), rr x ^ (n + 1) * (x.ofLp 2 - 0) ^ 0 * ga a z x / ‖x - ax 0‖ + rr x ^ n * (x.ofLp 2 - 0) ^ 2 * ga a z x / ‖x - ax 0‖ = …
  rw [integral_add (by fun_prop) (by fun_prop), momC ha _ _ _ (by norm_num), momC ha _ _ _ (by norm_num)]
  --> ⊢ 2 * π * ↑(n + 1).factorial / a ^ (n + 1 + 1) * ∑ k ∈ range (0 / 2 + 1), zco 0 k * (z - 0) ^ (0 - 2 * k) * (1 / (2 * a)) ^ k * GG (n + 1 + 0 - k) (a * (z - 0) ^ 2) + 2 * π * ↑n.factorial / a ^ (n + 1) * ∑ k ∈ range (2 / 2 + 1), zco 2 k * (z - 0) ^ (2 - 2 * k) * (1 / (2 * a)) ^ k * GG (n + 2 - k) (a * (z - 0) ^ 2) = …
  simp [sum_range_succ, zco, nhalf, Nat.factorial_succ]; field_simp; /-> ⊢ 2 * (↑n + 1) * a * GG (n + 1) (a * z ^ 2) * a ^ (n + 1) + a ^ (n + 1 + 1) * (2 * a * z ^ 2 * GG (n + 2) (a * z ^ 2) + GG (n + 1) (a * z ^ 2)) = 2 * a * a ^ (n + 1) * (GG (n + 1) (a * z ^ 2) * (↑n + 1.5) + a * z ^ 2 * GG (n + 2) (a * z ^ 2)) -/ ring
def coo (t : ℝ) (u v n : ℕ) : ℝ := ∑ i ∈ range (min u n + 1), if n ≤ v + i then bibi u v i (n - i) * t ^ i else 0
lemma coo_eq (t : ℝ) (u v) (Y r : ℂ) : (t * r + Y) ^ u * (r + Y) ^ v = ∑ n ∈ range (u+v+1), coo t u v n * (r ^ n * Y ^ (u+v-n)) := by
  rw [add_pow, add_pow, sum_mul_sum]
  --> ⊢ ∑ i ∈ range (u + 1), ∑ j ∈ range (v + 1), (↑t * r) ^ i * Y ^ (u - i) * ↑(u.choose i) * (r ^ j * Y ^ (v - j) * ↑(v.choose j)) = …
  simp only [coo, ← sum_filter, Complex.ofReal_sum, sum_mul]
  --> ⊢ … = ∑ x ∈ range (u + v + 1), ∑ i ∈ range (min u x + 1) with x ≤ v + i, ↑(bibi u v i (x - i) * t ^ i) * (r ^ x * Y ^ (u + v - x))
  rw [sum_sigma', sum_sigma']
  --> ⊢ ∑ x ∈ (range (u + 1)).sigma fun i => range (v + 1), (↑t * r) ^ x.fst * Y ^ (u - x.fst) * ↑(u.choose x.fst) * (r ^ x.snd * Y ^ (v - x.snd) * ↑(v.choose x.snd)) = ∑ x ∈ (range (u + v + 1)).sigma fun x => {a ∈ range (min u x + 1) | x ≤ v + a}, ↑(bibi u v x.snd (x.fst - x.snd) * t ^ x.snd) * (r ^ x.fst * Y ^ (u + v - x.fst))
  refine sum_nbij' (fun p => ⟨p.1 + p.2, p.1⟩) (fun p => ⟨p.2, p.1 - p.2⟩) ?_ ?_ ?_ ?_ ?_ <;> rintro ⟨i, j⟩ h <;> simp at h
  --> i j : ℕ;  h : i ≤ u ∧ j ≤ v  ⊢ ⟨⟨i, j⟩.fst + ⟨i, j⟩.snd, ⟨i, j⟩.fst⟩ ∈ …
  iterate 4 (simp <;> omega)
  --> i j : ℕ;  h : i ≤ u ∧ j ≤ v  ⊢ (long)
  simp only [bibi, Nat.add_sub_cancel_left]; rw [show u + v - (i+j) = (u-i) + (v-j) by omega]; push_cast; /-> ⊢ (↑t * r) ^ i * Y ^ (u - i) * ↑(u.choose i) * (r ^ j * Y ^ (v - j) * ↑(v.choose j)) = ↑(u.choose i) * ↑(v.choose j) * ↑t ^ i * (r ^ (i + j) * Y ^ (u - i + (v - j))) -/ ring
lemma boys0_eq {T : ℝ} (h : 0 < T) : boys0 T = boys 0 T := by
  have a := softCoulomb_eq_erf (r := √T) 1 (by positivity)
  --> a : softCoulomb 1 √T = erf (1 * √T) / √T
  rw [softCoulomb_eq_boys, sq_sqrt h.le] at a
  --> a : 2 * 1 / √π * boys 0 (1 ^ 2 * T) = erf (1 * √T) / √T
  simp only [one_pow, one_mul] at a
  --> a : 2 * 1 / √π * boys 0 T = erf √T / √T
  simp only [boys0, rootpi]; field_simp at a ⊢; /-> a : 2 * boys 0 T * √T = √π * erf √T  ⊢ √π * erf √T = 2 * boys 0 T * √T -/ linarith
lemma boys_up {T : ℝ} (h : 0 < T) (k) : (boys 0 T - exp (-T) / (2*T) * ∑ j ∈ range k, dfac (j+1) * T ^ (j+1)) / (dfac k * T ^ k) = boys k T := by
  have d0 : dfac 0 = 1 := by rw [dfac]; /-> ⊢ (if 0 = 0 then 1 else dfac (0 - 1) * 2 / (2 * ↑(0 - 1) + 1)) = 1 -/ simp
  have d (k) : dfac (k+1) = dfac k * 2 / (2 * k + 1) := by rw [dfac]; /-> ⊢ (if k + 1 = 0 then 1 else dfac (k + 1 - 1) * 2 / (2 * ↑(k + 1 - 1) + 1)) = dfac k * 2 / (2 * ↑k + 1) -/ simp
  have p : 0 < dfac k := by induction k with
    --> ⊢ 0 < dfac 0
    | zero => simp [d0]
    --> ih : 0 < dfac k  ⊢ 0 < dfac (k + 1)
    | succ k ih => rw [d]; /-> ⊢ 0 < dfac k * 2 / (2 * ↑k + 1) -/ positivity
  rw [div_eq_iff (by positivity)]; clear p
  --> ⊢ boys 0 T - rexp (-T) / (2 * T) * ∑ j ∈ range k, dfac (j + 1) * T ^ (j + 1) = boys k T * (dfac k * T ^ k)
  induction k with
  --> ⊢ boys 0 T - rexp (-T) / (2 * T) * ∑ j ∈ range 0, dfac (j + 1) * T ^ (j + 1) = boys 0 T * (dfac 0 * T ^ 0)
  | zero => simp [d0]
  | succ k ih =>
    --> ih : boys 0 T - rexp (-T) / (2 * T) * ∑ j ∈ range k, dfac (j + 1) * T ^ (j + 1) = boys k T * (dfac k * T ^ k)
    --> ⊢ boys 0 T - rexp (-T) / (2 * T) * ∑ j ∈ range (k + 1), dfac (j + 1) * T ^ (j + 1) = boys (k + 1) T * (dfac (k + 1) * T ^ (k + 1))
    rw [sum_range_succ, mul_add, ← sub_sub, ih, d]; field_simp
    --> ⊢ dfac k * (boys k T * T ^ k * T * (2 * ↑k + 1) - rexp (-T) * T ^ (k + 1)) = dfac k * T * 2 * T ^ (k + 1) * boys (k + 1) T
    linear_combination dfac k * T ^ (k+1) * boys_succ k T
lemma eri0_eq (a b c d p q D) : eri0 a b c d p q D = ericonst / ((p+q) ^ (a+c+1) * √(p+q) * (p*q/(p+q)) ^ 2) *
    ∑ n ∈ range (a+c+1), coo (-q/p) a c n * coo (-q/p) b d n * sff (a+c) n / (-q/p) ^ n *
    (nhalf n * GG (n+1) (p*q/(p+q)*D^2) + p*q/(p+q)*D^2 * GG (n+1+1) (p*q/(p+q)*D^2)) := by
  unfold eri0
  extract_lets S pq al T e up top sc eT F G t tp co
  --> S : ℕ;  pq al T e : ℝ;  up : ℕ;  top : ℝ;  sc : ℕ → ℝ;  eT : ℝ;  F G : ℕ → ℝ;  t : ℝ;  tp : ℕ → ℝ
  --> co : ℕ → ℕ → ℕ → ℝ
  --> ⊢ ericonst / (pq ^ (S + 1) * √pq * al ^ 2) * ∑ n ∈ range (S + 1), co a c n * co b d n * sff S n / tp n * (nhalf n * G n + T * G (n + 1)) = …
  have hF (k) (hk : k ≤ S + 2) : F k = boys k T := by
    by_cases h : cutoff (S+2) < T
    --> h : cutoff (S + 2) < T
    · have : 0 < T := lt_of_le_of_lt (by unfold cutoff; positivity) h
      simp only [F, top, sc, up, h, if_true, boys0_eq this]; /-> ⊢ (boys 0 T - eT * ∑ x ∈ range k, dfac (x + 1) * T ^ (x + 1)) / (dfac k * T ^ k) = boys k T -/ exact boys_up this k
    --> h : ¬cutoff (S + 2) < T
    · simp only [F, top, up, h, if_false, zero_ne_one]; /-> ⊢ qm_boys_down k (S + 2 - k) T e (boys (S + 2) T) = boys k T -/ exact boys_down hk T
  have hG (n) (hn : n ≤ S + 1) : G n = GG (n+1) T := sum_congr rfl fun k hk => by rw [hF k (by simp at hk; /-> n : ℕ;  hn : n ≤ S + 1;  k : ℕ;  hk : k ≤ n + 1  ⊢ k ≤ S + 2 -/ omega)]
  congr 1; refine sum_congr rfl fun n hn => ?_
  --> n : ℕ;  hn : n ∈ range (a + c + 1)
  --> ⊢ co a c n * co b d n * sff S n / tp n * (nhalf n * G n + T * G (n + 1)) = coo (-q / p) a c n * coo (-q / p) b d n * sff (a + c) n / (-q / p) ^ n * (nhalf n * GG (n + 1) (p * q / (p + q) * D ^ 2) + p * q / (p + q) * D ^ 2 * GG (n + 1 + 1) (p * q / (p + q) * D ^ 2))
  rw [mem_range] at hn
  --> hn : n < a + c + 1
  rw [hG n (by omega), hG (n+1) (by omega)]; /-> ⊢ … * (nhalf n * GG (n + 1) T + T * GG (n + 1 + 1) T) = … -/ rfl
lemma shear (γ : ℝ) (f : Config 2 → ℂ) : ∫ x, f x = ∫ p : Space × Space, f ![p.1 + (γ • p.1 + p.2), γ • p.1 + p.2] := by
  let e : Space × Space ≃ᵐ Space × Space := ⟨⟨fun p => (p.1 + (γ • p.1 + p.2), γ • p.1 + p.2), fun p => (p.1 - p.2, p.2 - γ • (p.1 - p.2)), fun p => by simp, fun p => by simp⟩,
    by dsimp; fun_prop, by dsimp; /-> ⊢ Measurable fun p => (p.1 - p.2, p.2 - γ • (p.1 - p.2)) -/ fun_prop⟩
  have h : MeasurePreserving e := (measurePreserving_add_prod volume volume).comp ((MeasurePreserving.id (volume : Measure Space)).skew_product (g := fun x y : Space => γ • x + y) (by fun_prop) (.of_forall fun x => map_add_left_eq_self volume _))
  rw [← (volume_preserving_finTwoArrow Space).symm.integral_comp', ← h.integral_comp']; /-> ⊢ ∫ (x : Space × Space), f (MeasurableEquiv.finTwoArrow.symm (e x)) ∂volume = … -/ rfl
theorem int_eri {p q : ℝ} (hp : 0 < p) (hq : 0 < q) (P Q : ℝ) (a b c d : ℕ) :
    ∫ x : Config 2, mo a b (x 0) * mo c d (x 1) * ((‖x 0 - x 1‖ * (ga p P (x 0) * ga q Q (x 1)) : ℝ) : ℂ) =
    ((if a + c = b + d then eri0 a b c d p q (P - Q) else 0 : ℝ) : ℂ) := by
  obtain ⟨γ, hγ⟩ : ∃ γ, γ = -p / (p+q) := ⟨_, rfl⟩
  have h1 : 0 < p * q / (p+q) := by positivity
  have h2 : 0 < p + q := by positivity
  let f (x : Space) := ‖x‖ * ga (p*q/(p+q)) (P-Q) x
  let g := ga (p+q) ((p*P+q*Q)/(p+q))
  have df : Decays f := by have := trial_ga h1 (P-Q); unfold f; /-> this : Trial (ga (p * q / (p + q)) (P - Q))  ⊢ Decays fun x => ‖x‖ * ga (p * q / (p + q)) (P - Q) x -/ fun_prop
  have dg : Decays g := (trial_ga h2 _).rapid.decays
  have af : Axial f := .mul (by simpa using ax_norm 0) (ax_ga _ _)
  have e (r Y : Space) : mo a b (r + (γ • r + Y)) * mo c d (γ • r + Y) * ((‖r‖ * (ga p P (r + (γ • r + Y)) * ga q Q (γ • r + Y)) : ℝ) : ℂ) =
      ∑ n ∈ range (a+c+1) ×ˢ range (b+d+1), ((coo (-q/p) a c n.1 * coo (-q/p) b d n.2 * γ ^ n.1 * γ ^ n.2 : ℝ) : ℂ) * ((mo n.1 n.2 r * f r) * (mo (a+c-n.1) (b+d-n.2) Y * g Y)) := by
    have e1 : ‖r‖ * (ga p P (r + (γ • r + Y)) * ga q Q (γ • r + Y)) = f r * g Y := by
      simp only [f, g, ga, mul_assoc, ← exp_add, nsq, rr]; congr 2; simp [hγ]; field_simp; ring
    have e2 : W (γ • r + Y) = γ * W r + W Y := by apply Complex.ext <;> simp
    have e3 : W (r + (γ • r + Y)) = (-q/p : ℝ) * (γ * W r) + W Y := by
      apply Complex.ext <;> simp [-Complex.ofReal_div] <;> rw [hγ] <;> field_simp <;> ring
    rw [e1, mo, mo, mul_mul_mul_comm (W _ ^ a), e2, e3]
    --> ⊢ (↑(-q / p) * (↑γ * W r) + W Y) ^ a * (↑γ * W r + W Y) ^ c * ((starRingEnd ℂ) (↑(-q / p) * (↑γ * W r) + W Y) ^ b * (starRingEnd ℂ) (↑γ * W r + W Y) ^ d) * ↑(f r * g Y) = …
    simp only [map_add, map_mul, Complex.conj_ofReal]
    --> ⊢ … * ((↑(-q / p) * (↑γ * (starRingEnd ℂ) (W r)) + (starRingEnd ℂ) (W Y)) ^ b * (↑γ * (starRingEnd ℂ) (W r) + (starRingEnd ℂ) (W Y)) ^ d) * ↑(f r * g Y) = …
    rw [coo_eq, coo_eq, sum_mul_sum, sum_product]; simp only [sum_mul]
    --> ⊢ ∑ x ∈ range (a + c + 1), ∑ i ∈ range (b + d + 1), ↑(coo (-q / p) a c x) * ((↑γ * W r) ^ x * W Y ^ (a + c - x)) * (↑(coo (-q / p) b d i) * ((↑γ * (starRingEnd ℂ) (W r)) ^ i * (starRingEnd ℂ) (W Y) ^ (b + d - i))) * ↑(f r * g Y) = ∑ x ∈ range (a + c + 1), ∑ x_1 ∈ range (b + d + 1), ↑(coo (-q / p) a c x * coo (-q / p) b d x_1 * γ ^ x * γ ^ x_1) * (mo x x_1 r * ↑(f r) * (mo (a + c - x) (b + d - x_1) Y * ↑(g Y)))
    congr! 2; simp only [mo]; push_cast; ring
  rw [shear γ]
  --> ⊢ ∫ (p_1 : Space × Space), mo a b (![p_1.1 + (γ • p_1.1 + p_1.2), γ • p_1.1 + p_1.2] 0) * mo c d (![p_1.1 + (γ • p_1.1 + p_1.2), γ • p_1.1 + p_1.2] 1) * ↑(‖![p_1.1 + (γ • p_1.1 + p_1.2), γ • p_1.1 + p_1.2] 0 - ![p_1.1 + (γ • p_1.1 + p_1.2), γ • p_1.1 + p_1.2] 1‖ * (ga p P (![p_1.1 + (γ • p_1.1 + p_1.2), γ • p_1.1 + p_1.2] 0) * ga q Q (![p_1.1 + (γ • p_1.1 + p_1.2), γ • p_1.1 + p_1.2] 1))) = …
  simp only [Matrix.cons_val_zero, Matrix.cons_val_one, add_sub_cancel_right, e]
  --> ⊢ ∫ (p_1 : Space × Space), ∑ n ∈ range (a + c + 1) ×ˢ range (b + d + 1), ↑(coo (-q / p) a c n.1 * coo (-q / p) b d n.2 * γ ^ n.1 * γ ^ n.2) * (mo n.1 n.2 p_1.1 * ↑(f p_1.1) * (mo (a + c - n.1) (b + d - n.2) p_1.2 * ↑(g p_1.2))) = …
  rw [Measure.volume_eq_prod, integral_finsetSum _ fun n _ => ((int_mo df _ _).mul_prod (int_mo dg _ _)).const_mul _]
  --> ⊢ ∑ i ∈ …, ∫ (a_1 : Space × Space), ↑(coo (-q / p) a c i.1 * coo (-q / p) b d i.2 * γ ^ i.1 * γ ^ i.2) * (mo i.1 i.2 a_1.1 * ↑(f a_1.1) * (mo (a + c - i.1) (b + d - i.2) a_1.2 * ↑(g a_1.2))) ∂volume.prod volume = …
  simp only [integral_const_mul, fun a b c d => integral_prod_mul (μ := volume) (ν := volume) (fun r => mo a b r * f r) (fun r => mo c d r * g r), int_ax af, int_ax (show Axial g from ax_ga _ _)]
  --> ⊢ ∑ x ∈ …, ↑(coo (-q / p) a c x.1 * coo (-q / p) b d x.2 * γ ^ x.1 * γ ^ x.2) * (↑(if x.1 = x.2 then ∫ (x_1 : Space), rr x_1 ^ x.1 * f x_1 else 0) * ↑(if a + c - x.1 = b + d - x.2 then ∫ (x_1 : Space), rr x_1 ^ (a + c - x.1) * g x_1 else 0)) = …
  simp only [← Complex.ofReal_mul, ← Complex.ofReal_sum]; congr 1
  --> ⊢ ∑ i ∈ …, coo (-q / p) a c i.1 * coo (-q / p) b d i.2 * γ ^ i.1 * γ ^ i.2 * ((if i.1 = i.2 then ∫ (x : Space), rr x ^ i.1 * f x else 0) * if a + c - i.1 = b + d - i.2 then ∫ (x : Space), rr x ^ (a + c - i.1) * g x else 0) = if a + c = b + d then eri0 a b c d p q (P - Q) else 0
  rw [sum_product]
  --> ⊢ ∑ x ∈ range (a + c + 1), ∑ y ∈ range (b + d + 1), coo (-q / p) a c (x, y).1 * coo (-q / p) b d (x, y).2 * γ ^ (x, y).1 * γ ^ (x, y).2 * ((if (x, y).1 = (x, y).2 then ∫ (x_1 : Space), rr x_1 ^ (x, y).1 * f x_1 else 0) * if a + c - (x, y).1 = b + d - (x, y).2 then ∫ (x_1 : Space), rr x_1 ^ (a + c - (x, y).1) * g x_1 else 0) = …
  split_ifs with h
  --> h : a + c = b + d  ⊢ … = eri0 a b c d p q (P - Q)
  · rw [← h, eri0_eq, mul_sum]; refine sum_congr rfl fun n hn => ?_
    --> n : ℕ;  hn : n ∈ range (a + c + 1)  ⊢ (long)
    rw [sum_eq_single_of_mem n hn fun k _ hk => by simp [hk.symm]]
    have m := momS h2 ((p*P+q*Q)/(p+q)) 0 (a+c-n) (j := 0) (by norm_num)
    --> m : ∫ (x : Space), rr x ^ (a + c - n) * (x.ofLp 2 - 0) ^ 0 * ga (p + q) ((p * P + q * Q) / (p + q)) x = π * ↑(a + c - n).factorial / (p + q) ^ (a + c - n + 1) * √(π / (p + q)) * zm 0 ((p * P + q * Q) / (p + q) - 0) (1 / (2 * (p + q)))
    --> ⊢ (long)
    simp only [pow_zero, mul_one] at m
    --> m : ∫ (x : Space), rr x ^ (a + c - n) * … = …  ⊢ (long)
    simp only [if_true, f, g, m, momR h1, sff]
    obtain ⟨k, hk⟩ := Nat.exists_eq_add_of_le (Nat.lt_succ_iff.1 (mem_range.1 hn))
    --> k : ℕ;  hk : a + c = n + k  ⊢ (long)
    rw [hk, Nat.add_sub_cancel_left, mul_assoc _ (γ^n) (γ^n), ← mul_pow, show γ * γ = (p/(p+q))^2 by rw [hγ]; /-> ⊢ -p / (p + q) * (-p / (p + q)) = (p / (p + q)) ^ 2 -/ ring]
    generalize nhalf n * _ + _ = G
    --> G : ℝ
    --> ⊢ coo (-q / p) a c n * coo (-q / p) b d n * ((p / (p + q)) ^ 2) ^ n * (2 * π * ↑n.factorial / (p * q / (p + q)) ^ (n + 2) * G * (π * ↑k.factorial / (p + q) ^ (k + 1) * √(π / (p + q)) * zm 0 ((p * P + q * Q) / (p + q) - 0) (1 / (2 * (p + q))))) = ericonst / ((p + q) ^ (n + k + 1) * √(p + q) * (p * q / (p + q)) ^ 2) * (coo (-q / p) a c n * coo (-q / p) b d n * ((-1) ^ n * ↑n.factorial * ↑k.factorial) / (-q / p) ^ n * G)
    generalize coo _ a c n = c1
    --> c1 : ℝ
    --> ⊢ c1 * coo (-q / p) b d n * ((p / (p + q)) ^ 2) ^ n * … = … * (c1 * coo (-q / p) b d n * … / (-q / p) ^ n * G)
    generalize coo _ b d n = c2
    --> c2 : ℝ  ⊢ c1 * c2 * ((p / (p + q)) ^ 2) ^ n * … = … * (c1 * c2 * … / (-q / p) ^ n * G)
    generalize p + q = s at h2 ⊢
    --> s : ℝ;  h2 : 0 < s
    --> ⊢ c1 * c2 * ((p / s) ^ 2) ^ n * (2 * π * ↑n.factorial / (p * q / s) ^ (n + 2) * G * (π * ↑k.factorial / s ^ (k + 1) * √(π / s) * zm 0 ((p * P + q * Q) / s - 0) (1 / (2 * s)))) = ericonst / (s ^ (n + k + 1) * √s * (p * q / s) ^ 2) * …
    simp only [ericonst, rootpi, sqrt_div pi_pos.le, div_pow, neg_pow q, mul_pow, show ∀ a b, zm 0 a b = 1 by simp [zm, zco]]
    --> ⊢ c1 * c2 * ((p ^ 2) ^ n / (s ^ 2) ^ n) * (2 * π * ↑n.factorial / (p ^ (n + 2) * q ^ (n + 2) / s ^ (n + 2)) * G * (π * ↑k.factorial / s ^ (k + 1) * (√π / √s) * 1)) = 2 * π ^ 2 * √π / (s ^ (n + k + 1) * √s * (p ^ 2 * q ^ 2 / s ^ 2)) * (… / ((-1) ^ n * q ^ n / p ^ n) * G)
    field_simp; /-> ⊢ c1 * c2 * p ^ 2 * (p ^ 2) ^ n * s ^ (n + 2) * G * s ^ (n + k + 1) * q ^ 2 * q ^ n = c1 * c2 * s ^ 2 * (s ^ 2) ^ n * p ^ (n + 2) * q ^ (n + 2) * G * s ^ (k + 1) * p ^ n -/ ring
  --> h : ¬a + c = b + d
  --> ⊢ ∑ x ∈ range (a + c + 1), ∑ y ∈ range (b + d + 1), coo (-q / p) a c (x, y).1 * coo (-q / p) b d (x, y).2 * γ ^ (x, y).1 * γ ^ (x, y).2 * ((if (x, y).1 = (x, y).2 then ∫ (x_1 : Space), rr x_1 ^ (x, y).1 * f x_1 else 0) * if a + c - (x, y).1 = b + d - (x, y).2 then ∫ (x_1 : Space), rr x_1 ^ (a + c - (x, y).1) * g x_1 else 0) = 0
  · refine sum_eq_zero fun n hn => sum_eq_zero fun k hk => ?_
    --> n : ℕ;  hn : n ∈ range (a + c + 1);  k : ℕ;  hk : k ∈ range (b + d + 1)
    --> ⊢ coo (-q / p) a c (n, k).1 * coo (-q / p) b d (n, k).2 * γ ^ (n, k).1 * γ ^ (n, k).2 * ((if (n, k).1 = (n, k).2 then ∫ (x : Space), rr x ^ (n, k).1 * f x else 0) * if a + c - (n, k).1 = b + d - (n, k).2 then ∫ (x : Space), rr x ^ (a + c - (n, k).1) * g x else 0) = 0
    simp only [mem_range] at hn hk ⊢
    --> hn : n < a + c + 1;  hk : k < b + d + 1
    --> ⊢ coo (-q / p) a c n * coo (-q / p) b d k * γ ^ n * γ ^ k * ((if n = k then ∫ (x : Space), rr x ^ n * f x else 0) * if a + c - n = b + d - k then ∫ (x : Space), rr x ^ (a + c - n) * g x else 0) = 0
    split_ifs <;> first | omega | simp
end BH
end
end

-- Module One
section
set_option maxHeartbeats 300000
noncomputable section
namespace BH
open QM Finset Numerics Real ComplexConjugate
macro "sc" : tactic => `(tactic| repeat ((with_reducible show Finset.sum _ _ = Finset.sum _ _); refine Finset.sum_congr rfl fun _ _ => ?_))
def hc : ℂ →L[ℝ] ℝ := Complex.reCLM + Complex.imCLM
lemma hc_eq (z) : hc z = z.re + z.im := rfl
lemma hc_mul (a b : ℂ) : hc a * hc b = (a * conj b).re + (a * b).im := by simp [hc_eq]; /-> ⊢ (a.re + a.im) * (b.re + b.im) = a.re * b.re + a.im * b.im + (a.re * b.im + a.im * b.re) -/ ring
def hm (s : ℕ) (x : Space) : ℝ := hc (mo (s-8) (8-s) x)
@[fun_prop] lemma t_hm (s) : Tempered (hm s) := (t_more _ _).add (t_moim _ _)
def pp (s : ℕ) (a z α β : ℝ) (x : Space) : ℝ := hm s x * ((α + β * ‖x - ax z‖ ^ 2) * ga a z x)
lemma trial_pp {a} (h : 0 < a) (s z α β) : Trial (pp s a z α β) := by
  have := trial_ga h z; unfold pp; /-> this : Trial (ga a z)  ⊢ Trial fun x => hm s x * ((α + β * ‖x - ax z‖ ^ 2) * ga a z x) -/ fun_prop
lemma int_reim {X} [MeasureSpace X] {f g : X → ℂ} (hf : Integrable f) (hg : Integrable g) :
    ∫ x, (f x).re + (g x).im = (∫ x, f x).re + (∫ x, g x).im :=
  (integral_add hf.re hg.im).trans (congrArg₂ _ (integral_re hf) (integral_im hg))
lemma int_hm {f} (ha : Axial f) (hf : Decays f) (s t) : ∫ x, hm s x * hm t x * f x = if s = t then ∫ x, rr x ^ am s * f x else 0 := by
  simp only [hm, hc_mul, mo_conj, mo_mul, add_mul, ← Complex.re_mul_ofReal, ← Complex.im_mul_ofReal]
  --> ⊢ ∫ (x : Space), (mo (s - 8 + (8 - t)) (8 - s + (t - 8)) x * ↑(f x)).re + (mo (s - 8 + (t - 8)) (8 - s + (8 - t)) x * ↑(f x)).im = …
  rw [int_reim (int_mo hf _ _) (int_mo hf _ _), int_ax ha, int_ax ha]
  --> ⊢ (↑(if s - 8 + (8 - t) = 8 - s + (t - 8) then ∫ (x : Space), rr x ^ (s - 8 + (8 - t)) * f x else 0)).re + (↑(if s - 8 + (t - 8) = 8 - s + (8 - t) then ∫ (x : Space), rr x ^ (s - 8 + (t - 8)) * f x else 0)).im = …
  simp only [Complex.ofReal_re, Complex.ofReal_im, add_zero]
  --> ⊢ (if s - 8 + (8 - t) = 8 - s + (t - 8) then ∫ (x : Space), rr x ^ (s - 8 + (8 - t)) * f x else 0) = if s = t then ∫ (x : Space), rr x ^ am s * f x else 0
  by_cases h : s = t
  --> h : s = t
  · subst h; rw [if_pos (by omega), if_pos rfl]; /-> ⊢ ∫ (x : Space), rr x ^ (s - 8 + (8 - s)) * f x = ∫ (x : Space), rr x ^ am s * f x -/ rfl
  --> h : ¬s = t
  · rw [if_neg (by omega), if_neg h]
def XX (c : ℝ) (m : ℕ) (f : Space → ℝ) (n j : ℕ) := ∫ x, rr x ^ (m+n) * (x 2 - c) ^ j * f x
lemma XX_sh {f} (hf : Decays f) (c z α β m n j) : XX c m (fun x => (α + β * ‖x - ax z‖ ^ 2) * f x) n j =
    α * XX c m f n j + β * (XX c m f (n+1) j + XX c m f n (j+2) - 2 * (z-c) * XX c m f n (j+1) + (z-c)^2 * XX c m f n j) := by
  unfold XX
  --> ⊢ ∫ (x : Space), rr x ^ (m + n) * (x.ofLp 2 - c) ^ j * … x = (α * ∫ (x : Space), rr x ^ (m + n) * (x.ofLp 2 - c) ^ j * f x) + β * ((((∫ (x : Space), rr x ^ (m + (n + 1)) * (x.ofLp 2 - c) ^ j * f x) + ∫ (x : Space), rr x ^ (m + n) * (x.ofLp 2 - c) ^ (j + 2) * f x) - 2 * (z - c) * ∫ (x : Space), rr x ^ (m + n) * (x.ofLp 2 - c) ^ (j + 1) * f x) + (z - c) ^ 2 * ∫ (x : Space), rr x ^ (m + n) * (x.ofLp 2 - c) ^ j * f x)
  simp (disch := fun_prop) only [← integral_const_mul, ← integral_add, ← integral_sub]
  --> ⊢ ∫ (x : Space), rr x ^ (m + n) * (x.ofLp 2 - c) ^ j * ((α + β * ‖x - ax z‖ ^ 2) * f x) = ∫ (a : Space), α * (rr a ^ (m + n) * (a.ofLp 2 - c) ^ j * f a) + β * (rr a ^ (m + (n + 1)) * (a.ofLp 2 - c) ^ j * f a + rr a ^ (m + n) * (a.ofLp 2 - c) ^ (j + 2) * f a - 2 * (z - c) * (rr a ^ (m + n) * (a.ofLp 2 - c) ^ (j + 1) * f a) + (z - c) ^ 2 * (rr a ^ (m + n) * (a.ofLp 2 - c) ^ j * f a))
  congr 1; ext x; rw [nsq]; /-> x : Space  ⊢ rr x ^ (m + n) * (x.ofLp 2 - c) ^ j * ((α + β * (rr x + (x.ofLp 2 - z) ^ 2)) * f x) = α * (rr x ^ (m + n) * (x.ofLp 2 - c) ^ j * f x) + β * (rr x ^ (m + (n + 1)) * (x.ofLp 2 - c) ^ j * f x + rr x ^ (m + n) * (x.ofLp 2 - c) ^ (j + 2) * f x - 2 * (z - c) * (rr x ^ (m + n) * (x.ofLp 2 - c) ^ (j + 1) * f x) + (z - c) ^ 2 * (rr x ^ (m + n) * (x.ofLp 2 - c) ^ j * f x)) -/ ring
def Iw (w f g : Space → ℝ) := ∫ x, w x * (f x * g x)
def ii (c : ℝ) (x : Space) := ‖x - ax c‖⁻¹
def ri (c : ℝ) (x : Space) := ‖x - ax c‖
@[fun_prop] lemma w_ii (c) : Weight (ii c) := by unfold ii; /-> ⊢ Weight fun x => ‖x - ax c‖⁻¹ -/ fun_prop
@[fun_prop] lemma w_ri (c) : Weight (ri c) := by unfold ri; /-> ⊢ Weight fun x => ‖x - ax c‖ -/ fun_prop
section
variable {a b : ℝ} (ha : 0 < a) (hb : 0 < b)
include ha hb
lemma Iw_pp {w} (hw : Weight w) (aw : Axial w) (c s t z y α β γ δ) : Iw w (pp s a z α β) (pp t b y γ δ) = if s = t then exp (gexp a z b y) *
    XX c (am s) (fun x => (γ + δ * ‖x - ax y‖ ^ 2) * ((α + β * ‖x - ax z‖ ^ 2) * (w x * ga (a+b) (gcen a z b y) x))) 0 0 else 0 := by
  have := trial_ga (add_pos ha hb) (gcen a z b y)
  --> this : Trial (ga (a + b) (gcen a z b y))
  rw [← mul_ite_zero]; simp only [XX, pow_zero, mul_one, add_zero]
  --> ⊢ Iw w (pp s a z α β) (pp t b y γ δ) = rexp (gexp a z b y) * if s = t then ∫ (x : Space), rr x ^ am s * ((γ + δ * ‖x - ax y‖ ^ 2) * …) else 0
  rw [← int_hm (fun u v h k => by simp only [nsq, h, k, aw u v h k, ga]) (by fun_prop), ← integral_const_mul, Iw]
  --> ⊢ ∫ (x : Space), w x * (pp s a z α β x * pp t b y γ δ x) = ∫ (a_1 : Space), rexp (gexp a z b y) * (hm s a_1 * hm t a_1 * ((γ + δ * ‖a_1 - ax y‖ ^ 2) * ((α + β * ‖a_1 - ax z‖ ^ 2) * (w a_1 * ga (a + b) (gcen a z b y) a_1))))
  congr 1; ext x; unfold pp
  --> x : Space
  --> ⊢ w x * (hm s x * ((α + β * ‖x - ax z‖ ^ 2) * ga a z x) * (hm t x * ((γ + δ * ‖x - ax y‖ ^ 2) * ga b y x))) = rexp (gexp a z b y) * (hm s x * hm t x * ((γ + δ * ‖x - ax y‖ ^ 2) * ((α + β * ‖x - ax z‖ ^ 2) * (w x * ga (a + b) (gcen a z b y) x))))
  linear_combination (hm s x * hm t x * w x * (γ + δ * ‖x - ax y‖ ^ 2) * (α + β * ‖x - ax z‖ ^ 2)) * ga_mul (add_pos ha hb) z y x
lemma Iw_S (s t z y α β) : Iw (fun _ => 1) (pp s a z α β) (pp t b y 1 0) = if s = t then obS (am s) a z b y α β else 0 := by
  have p := add_pos ha hb
  --> p : 0 < a + b
  rw [Iw_pp ha hb (by fun_prop) (fun _ _ _ _ => rfl) z]; congr 1
  --> ⊢ rexp (gexp a z b y) * XX z (am s) (fun x => (1 + 0 * ‖x - ax y‖ ^ 2) * ((α + β * ‖x - ax z‖ ^ 2) * (1 * ga (a + b) (gcen a z b y) x))) 0 0 = obS (am s) a z b y α β
  simp only [zero_mul, add_zero, one_mul]
  --> ⊢ rexp (gexp a z b y) * XX z (am s) (fun x => (α + β * ‖x - ax z‖ ^ 2) * ga (a + b) (gcen a z b y) x) 0 0 = obS (am s) a z b y α β
  rw [XX_sh (trial_ga p _).rapid.decays]
  --> ⊢ rexp (gexp a z b y) * (α * XX z (am s) (ga (a + b) (gcen a z b y)) 0 0 + β * (XX z (am s) (ga (a + b) (gcen a z b y)) (0 + 1) 0 + XX z (am s) (ga (a + b) (gcen a z b y)) 0 (0 + 2) - 2 * (z - z) * XX z (am s) (ga (a + b) (gcen a z b y)) 0 (0 + 1) + (z - z) ^ 2 * XX z (am s) (ga (a + b) (gcen a z b y)) 0 0)) = obS (am s) a z b y α β
  simp (disch := norm_num) only [XX, momS p, obS, fact]
  generalize a + b = q at *
  --> q : ℝ;  p : 0 < q  ⊢ (long)
  simp [zm, zco, sum_range_succ, Nat.factorial_succ, -sqrt_div, -sqrt_div']; field_simp; /-> ⊢ α * q * q ^ (am s + 1 + 1) * 2 + β * (q ^ (am s + 1) * q * (↑(am s) + 1) * 2 + q ^ (am s + 1 + 1) * (q * (gcen a z b y - z) ^ 2 * 2 + 1)) = q ^ (am s + 1 + 1) * 2 * (α * q + β * (↑(am s) + 1.5 + q * (gcen a z b y - z) ^ 2)) -/ ring
lemma Iw_I (c s t z y) : Iw (ii c) (pp s a z 1 0) (pp t b y 1 0) = if s = t then obI (am s) c a z b y else 0 := by
  rw [Iw_pp ha hb (w_ii c) (fun u v h k => congrArg Inv.inv (ax_norm c u v h k)) c]; congr 1
  --> ⊢ rexp (gexp a z b y) * XX c (am s) (fun x => (1 + 0 * ‖x - ax y‖ ^ 2) * ((1 + 0 * ‖x - ax z‖ ^ 2) * (ii c x * ga (a + b) (gcen a z b y) x))) 0 0 = obI (am s) c a z b y
  simp only [zero_mul, add_zero, one_mul, XX, ii, inv_mul_eq_div, ← mul_div_assoc]
  --> ⊢ rexp (gexp a z b y) * ∫ (x : Space), rr x ^ am s * (x.ofLp 2 - c) ^ 0 * ga (a + b) (gcen a z b y) x / ‖x - ax c‖ = obI (am s) c a z b y
  rw [momC (add_pos ha hb) _ _ _ (by norm_num)]
  --> ⊢ rexp (gexp a z b y) * (2 * π * ↑(am s).factorial / (a + b) ^ (am s + 1) * ∑ k ∈ range (0 / 2 + 1), zco 0 k * (gcen a z b y - c) ^ (0 - 2 * k) * (1 / (2 * (a + b))) ^ k * GG (am s + 0 - k) ((a + b) * (gcen a z b y - c) ^ 2)) = obI (am s) c a z b y
  simp only [obI, fact]; congr 2
  --> ⊢ … = ∑ k ∈ range (am s + 1), sbin (am s) k * qm_boys_down k (am s - k) ((a + b) * (gcen a z b y - c) ^ 2) (rexp (-((a + b) * (gcen a z b y - c) ^ 2))) (boys (am s) ((a + b) * (gcen a z b y - c) ^ 2))
  simp [zco, GG]
  --> ⊢ ∑ x ∈ range (am s + 1), sbin (am s) x * boys x ((a + b) * (gcen a z b y - c) ^ 2) = …
  exact sum_congr rfl fun k hk => by rw [boys_down (by simp at hk; /-> k : ℕ;  hk : k ≤ am s  ⊢ k ≤ am s -/ omega)]
lemma Iw_R (D c s t z y α β γ δ) (hD : D = 3 ∨ D = 2 ∧ δ = 0 ∨ D = 1 ∧ β = 0 ∧ δ = 0) :
    Iw (ri c) (pp s a z α β) (pp t b y γ δ) = if s = t then obR D (am s) c a z b y α β γ δ else 0 := by
  have t := trial_ga (add_pos ha hb) (gcen a z b y)
  --> t : Trial (ga (a + b) (gcen a z b y))
  --> ⊢ Iw (ri c) (pp s a z α β) (pp t✝ b y γ δ) = if s = t✝ then obR D (am s) c a z b y α β γ δ else 0
  rw [Iw_pp ha hb (w_ri c) (ax_norm c) c]; congr 1
  --> ⊢ rexp (gexp a z b y) * XX c (am s) (fun x => (γ + δ * ‖x - ax y‖ ^ 2) * ((α + β * ‖x - ax z‖ ^ 2) * (ri c x * ga (a + b) (gcen a z b y) x))) 0 0 = obR D (am s) c a z b y α β γ δ
  have e (x) (g : ℝ) : ri c x * g = (0 + 1 * ‖x - ax c‖ ^ 2) * (g / ‖x - ax c‖) := by
    rw [ri]; conv_lhs => rw [← mul_self_div_self ‖_‖]
    --> ⊢ ‖x - ax c‖ * ‖x - ax c‖ / ‖x - ax c‖ * g = (0 + 1 * ‖x - ax c‖ ^ 2) * (g / ‖x - ax c‖)
    ring
  simp only [e]
  --> ⊢ rexp (gexp a z b y) * XX c (am s) (fun x => (γ + δ * ‖x - ax y‖ ^ 2) * ((α + β * ‖x - ax z‖ ^ 2) * ((0 + 1 * ‖x - ax c‖ ^ 2) * (ga (a + b) (gcen a z b y) x / ‖x - ax c‖)))) 0 0 = obR D (am s) c a z b y α β γ δ
  simp (disch := fun_prop) only [XX_sh]
  unfold obR
  extract_lets p d T e top h F G X Y Z
  --> p d T e top h : ℝ;  F G : ℕ → ℝ;  X Y Z : ℕ → ℕ → ℝ  ⊢ (long)
  have hX (n j) (hj : 2 * n + j ≤ 2 * D) : XX c (am s) (fun x => ga (a+b) (gcen a z b y) x / ‖x - ax c‖) n j = 2 * π * X n j := by
    simp only [XX, ← mul_div_assoc]
    --> ⊢ ∫ (x : Space), rr x ^ (am s + n) * (x.ofLp 2 - c) ^ j * ga (a + b) (gcen a z b y) x / ‖x - ax c‖ = 2 * π * X n j
    rw [momC (add_pos ha hb) _ _ _ (by omega)]
    --> ⊢ 2 * π * ↑(am s + n).factorial / (a + b) ^ (am s + n + 1) * ∑ k ∈ range (j / 2 + 1), zco j k * (gcen a z b y - c) ^ (j - 2 * k) * (1 / (2 * (a + b))) ^ k * GG (am s + n + j - k) ((a + b) * (gcen a z b y - c) ^ 2) = 2 * π * X n j
    simp only [X, if_pos hj, fact]; rw [mul_div_assoc, mul_assoc]; congr 2
    --> ⊢ … = ∑ k ∈ range (j / 2 + 1), zco j k * d ^ (j - 2 * k) * h ^ k * G (n + j - k)
    refine sum_congr rfl fun k hk => ?_
    --> k : ℕ;  hk : k ∈ range (j / 2 + 1)
    --> ⊢ zco j k * (gcen a z b y - c) ^ (j - 2 * k) * (1 / (2 * (a + b))) ^ k * GG (am s + n + j - k) ((a + b) * (gcen a z b y - c) ^ 2) = zco j k * d ^ (j - 2 * k) * h ^ k * G (n + j - k)
    rw [mem_range] at hk; congr 1
    --> hk : k < j / 2 + 1  ⊢ GG (am s + n + j - k) ((a + b) * (gcen a z b y - c) ^ 2) = G (n + j - k)
    rw [show am s + n + j - k = am s + (n+j-k) by omega]
    --> ⊢ GG (am s + (n + j - k)) ((a + b) * (gcen a z b y - c) ^ 2) = G (n + j - k)
    exact sum_congr rfl fun l hl => congrArg _ (boys_down (by simp at hl; omega) _).symm
  simp only [Z, Y]; clear Z Y; clear_value X
  rcases hD with h | ⟨h, k⟩ | ⟨h, k, l⟩ <;> simp (disch := omega) only [hX]
  --> h : D = 3  ⊢ (long)
  · simp only [h, Nat.reduceEqDiff, Nat.reduceLT, if_false]; ring
  --> h : D = 2;  k : δ = 0  ⊢ (long)
  · simp only [h, k, Nat.reduceEqDiff, Nat.reduceLT, if_false, if_true]; ring
  --> h : D = 1;  k : β = 0;  l : δ = 0  ⊢ (long)
  · simp only [h, k, l, Nat.reduceLT, if_true]; ring
end
lemma lap_lin (L : Space →L[ℝ] ℂ) (h2 : L (unit 2) = 0) (h1 : L (unit 0) ^ 2 + L (unit 1) ^ 2 = 0) (m : ℕ) (a z x) :
    lap (fun x => hc (L x ^ m) * ga a z x) x = (4*a^2*‖x - ax z‖^2 - 2*a*(2*m+3)) * (hc (L x ^ m) * ga a z x) := by
  let P (c : ℂ) (m : ℕ) (x : Space) := hc (c * L x ^ m)
  have dP (c m) : Differentiable ℝ (P c m) := by unfold P; /-> ⊢ Differentiable ℝ fun x => hc (c * L x ^ m) -/ fun_prop
  have dg : Differentiable ℝ (ga a z) := ((((differentiable_id.sub_const _).norm_sq ℝ).const_mul _).exp)
  have pP (c m v x) : pd v (P c m) x = P (c * m * L v) (m-1) x := by
    refine (pd_of_hasFDerivAt (hc.hasFDerivAt.comp x ((L.hasFDerivAt.pow m).const_mul c))).trans ?_
    --> ⊢ (hc ∘SL (c • (m • L x ^ (m - 1)) • L)) v = P (c * ↑m * L v) (m - 1) x
    change hc _ = hc _; congr 1; simp; /-> ⊢ c * (↑m * L x ^ (m - 1) * L v) = c * ↑m * L v * L x ^ (m - 1) -/ ring
  have pg (k x) : pd (unit k) (ga a z) x = -2*a*(x k - ax z k) * ga a z x := by
    unfold ga; rw [pd_exp (f := fun x => -a * ‖x - ax z‖^2) (((differentiable_id.sub_const _).norm_sq ℝ).const_mul _ _), pd_const_mul, pd_norm_sq]; /-> ⊢ rexp (-a * ‖x - ax z‖ ^ 2) * (-a * (2 * (x.ofLp k - (ax z).ofLp k))) = -2 * a * (x.ofLp k - (ax z).ofLp k) * rexp (-a * ‖x - ax z‖ ^ 2) -/ ring
  have e (x) : hc (L x ^ m) = P 1 m x := by simp [P]
  have l : L x = x 0 * L (unit 0) + x 1 * L (unit 1) := by
    conv_lhs => rw [show x = x 0 • unit 0 + x 1 • unit 1 + x 2 • unit 2 by ext i; /-> i : Fin 3  ⊢ x.ofLp i = (x.ofLp 0 • unit 0 + x.ofLp 1 • unit 1 + x.ofLp 2 • unit 2).ofLp i -/ fin_cases i <;> simp [unit]]
    --> ⊢ L (x.ofLp 0 • unit 0 + x.ofLp 1 • unit 1 + x.ofLp 2 • unit 2) = …
    simp [h2]
  have E1 : x 0 * P (1*m*L (unit 0)) (m-1) x + x 1 * P (1*m*L (unit 1)) (m-1) x = m * P 1 m x := by
    simp only [P, ← smul_eq_mul (α := ℝ), ← map_smul, ← map_add]; congr 1
    --> ⊢ x.ofLp 0 • (1 * ↑m * L (unit 0) * L x ^ (m - 1)) + x.ofLp 1 • (1 * ↑m * L (unit 1) * L x ^ (m - 1)) = ↑m • (1 * L x ^ m)
    cases m <;> simp [pow_succ, l]; /-> e : ∀ (x : Space), hc (L x ^ (n✝ + 1)) = P 1 (n✝ + 1) x  ⊢ ↑(x.ofLp 0) * ((↑n✝ + 1) * L (unit 0) * (↑(x.ofLp 0) * L (unit 0) + ↑(x.ofLp 1) * L (unit 1)) ^ n✝) + ↑(x.ofLp 1) * ((↑n✝ + 1) * L (unit 1) * (↑(x.ofLp 0) * L (unit 0) + ↑(x.ofLp 1) * L (unit 1)) ^ n✝) = (↑n✝ + 1) * ((↑(x.ofLp 0) * L (unit 0) + ↑(x.ofLp 1) * L (unit 1)) ^ n✝ * (↑(x.ofLp 0) * L (unit 0) + ↑(x.ofLp 1) * L (unit 1))) -/ ring
  have E2 : P (1*m*L (unit 0)*(m-1:ℕ)*L (unit 0)) (m-1-1) x + P (1*m*L (unit 1)*(m-1:ℕ)*L (unit 1)) (m-1-1) x = 0 := by
    simp only [P, ← map_add]; rw [← hc.map_zero]; congr 1; /-> ⊢ 1 * ↑m * L (unit 0) * ↑(m - 1) * L (unit 0) * L x ^ (m - 1 - 1) + 1 * ↑m * L (unit 1) * ↑(m - 1) * L (unit 1) * L x ^ (m - 1 - 1) = 0 -/ linear_combination (m*(m-1:ℕ)*L x^(m-1-1)) * h1
  have E3 (m) : P 0 m x = 0 := by simp [P]
  simp only [e]; clear_value P
  --> ⊢ lap (fun x => P 1 m x * ga a z x) x = … * (P 1 m x * ga a z x)
  have d1 (k) : pd (unit k) (fun x => P 1 m x * ga a z x) = fun x => _ := funext fun x => (pd_mul (dP _ _ _) (dg _)).trans (by rw [pP, pg])
  --> d1 : ∀ (k : Fin 3), (pd (unit k) fun x => P 1 m x * ga a z x) = fun x => P (1 * ↑m * L (unit k)) (m - 1) x * ga a z x + P 1 m x * (-2 * a * (x.ofLp k - (ax z).ofLp k) * ga a z x)
  simp only [lap, d1]
  --> ⊢ ∑ x_1, pd (unit x_1) (fun x => P (1 * ↑m * L (unit x_1)) (m - 1) x * ga a z x + P 1 m x * (-2 * a * (x.ofLp x_1 - (ax z).ofLp x_1) * ga a z x)) x = …
  simp (disch := fun_prop) only [pd_add, pd_mul, pd_sub, pd_const, pd_coord, pP, pg]
  simp only [Fin.sum_univ_three, nsq, rr, h2, mul_zero, E3, if_true, show ax z 0 = 0 from rfl, show ax z 1 = 0 from rfl, show ax z 2 = z from rfl]
  linear_combination ga a z x * (E2 - 4*a*E1)
lemma green_pp {a} (ha : 0 < a) (κ s z) {g} (hg : Trial g) :
    form₁ (fun _ => κ) (pp s a z 1 0) g = ∫ x, pp s a z (a*(2*(am s : ℝ)+3)+κ) (-2*a^2) x * g x := by
  obtain ⟨L, h2, h1, e⟩ : ∃ L : Space →L[ℝ] ℂ, L (unit 2) = 0 ∧ L (unit 0) ^ 2 + L (unit 1) ^ 2 = 0 ∧ ∀ x, mo (s-8) (8-s) x = L x ^ am s := by
    let L : Space →L[ℝ] ℂ := (EuclideanSpace.proj 0).smulRight 1 + (EuclideanSpace.proj 1).smulRight Complex.I
    have l (x) : L x = W x := rfl
    rcases le_total 8 s with h | h
    --> h : 8 ≤ s
    · refine ⟨L, ?_⟩; /-> ⊢ L (unit 2) = 0 ∧ L (unit 0) ^ 2 + L (unit 1) ^ 2 = 0 ∧ ∀ (x : Space), mo (s - 8) (8 - s) x = L x ^ am s -/ simp [l, W, unit, mo, am, h]
    --> h : s ≤ 8
    · refine ⟨Complex.conjCLE.toContinuousLinearMap.comp L, ?_⟩; /-> ⊢ (↑Complex.conjCLE ∘SL L) (unit 2) = 0 ∧ (↑Complex.conjCLE ∘SL L) (unit 0) ^ 2 + (↑Complex.conjCLE ∘SL L) (unit 1) ^ 2 = 0 ∧ ∀ (x : Space), mo (s - 8) (8 - s) x = (↑Complex.conjCLE ∘SL L) x ^ am s -/ simp [l, W, unit, mo, am, h]
  have p : pp s a z 1 0 = fun x => hc (L x ^ am s) * ga a z x := by ext; /-> x✝ : Space  ⊢ pp s a z 1 0 x✝ = hc (L x✝ ^ am s) * ga a z x✝ -/ simp [pp, hm, e]
  refine green₁ [] (by fun_prop) (trial_pp ha ..) hg (trial_pp ha ..).rapid.weight (fun x _ => ?_) fun x _ => ?_
  --> x : Space;  x✝ : x ∉ []  ⊢ ContDiffAt ℝ 2 (pp s a z 1 0) x
  · rw [p]; /-> ⊢ ContDiffAt ℝ 2 (fun x => hc (L x ^ am s) * ga a z x) x -/ exact (ContDiff.mul (by fun_prop) (contDiff_const.mul ((contDiff_id.sub contDiff_const).norm_sq ℝ)).exp).contDiffAt
  --> x : Space;  x✝ : x ∉ []
  --> ⊢ -lap (pp s a z 1 0) x / 2 + κ * pp s a z 1 0 x = pp s a z (a * (2 * ↑(am s) + 3) + κ) (-2 * a ^ 2) x
  · rw [p, lap_lin L h2 h1]; simp only [pp, hm, e]; /-> ⊢ -((4 * a ^ 2 * ‖x - ax z‖ ^ 2 - 2 * a * (2 * ↑(am s) + 3)) * (hc (L x ^ am s) * ga a z x)) / 2 + κ * (hc (L x ^ am s) * ga a z x) = hc (L x ^ am s) * ((a * (2 * ↑(am s) + 3) + κ + -2 * a ^ 2 * ‖x - ax z‖ ^ 2) * ga a z x) -/ ring
def bq (n : ℕ) (M : ℕ → ℕ → ℝ) (x y : ℕ → ℝ) := ∑ i ∈ range n, ∑ j ∈ range n, x i * M i j * y j
def vm (k : ℕ) (x : ℕ → ℝ) (U : ℕ → ℕ → ℝ) (i : ℕ) := ∑ v ∈ range k, x v * U v i
lemma vm_dot (n k x U) (y : ℕ → ℝ) : ∑ i ∈ range n, vm k x U i * y i = ∑ v ∈ range k, x v * ∑ i ∈ range n, U v i * y i := by
  simp only [vm, sum_mul, mul_sum, mul_assoc]; exact sum_comm
lemma bq_vm (n k M x U F) : bq n M (vm k x U) (vm k x F) = quad k (fun v w => ∑ i ∈ range n, U v i * ∑ j ∈ range n, F w j * M i j) x := by
  simp only [bq, quad, mul_assoc, ← mul_sum]
  --> ⊢ ∑ x_1 ∈ range n, vm k x U x_1 * ∑ i ∈ range n, M x_1 i * vm k x F i = ∑ x_1 ∈ range k, x x_1 * ∑ i ∈ range k, (∑ i_1 ∈ range n, U x_1 i_1 * ∑ j ∈ range n, F i j * M i_1 j) * x i
  rw [vm_dot]; congr! 2
  --> a✝ : x✝ ∈ range k
  --> ⊢ ∑ i ∈ range n, U x✝ i * ∑ i_1 ∈ range n, M i i_1 * vm k x F i_1 = ∑ i ∈ range k, (∑ i_1 ∈ range n, U x✝ i_1 * ∑ j ∈ range n, F i j * M i_1 j) * x i
  simp only [mul_comm (M _ _), vm_dot]
  --> ⊢ ∑ x_1 ∈ range n, U x✝ x_1 * ∑ v ∈ range k, x v * ∑ i ∈ range n, F v i * M x_1 i = …
  simp only [mul_sum, sum_mul]; rw [sum_comm]; congr! 3; /-> a✝³ : x✝³ ∈ range k;  a✝² : x✝² ∈ range k;  a✝¹ : x✝¹ ∈ range n;  a✝ : x✝ ∈ range n  ⊢ U x✝³ x✝¹ * (x x✝² * (F x✝² x✝ * M x✝¹ x✝)) = U x✝³ x✝¹ * (F x✝² x✝ * M x✝¹ x✝) * x x✝² -/ ring
def cmb (n : ℕ → ℕ) (f : ℕ → ℕ → Space → ℝ) (c : ℕ → ℕ → ℝ) (x : Space) := ∑ p ∈ (range 17).sigma fun s => range (n s), c p.1 p.2 * f p.1 p.2 x
lemma trial_cmb {f} (h : ∀ s i, Trial (f s i)) (n c) : Trial (cmb n f c) := by unfold cmb; /-> ⊢ Trial fun x => ∑ p ∈ (range 17).sigma fun s => range (n s), c p.fst p.snd * f p.fst p.snd x -/ fun_prop
lemma int_cmb {f g} (h : ∀ s i, Trial (f s i)) (hg : Weight g) (n c) : ∫ x, cmb n f c x * g x = ∑ s ∈ range 17, ∑ i ∈ range (n s), c s i * ∫ x, f s i x * g x := by
  simp only [cmb, sum_mul, mul_assoc]
  --> ⊢ ∫ (x : Space), ∑ x_1 ∈ (range 17).sigma fun s => range (n s), c x_1.fst x_1.snd * (f x_1.fst x_1.snd x * g x) = …
  rw [integral_finsetSum _ fun p _ => by have := h p.1 p.2; fun_prop, sum_sigma]; /-> ⊢ ∑ a ∈ range 17, ∑ s ∈ range (n a), ∫ (a_1 : Space), c ⟨a, s⟩.fst ⟨a, s⟩.snd * (f ⟨a, s⟩.fst ⟨a, s⟩.snd a_1 * g a_1) = … -/ simp only [integral_const_mul]
lemma Iw_cmb {w f g} (hw : Weight w) (hf : ∀ s i, Trial (f s i)) (hg : ∀ s i, Trial (g s i)) {M : ℕ → ℕ → ℕ → ℕ → ℝ}
    (h : ∀ s t i j, Iw w (f s i) (g t j) = if s = t then M s t i j else 0) (n c d) :
    Iw w (cmb n f c) (cmb n g d) = ∑ s ∈ range 17, bq (n s) (M s s) (c s) (d s) := by
  have := trial_cmb hg n d
  --> this : Trial (cmb n g d)
  simp only [Iw, mul_left_comm (w _)]
  --> ⊢ ∫ (x : Space), cmb n f c x * (w x * cmb n g d x) = ∑ s ∈ range 17, bq (n s) (M s s) (c s) (d s)
  rw [int_cmb hf (by fun_prop)]
  --> ⊢ ∑ s ∈ range 17, ∑ i ∈ range (n s), c s i * ∫ (x : Space), f s i x * (w x * cmb n g d x) = …
  refine sum_congr rfl fun s hs => sum_congr rfl fun i _ => ?_
  --> s : ℕ;  hs : s ∈ range 17;  i : ℕ;  x✝ : i ∈ range (n s)
  --> ⊢ c s i * ∫ (x : Space), f s i x * (w x * cmb n g d x) = ∑ j ∈ range (n s), c s i * M s s i j * d s j
  have := hf s i
  --> this : Trial (f s i)
  have e (x) (a b : ℝ) : a * (w x * b) = b * (w x * a) := by ring
  conv_lhs => enter [2, 2, x]; rw [e]
  --> ⊢ c s i * ∫ (x : Space), cmb n g d x * (w x * f s i x) = ∑ j ∈ range (n s), c s i * M s s i j * d s j
  rw [int_cmb hg (by fun_prop)]
  --> ⊢ c s i * ∑ s_1 ∈ range 17, ∑ i_1 ∈ range (n s_1), d s_1 i_1 * ∫ (x : Space), g s_1 i_1 x * (w x * f s i x) = …
  have k (t j) : ∫ x, g t j x * (w x * f s i x) = Iw w (f s i) (g t j) := by unfold Iw; congr 1; ext; /-> x✝ : Space  ⊢ g t j x✝ * (w x✝ * f s i x✝) = w x✝ * (f s i x✝ * g t j x✝) -/ ring
  simp only [k, h, mul_ite_zero, sum_ite_irrel, sum_const_zero, sum_ite_eq, if_pos hs, mul_sum]
  --> ⊢ ∑ i_1 ∈ range (n s), c s i * (d s i_1 * M s s i i_1) = ∑ j ∈ range (n s), c s i * M s s i j * d s j
  congr! 1; /-> a✝ : x✝ ∈ range (n s)  ⊢ c s i * (d s x✝ * M s s i x✝) = c s i * M s s i x✝ * d s x✝ -/ ring
def QQ (κ l c : ℝ) (f g : Space → ℝ) := form₁ (fun _ => κ) f g - l * Iw (ii c) f g
lemma form_QQ (κ l c) : IsForm Trial (QQ κ l c) := (isL2Form_form₁ (by fun_prop)).toIsForm.sub ((isForm_potential (w_ii c)).mul l)
lemma QQ_self (κ l c) {f} (hf : Trial f) : QQ κ l c f f = (∫ x, gradSq f x) / 2 + κ * (∫ x, f x ^ 2) - l * Iw (ii c) f f := by
  rw [QQ, form₁_self (by fun_prop) hf, integral_const_mul]
lemma QQ_index {k : ℝ} (hk : 0 < k) (c) : IndexLE Trial (fun f => QQ (k^2/2) (8*k) c f f) 140 := by
  have h : FewBelow Test (form₁ fun x => -(k * ((7:ℕ) + 1)) / ‖x - ax c‖) (-(k^2/2)) 140 := by
    refine (isL2Form_form₁ (by fun_prop)).test.fewBelow (hydrogenShells 7) (fun q x => sturmian k q (x - ax c) / ‖x - ax c‖) (fun q hq => ?_) (by decide +kernel) fun f hf h => ?_
    --> q : ℕ × ℤ × ℕ;  hq : q ∈ hydrogenShells 7
    --> ⊢ MemLp (fun x => sturmian k q (x - ax c) / ‖x - ax c‖) 2 volume
    · have := trial_sturmian hk hq; /-> this : Trial (sturmian k q) -/ exact Decays₂.memLp (by fun_prop)
    --> f : Space → ℝ;  hf : Test f
    --> h : ∀ a ∈ hydrogenShells 7, ∫ (x : Space), sturmian k a (x - ax c) / ‖x - ax c‖ * f x = 0
    --> ⊢ -(k ^ 2 / 2) * ∫ (x : Space), f x ^ 2 ≤ form₁ (fun x => -(k * (↑7 + 1)) / ‖x - ax c‖) f f
    · have := sturmian_shells hk (ax c) 7 hf
      --> this : (-(k ^ 2 / 2) * ∫ (x : Space), f x ^ 2) - ∑ q ∈ hydrogenShells 7, k * (↑7 - ↑q.1 - ↑q.2.2) * (∫ (x : Space), sturmian k q (x - ax c) / ‖x - ax c‖ * f x) ^ 2 ≤ form₁ (fun x => -(k * (↑7 + 1)) / ‖x - ax c‖) f f
      rwa [sum_eq_zero fun q hq => by rw [h q hq]; simp, sub_zero] at this
  refine (fewBelow_trial (by fun_prop) h).mono fun f hf => ⟨hf, fun h => h.trans_eq ?_⟩
  --> f : Space → ℝ;  hf : Trial f
  --> h : 0 ≤ form₁ (fun x => -(k * (↑7 + 1)) / ‖x - ax c‖) f f - -(k ^ 2 / 2) * ∫ (x : Space), f x ^ 2
  --> ⊢ form₁ (fun x => -(k * (↑7 + 1)) / ‖x - ax c‖) f f - -(k ^ 2 / 2) * ∫ (x : Space), f x ^ 2 = QQ (k ^ 2 / 2) (8 * k) c f f
  rw [QQ_self _ _ _ hf, form₁_self (by fun_prop) hf]
  --> ⊢ ((∫ (x : Space), gradSq f x) / 2 + ∫ (x : Space), -(k * (↑7 + 1)) / ‖x - ax c‖ * f x ^ 2) - … = ((∫ (x : Space), gradSq f x) / 2 + k ^ 2 / 2 * ∫ (x : Space), f x ^ 2) - 8 * k * Iw (ii c) f f
  have : ∫ x, -(k * ((7:ℕ) + 1)) / ‖x - ax c‖ * f x ^ 2 = -(8*k) * Iw (ii c) f f := by
    rw [Iw, ← integral_const_mul]; congr 1; ext; unfold ii; push_cast; /-> x✝ : Space  ⊢ -(k * (7 + 1)) / ‖x✝ - ax c‖ * f x✝ ^ 2 = -(8 * k) * (‖x✝ - ax c‖⁻¹ * (f x✝ * f x✝)) -/ ring
  rw [this]; /-> ⊢ (∫ (x : Space), gradSq f x) / 2 + -(8 * k) * Iw (ii c) f f - … = … -/ ring
lemma exists_shift {q} (h : IndexLE (Trial (E := Space)) q 140) {n : ℕ → ℕ} (hn : ∑ s ∈ range 17, n s = 140) {u} (hu : ∀ s i, Trial (u s i))
    (neg : ∀ c, q (cmb n u c) ≤ -∑ s ∈ range 17, ∑ i ∈ range (n s), 0.0001 * c s i ^ 2) {f} (hf : Trial f) : ∃ c, 0 ≤ q (f - cmb n u c) := by
  obtain ⟨l, hl⟩ := h
  --> l : (Space → ℝ) →ₗ[ℝ] Fin 140 → ℝ;  hl : ∀ (f : Space → ℝ), Trial f → l f = 0 → 0 ≤ q f
  obtain ⟨S, hS⟩ : ∃ S, S = (range 17).sigma fun s => range (n s) := ⟨_, rfl⟩
  let L := Fintype.linearCombination ℝ fun p : S => u p.1.1 p.1.2
  let E (c : S → ℝ) (s i : ℕ) := if h : ⟨s, i⟩ ∈ S then c ⟨_, h⟩ else 0
  have e (c) : cmb n u (E c) = L c := by
    ext x; rw [cmb, ← hS, ← sum_coe_sort]; /-> x : Space  ⊢ ∑ i, E c (↑i).fst (↑i).snd * u (↑i).fst (↑i).snd x = L c x -/ simp [L, E, Fintype.linearCombination_apply]
  have i : Function.Injective (l ∘ₗ L) := (injective_iff_map_eq_zero _).2 fun c hc => by
    --> c : ↥S → ℝ;  hc : (l ∘ₗ L) c = 0  ⊢ c = 0
    have := (hl _ (trial_cmb hu n (E c)) (by rwa [e])).trans (neg _)
    --> this : 0 ≤ -∑ s ∈ range 17, ∑ i ∈ range (n s), 1e-4 * E c s i ^ 2
    rw [sum_sigma', ← hS] at this
    --> this : 0 ≤ -∑ x ∈ S, 1e-4 * E c x.fst x.snd ^ 2
    ext p
    --> p : ↥S  ⊢ c p = 0 p
    have := (sum_eq_zero_iff_of_nonneg fun _ _ => by positivity).1 (le_antisymm (neg_nonneg.1 this) (by positivity)) p p.2
    --> this : 1e-4 * E c (↑p).fst (↑p).snd ^ 2 = 0
    norm_num [E] at this; /-> this : c p = 0 -/ exact this
  obtain ⟨c, hc⟩ := (LinearMap.injective_iff_surjective_of_finrank_eq_finrank (by simp only [Module.finrank_fintype_fun_eq_card, Fintype.card_coe]; rw [hS, card_sigma]; simpa using hn)).1 i (l f)
  --> c : ↥S → ℝ;  hc : (l ∘ₗ L) c = l f
  exact ⟨E c, hl _ (hf.sub (trial_cmb hu _ _)) (by rw [map_sub, e, ← hc]; /-> ⊢ (l ∘ₗ L) c - l (L c) = 0 -/ simp)⟩
lemma piece_ineq {κ l c δ : ℝ} (hδ : 0 < δ) {f u A F} (hf : Trial f) (hu : Trial u) (hA : Trial A) (hF : Trial F)
    (g : ∀ g, Trial g → form₁ (fun _ => κ) u g = ∫ x, A x * g x) (h : 0 ≤ QQ κ l c (f - u) (f - u)) :
    2 * (∫ x, F x * f x) - (QQ κ l c u u + (Iw (ri c) A A - 2 * Iw (ri c) A F + Iw (ri c) F F - 2*l * Iw (fun _ => 1) A u
      + 2*l * Iw (fun _ => 1) u F + l^2 * Iw (ii c) u u) / δ) ≤ QQ κ (l-δ) c f f := by
  have Q := form_QQ κ l c
  --> Q : IsForm Trial (QQ κ l c)
  have t := Q.closed (-1) u f hu hf
  --> t : Trial (-1 • u + f)
  rw [show f - u = (-1:ℝ) • u + f by module, Q.linear _ t _ _ _ hu hf, Q.symm _ _ t hu, Q.symm _ _ t hf, Q.linear _ hu _ _ _ hu hf, Q.linear _ hf _ _ _ hu hf, Q.symm _ _ hf hu] at h
  --> h : 0 ≤ -1 * (-1 * QQ κ l c u u + QQ κ l c u f) + (-1 * QQ κ l c u f + QQ κ l c f f)
  have p : 0 ≤ δ * Iw (ii c) f f + 2 * ((∫ x, A x * f x) - l * Iw (ii c) u f - ∫ x, F x * f x) + δ⁻¹ * (Iw (ri c) A A - 2 * Iw (ri c) A F + Iw (ri c) F F - 2*l * Iw (fun _ => 1) A u
      + 2*l * Iw (fun _ => 1) u F + l^2 * Iw (ii c) u u) := by
    unfold Iw
    simp (disch := fun_prop) only [← integral_const_mul, ← integral_add, ← integral_sub]
    --> ⊢ 0 ≤ ∫ (a : Space), δ * (ii c a * (f a * f a)) + 2 * (A a * f a - l * (ii c a * (u a * f a)) - F a * f a) + δ⁻¹ * (ri c a * (A a * A a) - 2 * (ri c a * (A a * F a)) + ri c a * (F a * F a) - 2 * l * (1 * (A a * u a)) + 2 * l * (1 * (u a * F a)) + l ^ 2 * (ii c a * (u a * u a)))
    refine integral_nonneg_of_ae ?_
    --> ⊢ 0 ≤ᵐ[volume] fun a => …
    filter_upwards [volume.ae_ne (ax c)] with x hx
    --> x : Space;  hx : x ≠ ax c
    --> ⊢ 0 x ≤ δ * (ii c x * (f x * f x)) + 2 * (A x * f x - l * (ii c x * (u x * f x)) - F x * f x) + δ⁻¹ * (ri c x * (A x * A x) - 2 * (ri c x * (A x * F x)) + ri c x * (F x * F x) - 2 * l * (1 * (A x * u x)) + 2 * l * (1 * (u x * F x)) + l ^ 2 * (ii c x * (u x * u x)))
    have r : 0 < ‖x - ax c‖ := norm_sub_pos_iff.2 hx
    refine le_of_le_of_eq (show (0:ℝ) ≤ (δ * f x + ‖x - ax c‖ * (A x - F x) - l * u x)^2 / (δ * ‖x - ax c‖) by positivity) ?_
    --> ⊢ (δ * f x + ‖x - ax c‖ * (A x - F x) - l * u x) ^ 2 / (δ * ‖x - ax c‖) = …
    simp only [ii, ri]; field_simp; /-> ⊢ … = δ * f x * (δ * f x + 2 * (‖x - ax c‖ * A x - l * u x - ‖x - ax c‖ * F x)) + (‖x - ax c‖ * (‖x - ax c‖ * (A x * (A x - F x * 2) + F x ^ 2) - A x * l * u x * 2 + F x * l * u x * 2) + l ^ 2 * u x ^ 2) -/ ring
  --> p : 0 ≤ δ * Iw (ii c) f f + 2 * ((∫ (x : Space), A x * f x) - l * Iw (ii c) u f - ∫ (x : Space), F x * f x) + δ⁻¹ * (Iw (ri c) A A - 2 * Iw (ri c) A F + Iw (ri c) F F - 2 * l * Iw (fun x => 1) A u + 2 * l * Iw (fun x => 1) u F + l ^ 2 * Iw (ii c) u u)
  simp only [QQ, g f hf] at h ⊢
  --> h : 0 ≤ -1 * (-1 * (form₁ (fun x => κ) u u - l * Iw (ii c) u u) + ((∫ (x : Space), A x * f x) - l * Iw (ii c) u f)) + (-1 * ((∫ (x : Space), A x * f x) - l * Iw (ii c) u f) + (form₁ (fun x => κ) f f - l * Iw (ii c) f f))
  --> ⊢ (2 * ∫ (x : Space), F x * f x) - (form₁ (fun x => κ) u u - l * Iw (ii c) u u + …) ≤ form₁ (fun x => κ) f f - (l - δ) * Iw (ii c) f f
  linear_combination h + p
lemma quad_pad {n k : ℕ} (M : ℕ → ℕ → ℝ) (x) : quad (n+k) (fun i j => if i < n ∧ j < n then M i j else 0) x = quad n M x := by
  simp only [quad, sum_range_add]; simp
  exact sum_congr rfl fun i hi => sum_congr rfl fun j hj => by simp_all
lemma quad_cv {n M x y} (h : ∀ i < n, x i = y i) : quad n M x = quad n M y :=
  sum_congr rfl fun i hi => sum_congr rfl fun j hj => by rw [h i (mem_range.1 hi), h j (mem_range.1 hj)]
theorem piece {k δ c : ℝ} (hk : 0 < k) (hδ : 0 < δ) (n nk : ℕ → ℕ) (a z al be : ℕ → ℕ → ℝ) (ha : ∀ s i, 0 < a s i)
    (O U P F Q N1 N2 N3 MA : ℕ → ℕ → ℕ → ℝ) (hn : ∑ s ∈ range 17, nk s = 140)
    (e1 : al = fun s i => a s i * (2*(am s : ℝ)+3) + k^2/2) (e2 : be = fun s i => -2 * a s i ^ 2)
    (eF : ∀ s v i, F s v i = vm (n s) (P s v) (O s) i)
    (eQ : ∀ s i j, Q s i j = obS (am s) (a s i) (z s i) (a s j) (z s j) (al s i) (be s i) - 8*k * obI (am s) c (a s i) (z s i) (a s j) (z s j))
    (n1 : ∀ s i j, N1 s i j = Q s i j + (obR 3 (am s) c (a s i) (z s i) (a s j) (z s j) (al s i) (be s i) (al s j) (be s j) - 8*k * (Q s i j + obS (am s) (a s i) (z s i) (a s j) (z s j) (al s i) (be s i))) / δ)
    (n2 : ∀ s i j, N2 s i j = 2 * (8*k * obS (am s) (a s i) (z s i) (a s j) (z s j) 1 0 - obR 2 (am s) c (a s i) (z s i) (a s j) (z s j) (al s i) (be s i) 1 0) / δ)
    (n3 : ∀ s i j, N3 s i j = obR 1 (am s) c (a s i) (z s i) (a s j) (z s j) 1 0 1 0 / δ)
    (neg : ∀ s < 17, psd (nk s) fun v w => -(∑ i ∈ range (n s), U s (n s + v) i * ∑ j ∈ range (n s), U s (n s + w) j * Q s i j) - if v = w then 0.0001 else 0)
    (pos : ∀ s < 17, psd (n s + nk s) fun v w => (if w < n s then 2 * P s v w else 0) - (if v < n s ∧ w < n s then MA s v w else 0) -
      ∑ i ∈ range (n s), (U s v i * (∑ j ∈ range (n s), (U s w j * N1 s i j + F s w j * N2 s i j)) + F s v i * ∑ j ∈ range (n s), F s w j * N3 s i j))
    {f} (hf : Trial f) : ∑ s ∈ range 17, quad (n s) (MA s) (fun v => ∑ i ∈ range (n s), O s v i * ∫ x, pp s (a s i) (z s i) 1 0 x * f x) ≤ QQ (k^2/2) (8*k-δ) c f f := by
  let e s i := pp s (a s i) (z s i) 1 0
  let A s i := pp s (a s i) (z s i) (al s i) (be s i)
  have te (s i) : Trial (e s i) := trial_pp (ha s i) ..
  have tA (s i) : Trial (A s i) := trial_pp (ha s i) ..
  have gr (u g) (hg : Trial g) : form₁ (fun _ => k^2/2) (cmb n e u) g = ∫ x, cmb n A u x * g x := by
    rw [int_cmb tA hg.rapid.weight]; unfold cmb
    --> ⊢ form₁ (fun x => k ^ 2 / 2) (fun x => ∑ p ∈ (range 17).sigma fun s => range (n s), u p.fst p.snd * e p.fst p.snd x) g = ∑ s ∈ range 17, ∑ i ∈ range (n s), u s i * ∫ (x : Space), A s i x * g x
    rw [form₁_sum (by fun_prop) _ _ (fun _ _ => te _ _) hg, sum_sigma]
    --> ⊢ ∑ a ∈ range 17, ∑ s ∈ range (n a), u ⟨a, s⟩.fst ⟨a, s⟩.snd * form₁ (fun x => k ^ 2 / 2) (e ⟨a, s⟩.fst ⟨a, s⟩.snd) g = …
    simp only [e, A, e1, e2, green_pp (ha _ _) _ _ _ hg]
  --> gr : ∀ (u : ℕ → ℕ → ℝ) (g : Space → ℝ), Trial g → form₁ (fun x => k ^ 2 / 2) (cmb n e u) g = ∫ (x : Space), cmb n A u x * g x
  have i1 := Iw_cmb (by fun_prop) tA te (fun s t i j => Iw_S (ha s i) (ha t j) ..) n
  --> i1 : ∀ (c d : ℕ → ℕ → ℝ), Iw (fun x => 1) (cmb n A c) (cmb n e d) = ∑ s ∈ range 17, bq (n s) (fun i j => obS (am s) (a s i) (z s i) (a s j) (z s j) (al s i) (be s i)) (c s) (d s)
  have i2 := Iw_cmb (by fun_prop) te te (fun s t i j => Iw_S (ha s i) (ha t j) ..) n
  --> i2 : ∀ (c d : ℕ → ℕ → ℝ), Iw (fun x => 1) (cmb n e c) (cmb n e d) = ∑ s ∈ range 17, bq (n s) (fun i j => obS (am s) (a s i) (z s i) (a s j) (z s j) 1 0) (c s) (d s)
  have i3 := Iw_cmb (w_ii c) te te (fun s t i j => Iw_I (ha s i) (ha t j) ..) n
  --> i3 : ∀ (c_1 d : ℕ → ℕ → ℝ), Iw (ii c) (cmb n e c_1) (cmb n e d) = ∑ s ∈ range 17, bq (n s) (fun i j => obI (am s) c (a s i) (z s i) (a s j) (z s j)) (c_1 s) (d s)
  have i4 := Iw_cmb (w_ri c) tA tA (fun s t i j => Iw_R (ha s i) (ha t j) 3 _ _ _ _ _ _ _ _ _ (by simp)) n
  --> i4 : ∀ (c_1 d : ℕ → ℕ → ℝ), Iw (ri c) (cmb n A c_1) (cmb n A d) = ∑ s ∈ range 17, bq (n s) (fun i j => obR 3 (am s) c (a s i) (z s i) (a s j) (z s j) (al s i) (be s i) (al s j) (be s j)) (c_1 s) (d s)
  have i5 := Iw_cmb (w_ri c) tA te (fun s t i j => Iw_R (ha s i) (ha t j) 2 _ _ _ _ _ _ _ _ _ (by simp)) n
  --> i5 : ∀ (c_1 d : ℕ → ℕ → ℝ), Iw (ri c) (cmb n A c_1) (cmb n e d) = ∑ s ∈ range 17, bq (n s) (fun i j => obR 2 (am s) c (a s i) (z s i) (a s j) (z s j) (al s i) (be s i) 1 0) (c_1 s) (d s)
  have i6 := Iw_cmb (w_ri c) te te (fun s t i j => Iw_R (ha s i) (ha t j) 1 _ _ _ _ _ _ _ _ _ (by simp)) n
  --> i6 : ∀ (c_1 d : ℕ → ℕ → ℝ), Iw (ri c) (cmb n e c_1) (cmb n e d) = ∑ s ∈ range 17, bq (n s) (fun i j => obR 1 (am s) c (a s i) (z s i) (a s j) (z s j) 1 0 1 0) (c_1 s) (d s)
  have iQ (u) : QQ (k^2/2) (8*k) c (cmb n e u) (cmb n e u) = ∑ s ∈ range 17, bq (n s) (Q s) (u s) (u s) := by
    have := i1 u u; simp only [Iw, one_mul] at this
    --> this : ∫ (x : Space), cmb n A u x * cmb n e u x = ∑ s ∈ range 17, bq (n s) (fun i j => obS (am s) (a s i) (z s i) (a s j) (z s j) (al s i) (be s i)) (u s) (u s)
    rw [QQ, gr _ _ (trial_cmb te ..), this, i3]
    --> ⊢ ∑ s ∈ range 17, bq (n s) (fun i j => obS (am s) (a s i) (z s i) (a s j) (z s j) (al s i) (be s i)) (u s) (u s) - 8 * k * ∑ s ∈ range 17, bq (n s) (fun i j => obI (am s) c (a s i) (z s i) (a s j) (z s j)) (u s) (u s) = …
    simp only [bq, eQ, mul_sum, ← sum_sub_distrib]
    exact sum_congr rfl fun _ _ => sum_congr rfl fun _ _ => sum_congr rfl fun _ _ => by ring
  let y s v := ∑ i ∈ range (n s), O s v i * ∫ x, e s i x * f x
  let ng s v x := ∑ i ∈ range (n s), U s (n s + v) i * e s i x
  have en (d) : cmb nk ng d = cmb n e fun s => vm (nk s) (d s) fun v => U s (n s + v) := by
    ext x; /-> x : Space  ⊢ cmb nk ng d x = cmb n e (fun s => vm (nk s) (d s) fun v => U s (n s + v)) x -/ simp only [cmb, sum_sigma, vm_dot, ng]
  obtain ⟨d, hd⟩ := exists_shift (QQ_index hk c) hn (u := ng) (fun s i => by unfold ng; clear_value e; fun_prop) (fun d => by
    --> d : ℕ → ℕ → ℝ
    --> ⊢ QQ (k ^ 2 / 2) (8 * k) c (cmb nk ng d) (cmb nk ng d) ≤ -∑ s ∈ range 17, ∑ i ∈ range (nk s), 1e-4 * d s i ^ 2
    rw [en, iQ, ← sum_neg_distrib]; refine sum_le_sum fun s hs => ?_
    --> s : ℕ;  hs : s ∈ range 17
    --> ⊢ bq (n s) (Q s) (vm (nk s) (d s) fun v => U s (n s + v)) (vm (nk s) (d s) fun v => U s (n s + v)) ≤ -…
    have := quad_le (neg s (mem_range.1 hs)) (d s)
    --> this : quad (nk s) (fun i j => if i = j then 1e-4 else 0) (d s) ≤ quad (nk s) (fun i j => -∑ i_1 ∈ range (n s), U s (n s + i) i_1 * ∑ j_1 ∈ range (n s), U s (n s + j) j_1 * Q s i_1 j_1) (d s)
    rw [quad_neg, quad_diagonal] at this; rw [bq_vm]; linarith) (hf.sub (trial_cmb te n fun s => vm (n s) (y s) (U s)))
  --> d : ℕ → ℕ → ℝ
  --> hd : 0 ≤ QQ (k ^ 2 / 2) (8 * k) c ((fun x => f x - cmb n e (fun s => vm (n s) (y s) (U s)) x) - cmb nk ng d) ((fun x => f x - cmb n e (fun s => vm (n s) (y s) (U s)) x) - cmb nk ng d)
  let X s v := if v < n s then y s v else d s (v - n s)
  have eX : (fun x => f x - cmb n e (fun s => vm (n s) (y s) (U s)) x) - cmb nk ng d = f - cmb n e fun s => vm (n s + nk s) (X s) (U s) := by
    rw [en]; ext x; simp only [Pi.sub_apply, cmb, sub_sub, ← sum_add_distrib, ← add_mul, vm, sum_range_add]
    --> x : Space  ⊢ (long)
    refine congrArg _ (sum_congr rfl fun p _ => congrArg (· * _) (congrArg₂ _ (sum_congr rfl fun v hv => ?_) (by simp [X])))
    --> p : (_ : ℕ) × ℕ;  x✝ : p ∈ (range 17).sigma fun s => range (n s);  v : ℕ;  hv : v ∈ range (n p.fst)
    --> ⊢ y p.fst v * U p.fst v p.snd = X p.fst v * U p.fst v p.snd
    simp only [X, if_pos (mem_range.1 hv)]
  rw [eX] at hd
  --> hd : 0 ≤ QQ (k ^ 2 / 2) (8 * k) c (f - cmb n e fun s => vm (n s + nk s) (X s) (U s)) (f - cmb n e fun s => vm (n s + nk s) (X s) (U s))
  refine le_trans ?_ (piece_ineq hδ hf (trial_cmb te ..) (trial_cmb tA ..) (trial_cmb te n fun s => vm (n s + nk s) (X s) (F s)) (gr _) hd)
  rw [iQ, i1, i2, i3, i4, i5, i6, int_cmb te hf.rapid.weight]
  simp only [mul_sum (range 17), sum_div, ← sum_add_distrib, ← sum_sub_distrib]
  refine sum_le_sum fun s hs => ?_
  --> s : ℕ;  hs : s ∈ range 17  ⊢ (long)
  have p := quad_nonneg (pos s (mem_range.1 hs)) (X s)
  --> p : 0 ≤ quad (n s + nk s) (fun v w => ((if w < n s then 2 * P s v w else 0) - if v < n s ∧ w < n s then MA s v w else 0) - ∑ i ∈ range (n s), (U s v i * ∑ j ∈ range (n s), (U s w j * N1 s i j + F s w j * N2 s i j) + F s v i * ∑ j ∈ range (n s), F s w j * N3 s i j)) (X s)
  --> ⊢ (long)
  simp only [sum_add_distrib, mul_add, quad_sub, quad_add, ← bq_vm, quad_pad] at p
  --> p : 0 ≤ quad (n s + nk s) (fun i j => if j < n s then 2 * P s i j else 0) (X s) - quad (n s) (MA s) (X s) - (bq (n s) (N1 s) (vm (n s + nk s) (X s) (U s)) (vm (n s + nk s) (X s) (U s)) + bq (n s) (N2 s) (vm (n s + nk s) (X s) (U s)) (vm (n s + nk s) (X s) (F s)) + bq (n s) (N3 s) (vm (n s + nk s) (X s) (F s)) (vm (n s + nk s) (X s) (F s)))
  --> ⊢ (long)
  rw [quad_cv (M := MA s) (y := y s) fun i hi => if_pos hi] at p
  --> p : 0 ≤ … - quad (n s) (MA s) (y s) - …  ⊢ (long)
  have l : quad (n s + nk s) (fun v w => if w < n s then 2 * P s v w else 0) (X s) = 2 * ∑ i ∈ range (n s), vm (n s + nk s) (X s) (F s) i * ∫ x, e s i x * f x := by
    rw [vm_dot, quad, mul_sum]; refine sum_congr rfl fun v _ => ?_
    --> v : ℕ;  x✝ : v ∈ range (n s + nk s)
    --> ⊢ ∑ j ∈ range (n s + nk s), (X s v * if j < n s then 2 * P s v j else 0) * X s j = 2 * (X s v * ∑ i ∈ range (n s), F s v i * ∫ (x : Space), e s i x * f x)
    simp only [eF, vm_dot]
    --> ⊢ … = 2 * (X s v * ∑ v_1 ∈ range (n s), P s v v_1 * ∑ i ∈ range (n s), O s v_1 i * ∫ (x : Space), e s i x * f x)
    rw [sum_eq_inter (Nat.le_add_right _ _) fun i h _ => by simp [h.not_gt], mul_sum, mul_sum]
    --> ⊢ ∑ i ∈ range (n s), (X s v * if i < n s then 2 * P s v i else 0) * X s i = ∑ i ∈ range (n s), 2 * (X s v * (P s v i * ∑ i_1 ∈ range (n s), O s i i_1 * ∫ (x : Space), e s i_1 x * f x))
    refine sum_congr rfl fun w hw => ?_
    --> w : ℕ;  hw : w ∈ range (n s)
    --> ⊢ (X s v * if w < n s then 2 * P s v w else 0) * X s w = 2 * (X s v * (P s v w * ∑ i ∈ range (n s), O s w i * ∫ (x : Space), e s i x * f x))
    simp only [X, if_pos (mem_range.1 hw), y]; /-> ⊢ (if v < n s then ∑ i ∈ range (n s), O s v i * ∫ (x : Space), e s i x * f x else d s (v - n s)) * (2 * P s v w) * … = 2 * ((if v < n s then ∑ i ∈ range (n s), O s v i * ∫ (x : Space), e s i x * f x else d s (v - n s)) * (P s v w * ∑ i ∈ range (n s), O s w i * ∫ (x : Space), e s i x * f x)) -/ ring
  rw [l, sub_right_comm, sub_nonneg] at p
  --> p : quad (n s) (MA s) (y s) ≤ (2 * ∑ i ∈ range (n s), vm (n s + nk s) (X s) (F s) i * ∫ (x : Space), e s i x * f x) - …
  --> ⊢ (long)
  refine p.trans_eq (congrArg _ ?_)
  simp only [bq, n1, n2, n3, eQ, mul_sum, sum_div, ← sum_add_distrib, ← sum_sub_distrib]; sc; /-> x✝² : x✝³ ∈ range (n s);  x✝ : x✝¹ ∈ range (n s)  ⊢ (long) -/ ring
end BH
end
end

-- Module Sos
section
set_option maxHeartbeats 400000
noncomputable section
namespace BH
open QM Finset Numerics SpinOrbitals
abbrev T2 := ℕ → ℕ → ℝ
abbrev T4 := ℕ → ℕ → ℕ → ℕ → ℝ
def PK (F : T4) := PosKernel fun x y : ℕ × ℕ => F x.1 x.2 y.1 y.2
structure Rep (M : ℕ) (N : ℝ) (g : T2) (D : T4) : Prop where
  sw : ∀ p q r s, D p q r s = D q p s r
  gs : PK fun p q r s => δ q s * g p r + D p s q r
  gt : PK fun p q r s => 3 * (δ q s * g p r) - 2 * D p s r q - D p s q r
  q : PK fun p q r s => 4 * (δ p r * δ q s) - 2 * (δ p s * δ q r) - 2 * (δ p r * g q s) - 2 * (δ q s * g p r) + δ p s * g q r + δ q r * g p s + D p q r s
  c : PosKernel fun p q => (N-1) * g p q - ∑ r ∈ range M, D p r q r
  h : PosKernel fun p q => δ 0 (p / M) * δ 0 (q / M) * (2 * δ p q * (N - ∑ r ∈ range M, g r r) - ((N-1) * g p q - ∑ r ∈ range M, D p r q r))
  n : 0 ≤ ∑ p ∈ range M, ∑ r ∈ range M, D p r p r - 2 * (N-1) * ∑ r ∈ range M, g r r + N * (N-1)
lemma pk_of {X} [Inhabited X] {K : X → X → ℝ} (s : ∀ x y, K x y = K y x) (h : ∀ n (e : ℕ → X), psd n fun i j => K (e i) (e j)) : PosKernel K :=
  ⟨s, fun n c x => by simpa [sum_range] using h n (fun i => if h : i < n then x ⟨i, h⟩ else default) (fun i => if h : i < n then c ⟨i, h⟩ else 0)⟩
lemma pk_inner {X} [Inhabited X] (v : X → Fock) : PosKernel fun x y => inner ℝ (v x) (v y) :=
  pk_of (fun _ _ => real_inner_comm _ _) fun n _ => Fock.psd_inner n _
lemma pkc {X} {K L : X → X → ℝ} (h : PosKernel K) (e : ∀ x y, L x y = K x y) : PosKernel L := by rwa [funext₂ e]
section
variable {σ ct : ℕ → ℕ} (m : SpinOrbitals σ ct)
lemma aac (p q u) : m.a p (m.c q u) = δ p q • u - m.c q (m.a p u) := m.ac p q u
lemma integr (I : Finset ℕ) (k : ℤ) (v : Fock) : 0 ≤ ∑ p ∈ I, ∑ q ∈ I, inner ℝ (m.a q (m.a p v)) (m.a q (m.a p v)) - 2 * (k-1) * ∑ p ∈ I, inner ℝ (m.a p v) (m.a p v) + k * (k-1) * inner ℝ v v := by
  induction I using Finset.induction generalizing k v with
  | empty =>
    --> ⊢ 0 ≤ ∑ p ∈ ∅, ∑ q ∈ ∅, … - 2 * (↑k - 1) * ∑ p ∈ ∅, inner ℝ ((m.a p) v) ((m.a p) v) + ↑k * (↑k - 1) * inner ℝ v v
    have : 0 ≤ k * (k-1) := by nlinarith [Int.le_self_sq k]
    simp only [sum_empty, mul_zero, sub_zero, zero_add]; /-> ⊢ 0 ≤ ↑k * (↑k - 1) * inner ℝ v v -/ exact mul_nonneg (by exact_mod_cast this) real_inner_self_nonneg
  | insert r I hr ih =>
    --> r : ℕ;  hr : r ∉ I
    --> ih : ∀ (k : ℤ) (v : Fock), 0 ≤ ∑ p ∈ I, ∑ q ∈ I, inner ℝ ((m.a q) ((m.a p) v)) ((m.a q) ((m.a p) v)) - 2 * (↑k - 1) * ∑ p ∈ I, inner ℝ ((m.a p) v) ((m.a p) v) + ↑k * (↑k - 1) * inner ℝ v v
    --> ⊢ 0 ≤ ∑ p ∈ insert r I, ∑ q ∈ insert r I, … - 2 * (↑k - 1) * ∑ p ∈ insert r I, inner ℝ ((m.a p) v) ((m.a p) v) + ↑k * (↑k - 1) * inner ℝ v v
    have a := ih (k-1) (m.a r v)
    --> a : 0 ≤ ∑ p ∈ I, ∑ q ∈ I, inner ℝ ((m.a q) ((m.a p) ((m.a r) v))) ((m.a q) ((m.a p) ((m.a r) v))) - 2 * (↑(k - 1) - 1) * ∑ p ∈ I, inner ℝ ((m.a p) ((m.a r) v)) ((m.a p) ((m.a r) v)) + ↑(k - 1) * (↑(k - 1) - 1) * inner ℝ ((m.a r) v) ((m.a r) v)
    have b := ih k (m.c r v)
    --> b : 0 ≤ ∑ p ∈ I, ∑ q ∈ I, inner ℝ ((m.a q) ((m.a p) ((m.c r) v))) ((m.a q) ((m.a p) ((m.c r) v))) - 2 * (↑k - 1) * ∑ p ∈ I, inner ℝ ((m.a p) ((m.c r) v)) ((m.a p) ((m.c r) v)) + ↑k * (↑k - 1) * inner ℝ ((m.c r) v) ((m.c r) v)
    have e (p) (hp : p ∈ I) (u) : m.a p (m.c r u) = -m.c r (m.a p u) := by
      rw [m.ac, δ, if_neg (by rintro rfl; exact hr hp)]; /-> ⊢ 0 • u - (m.c r) ((m.a p) u) = -(m.c r) ((m.a p) u) -/ simp
    have z : inner ℝ (m.a r (m.a r v)) (m.a r (m.a r v)) = 0 := by
      have := congrArg (inner ℝ (m.a r (m.a r v))) (m.aa r r v); rw [inner_neg_right] at this; /-> this : inner ℝ ((m.a r) ((m.a r) v)) ((m.a r) ((m.a r) v)) = -inner ℝ ((m.a r) ((m.a r) v)) ((m.a r) ((m.a r) v)) -/ linarith
    have d : δ r r = 1 := if_pos rfl
    have f (p) (_ : p ∈ I) (u) := m.aa r p u
    --> f : ∀ p ∈ I, ∀ (u : Fock), (m.a r) ((m.a p) u) = -(m.a p) ((m.a r) u)
    simp +contextual only [e, f, map_neg, neg_neg, inner_neg_neg, m.inner_c, d, one_mul, sum_sub_distrib] at b
    --> b : 0 ≤ ∑ x ∈ I, ∑ x_1 ∈ I, inner ℝ ((m.a x_1) ((m.a x) v)) ((m.a x_1) ((m.a x) v)) - ∑ x ∈ I, ∑ x_1 ∈ I, inner ℝ ((m.a x_1) ((m.a x) ((m.a r) v))) ((m.a x_1) ((m.a x) ((m.a r) v))) - 2 * (↑k - 1) * (∑ x ∈ I, inner ℝ ((m.a x) v) ((m.a x) v) - ∑ x ∈ I, inner ℝ ((m.a x) ((m.a r) v)) ((m.a x) ((m.a r) v))) + ↑k * (↑k - 1) * (inner ℝ v v - inner ℝ ((m.a r) v) ((m.a r) v))
    simp +contextual only [sum_insert hr, sum_add_distrib, z, f, inner_neg_neg]
    --> ⊢ 0 ≤ 0 + ∑ q ∈ I, inner ℝ ((m.a q) ((m.a r) v)) ((m.a q) ((m.a r) v)) + (∑ q ∈ I, inner ℝ ((m.a q) ((m.a r) v)) ((m.a q) ((m.a r) v)) + ∑ x ∈ I, ∑ q ∈ I, inner ℝ ((m.a q) ((m.a x) v)) ((m.a q) ((m.a x) v))) - 2 * (↑k - 1) * (inner ℝ ((m.a r) v) ((m.a r) v) + ∑ p ∈ I, inner ℝ ((m.a p) v) ((m.a p) v)) + ↑k * (↑k - 1) * inner ℝ v v
    push_cast at a; /-> a : 0 ≤ … - 2 * (↑k - 1 - 1) * … + (↑k - 1) * (↑k - 1 - 1) * inner ℝ ((m.a r) v) ((m.a r) v) -/ linarith
lemma pk_out (s) (I : Finset ℕ) (hI : ∀ r ∈ I, σ r = s) (v : ℕ → Fock) : PosKernel fun p q => inner ℝ (v p) (m.total s (v q)) - ∑ r ∈ I, inner ℝ (m.a r (v p)) (m.a r (v q)) :=
  pk_of (fun p q => by rw [← m.total_symm]; simp only [real_inner_comm]) fun n e => m.psd_outside s hI n _
end
def gS {σ ct} (m : SpinOrbitals σ ct) : T2 := fun p q => ∑ a ∈ range 2, m.γ (2*p+a) (2*q+a)
def DS {σ ct} (m : SpinOrbitals σ ct) : T4 := fun p q r s => ∑ a ∈ range 2, ∑ b ∈ range 2, m.Γ (2*p+a) (2*q+b) (2*r+a) (2*s+b)
lemma s2 {M} [AddCommMonoid M] (f : ℕ → M) : ∑ a ∈ range 2, f a = f 0 + f 1 := by simp [sum_range_succ]
lemma sum2M (M) (f : ℕ → ℝ) : ∑ p ∈ range (2*M), f p = ∑ p ∈ range M, (f (2*p+0) + f (2*p+1)) := by
  induction M with
  | zero => simp
  | succ n ih => rw [Nat.mul_succ, sum_range_add, ih, s2, sum_range_succ]
lemma rep_real {ct} (m : SpinOrbitals (· % 2) ct) (M) (hM : M ≠ 0) : Rep M (ct 0 + ct 1) (gS m) (DS m) := by
  obtain ⟨x, hx⟩ : ∃ x : ℕ → ℕ → ℕ, ∀ p a, 2*p+a = x p a := ⟨_, fun _ _ => rfl⟩
  have d0 (p q a) : δ (x p a) (x q a) = δ p q := by simp [δ, ← hx]
  have d1 (p q) : δ (x p 0) (x q 1) = 0 := if_neg (by simp only [← hx]; /-> p q : ℕ  ⊢ ¬2 * p + 0 = 2 * q + 1 -/ omega)
  have d2 (p q) : δ (x p 1) (x q 0) = 0 := if_neg (by simp only [← hx]; /-> p q : ℕ  ⊢ ¬2 * p + 1 = 2 * q + 0 -/ omega)
  have sp (p a) : x p a % 2 = a % 2 := by rw [← hx]; /-> ⊢ (2 * p + a) % 2 = a % 2 -/ omega
  have out (v : ℕ → Fock) (s) (hs : s < 2) := pk_out m s ((range M).image (x · s)) (by simp [sp, hs]) v
  --> out : ∀ (v : ℕ → Fock), ∀ s < 2, PosKernel fun p q => inner ℝ (v p) ((m.total s) (v q)) - ∑ r ∈ image (fun x_1 => x x_1 s) (range M), inner ℝ ((m.a r) (v p)) ((m.a r) (v q))
  have im (s) (f : ℕ → ℝ) : ∑ r ∈ (range M).image (x · s), f r = ∑ r ∈ range M, f (x r s) := sum_image fun a _ b _ h => by simpa [← hx] using h
  simp only [im] at out
  --> out : ∀ (v : ℕ → Fock), ∀ s < 2, PosKernel fun p q => inner ℝ (v p) ((m.total s) (v q)) - ∑ r ∈ range M, inner ℝ ((m.a (x r s)) (v p)) ((m.a (x r s)) (v q))
  have O (v) := (out v 0 (by simp)).add (out v 1 (by simp))
  --> O : ∀ (v : ℕ → Fock), PosKernel fun x_1 y => inner ℝ (v x_1) ((m.total 0) (v y)) - ∑ r ∈ range M, inner ℝ ((m.a (x r 0)) (v x_1)) ((m.a (x r 0)) (v y)) + (inner ℝ (v x_1) ((m.total 1) (v y)) - ∑ r ∈ range M, inner ℝ ((m.a (x r 1)) (v x_1)) ((m.a (x r 1)) (v y)))
  have gg (p q) : inner ℝ (m.a p m.Ψ) (m.a q m.Ψ) = m.γ p q := rfl
  have GG (p q r s) : inner ℝ (m.a q (m.a p m.Ψ)) (m.a s (m.a r m.Ψ)) = m.Γ p q r s := rfl
  have sr (p q r s) : m.Γ p q r s = -m.Γ p q s r := by rw [Γ, m.aa s r, inner_neg_right]; /-> ⊢ -inner ℝ ((m.a q) ((m.a p) m.Ψ)) ((m.a r) ((m.a s) m.Ψ)) = -m.Γ p q s r -/ rfl
  have dd : δ 0 0 = 1 ∧ δ 1 1 = 1 ∧ δ 0 1 = 0 ∧ δ 1 0 = 0 := by simp [δ]
  let E (a b) (p : ℕ × ℕ) := m.c (x p.2 b) (m.a (x p.1 a) m.Ψ)
  constructor
  --> ⊢ ∀ (p q r s : ℕ), DS m p q r s = DS m q p s r
  · intro p q r s; rw [DS, sum_comm]
    --> p q r s : ℕ
    --> ⊢ ∑ y ∈ range 2, ∑ x ∈ range 2, m.Γ (2 * p + x) (2 * q + y) (2 * r + x) (2 * s + y) = DS m q p s r
    refine sum_congr rfl fun a _ => sum_congr rfl fun b _ => ?_
    --> a : ℕ;  x✝¹ : a ∈ range 2;  b : ℕ;  x✝ : b ∈ range 2
    --> ⊢ m.Γ (2 * p + b) (2 * q + a) (2 * r + b) (2 * s + a) = m.Γ (2 * q + a) (2 * p + b) (2 * s + a) (2 * r + b)
    rw [Γ, m.aa _ (2*p+b), m.aa _ (2*r+b), inner_neg_neg]; /-> ⊢ inner ℝ ((m.a (2 * p + b)) ((m.a (2 * q + a)) m.Ψ)) ((m.a (2 * r + b)) ((m.a (2 * s + a)) m.Ψ)) = … -/ rfl
  --> ⊢ PK fun p q r s => δ q s * gS m p r + DS m p s q r
  · refine pkc (pk_inner fun p => E 0 0 p + E 1 1 p) fun p r => ?_
    --> p r : ℕ × ℕ
    --> ⊢ (fun p q r s => δ q s * gS m p r + DS m p s q r) p.1 p.2 r.1 r.2 = inner ℝ (E 0 0 p + E 1 1 p) (E 0 0 r + E 1 1 r)
    simp only [E, inner_add_left, inner_add_right, m.G, gS, DS, hx, s2, d0, d1, d2, sr _ _ (x r.1 _) (x p.2 _)]; ring
  --> ⊢ PK fun p q r s => 3 * (δ q s * gS m p r) - 2 * DS m p s r q - DS m p s q r
  · refine pkc ((pk_inner fun p => E 0 0 p - E 1 1 p).add (((pk_inner (E 0 1)).add (pk_inner (E 1 0))).const_mul zero_le_two)) fun p r => ?_
    --> p r : ℕ × ℕ
    --> ⊢ (fun p q r s => …) p.1 p.2 r.1 r.2 = inner ℝ (E 0 0 p - E 1 1 p) (E 0 0 r - E 1 1 r) + 2 * (inner ℝ (E 0 1 p) (E 0 1 r) + inner ℝ (E 1 0 p) (E 1 0 r))
    simp only [E, inner_sub_left, inner_sub_right, m.G, gS, DS, hx, s2, d0, d1, d2, sr _ _ (x r.1 _) (x p.2 _)]; ring
  --> ⊢ PK fun p q r s => 4 * (δ p r * δ q s) - 2 * (δ p s * δ q r) - 2 * (δ p r * gS m q s) - 2 * (δ q s * gS m p r) + δ p s * gS m q r + δ q r * gS m p s + DS m p q r s
  · refine pkc (PosKernel.sum (s := range 2) fun a _ => PosKernel.sum (s := range 2) fun b _ => pk_inner fun p : ℕ × ℕ => m.c (x p.1 a) (m.c (x p.2 b) m.Ψ)) fun p r => ?_
    --> p r : ℕ × ℕ
    --> ⊢ (fun p q r s => …) p.1 p.2 r.1 r.2 = ∑ a ∈ range 2, ∑ a_1 ∈ range 2, inner ℝ ((m.c (x p.1 a)) ((m.c (x p.2 a_1)) m.Ψ)) ((m.c (x r.1 a)) ((m.c (x r.2 a_1)) m.Ψ))
    conv_rhs => enter [2, a, 2, b]; rw [real_inner_comm, m.Q]
    --> ⊢ … = ∑ a ∈ range 2, ∑ b ∈ range 2, (δ (x r.1 a) (x p.1 a) * δ (x r.2 b) (x p.2 b) - δ (x r.1 a) (x p.2 b) * δ (x r.2 b) (x p.1 a) - δ (x r.1 a) (x p.1 a) * m.γ (x p.2 b) (x r.2 b) - δ (x r.2 b) (x p.2 b) * m.γ (x p.1 a) (x r.1 a) + δ (x r.1 a) (x p.2 b) * m.γ (x p.1 a) (x r.2 b) + δ (x r.2 b) (x p.1 a) * m.γ (x p.2 b) (x r.1 a) + m.Γ (x p.1 a) (x p.2 b) (x r.1 a) (x r.2 b))
    simp only [gS, DS, hx, s2, d0, d1, d2]; simp only [δ_comm]; ring
  --> ⊢ PosKernel fun p q => (↑(ct 0) + ↑(ct 1) - 1) * gS m p q - ∑ r ∈ range M, DS m p r q r
  · refine pkc ((O fun p => m.a (x p 0) m.Ψ).add (O fun p => m.a (x p 1) m.Ψ)) fun p r => ?_
    --> p r : ℕ  ⊢ (long)
    simp only [m.total_a, m.total_Ψ, map_smul, inner_sub_right, real_inner_smul_right, gg, GG, sp, Nat.reduceMod, dd, gS, DS, hx, s2, sum_add_distrib]; ring
  --> ⊢ PosKernel fun p q => δ 0 (p / M) * δ 0 (q / M) * (2 * δ p q * (↑(ct 0) + ↑(ct 1) - ∑ r ∈ range M, gS m r r) - ((↑(ct 0) + ↑(ct 1) - 1) * gS m p q - ∑ r ∈ range M, DS m p r q r))
  · have k (p q r) : inner ℝ (m.a r (m.c q m.Ψ)) (m.a r (m.c p m.Ψ)) = δ r q * δ r p - δ r q * m.γ p r - δ r p * m.γ r q + δ q p * m.γ r r - m.Γ p r q r := by
      have a (p r) : inner ℝ (m.c p (m.a r m.Ψ)) m.Ψ = m.γ r p := m.adjoint ..
      have b (p r) : inner ℝ m.Ψ (m.c p (m.a r m.Ψ)) = m.γ p r := by rw [real_inner_comm, a, γ_comm]
      have c : m.Γ r p r q = m.Γ p r q r := by rw [Γ, m.aa p, m.aa q, inner_neg_neg]; /-> ⊢ inner ℝ ((m.a r) ((m.a p) m.Ψ)) ((m.a r) ((m.a q) m.Ψ)) = m.Γ p r q r -/ rfl
      simp only [m.ac, inner_sub_left, inner_sub_right, real_inner_smul_left, real_inner_smul_right, m.normal, m.G, a, b, c]; /-> ⊢ δ r p * (δ r q * 1) - δ r p * m.γ r q - (δ r q * m.γ p r - (δ q p * m.γ r r - m.Γ p r q r)) = … -/ ring
    have P := (O fun p => m.c (x p 0) m.Ψ).add (O fun p => m.c (x p 1) m.Ψ)
    refine pkc ((posKernel_rank_one fun p => δ 0 (p / M)).mul (pkc P fun p q => P.symm q p)) fun p r => ?_
    --> p r : ℕ  ⊢ (long)
    have z (p) (h : ¬ p < M) : δ 0 (p / M) = 0 := if_neg (by rw [eq_comm, Nat.div_eq_zero_iff]; /-> h : ¬p < M  ⊢ ¬(M = 0 ∨ p < M) -/ tauto)
    by_cases hp : p < M; swap; /-> hp : ¬p < M  ⊢ (long) -/ · simp only [z p hp, zero_mul]
    --> hp : p < M  ⊢ (long)
    by_cases hr : r < M; swap; /-> hr : ¬r < M  ⊢ (long) -/ · simp only [z r hr, zero_mul, mul_zero]
    --> hr : r < M  ⊢ (long)
    have sd (p) (h : p < M) (f : ℕ → ℝ) : ∑ q ∈ range M, δ q p * f q = f p := by simp [δ, h]
    refine congrArg _ ?_
    simp only [m.total_c, m.total_Ψ, map_smul, inner_add_right, real_inner_smul_right, k, m.inner_c, m.normal, gg, sp, Nat.reduceMod, dd, gS, DS, hx, s2, sum_add_distrib, sum_sub_distrib,
      d0, d1, d2, zero_mul, sum_const_zero, sd p hp, sd r hr, ← mul_sum]
    rw [δ_comm r p]; ring
  --> ⊢ 0 ≤ ∑ p ∈ range M, ∑ r ∈ range M, DS m p r p r - 2 * (↑(ct 0) + ↑(ct 1) - 1) * ∑ r ∈ range M, gS m r r + (↑(ct 0) + ↑(ct 1)) * (↑(ct 0) + ↑(ct 1) - 1)
  · have := integr m (range (2*M)) (ct 0 + ct 1) m.Ψ
    --> this : 0 ≤ ∑ p ∈ range (2 * M), ∑ q ∈ range (2 * M), inner ℝ ((m.a q) ((m.a p) m.Ψ)) ((m.a q) ((m.a p) m.Ψ)) - 2 * (↑(↑(ct 0) + ↑(ct 1)) - 1) * ∑ p ∈ range (2 * M), inner ℝ ((m.a p) m.Ψ) ((m.a p) m.Ψ) + ↑(↑(ct 0) + ↑(ct 1)) * (↑(↑(ct 0) + ↑(ct 1)) - 1) * inner ℝ m.Ψ m.Ψ
    simp only [gg, GG, m.normal, sum2M, sum_add_distrib] at this
    simp only [gS, DS, s2, sum_add_distrib]; push_cast at this; linarith
def Tt (b : ℕ → ℕ) (F : T4) : T4 := fun p q r s => (F p q r s + F (b p) (b q) (b r) (b s) + F (b p) q (b r) s + F p (b q) r (b s) +
  F (b p) q r (b s) + F p (b q) (b r) s - F (b p) (b q) r s - F p q (b r) (b s)) / 4
def Tg (b : ℕ → ℕ) (g : T2) : T2 := fun p q => (g p q + g (b p) (b q)) / 2
lemma pk2 {X} {K : X → X → ℝ} (h : PosKernel K) (f g : X → X) (t : ℝ) : PosKernel fun x y => K (f x) (f y) + t * K (f x) (g y) + t * K (g x) (f y) + t^2 * K (g x) (g y) := by
  refine ⟨fun x y => by simp only [h.symm (f x), h.symm (g x)]; ring, fun n c x => ?_⟩
  --> n : ℕ;  c : Fin n → ℝ;  x : Fin n → X
  --> ⊢ 0 ≤ ∑ i, ∑ j, c i * (K (f (x i)) (f (x j)) + t * K (f (x i)) (g (x j)) + t * K (g (x i)) (f (x j)) + t ^ 2 * K (g (x i)) (g (x j))) * c j
  refine (h.sum_nonneg univ (Sum.elim c fun i => t * c i) (Sum.elim (f ∘ x) (g ∘ x))).trans_eq ?_
  --> ⊢ ∑ i, ∑ j, Sum.elim c (fun i => t * c i) i * K (Sum.elim (f ∘ x) (g ∘ x) i) (Sum.elim (f ∘ x) (g ∘ x) j) * Sum.elim c (fun i => t * c i) j = …
  simp only [Fintype.sum_sum_type, ← sum_add_distrib]; refine sum_congr rfl fun _ _ => sum_congr rfl fun _ _ => ?_
  --> x✝³ : Fin n;  x✝² : x✝³ ∈ univ;  x✝¹ : Fin n;  x✝ : x✝¹ ∈ univ  ⊢ (long)
  simp; /-> ⊢ c x✝³ * K (f (x x✝³)) (f (x x✝¹)) * c x✝¹ + c x✝³ * K (f (x x✝³)) (g (x x✝¹)) * (t * c x✝¹) + (t * c x✝³ * K (g (x x✝³)) (f (x x✝¹)) * c x✝¹ + t * c x✝³ * K (g (x x✝³)) (g (x x✝¹)) * (t * c x✝¹)) = c x✝³ * (K (f (x x✝³)) (f (x x✝¹)) + t * K (f (x x✝³)) (g (x x✝¹)) + t * K (g (x x✝³)) (f (x x✝¹)) + t ^ 2 * K (g (x x✝³)) (g (x x✝¹))) * c x✝¹ -/ ring
structure Bar (M : ℕ) (b : ℕ → ℕ) : Prop where
  inv : ∀ p, b (b p) = p
  lt : ∀ p < M, b p < M
variable {M : ℕ} {b : ℕ → ℕ}
lemma Bar.sum {A} [AddCommMonoid A] (h : Bar M b) (f : ℕ → A) : ∑ p ∈ range M, f (b p) = ∑ p ∈ range M, f p :=
  sum_nbij' b b (by simpa using h.lt) (by simpa using h.lt) (by simp [h.inv]) (by simp [h.inv]) (by simp)
lemma Rep.tr {N g D} (R : Rep M N g D) (h : Bar M b) : Rep M N (Tg b g) (Tt b D) := by
  have d (p q) : δ (b p) q = δ p (b q) := if_congr (Function.Involutive.eq_iff h.inv) rfl rfl
  have P {F} (k : PK F) (t : ℝ) := ((pk2 k id (fun p => (b p.1, b p.2)) t).add (pk2 k (fun p => (b p.1, p.2)) (fun p => (p.1, b p.2)) (-t))).const_mul (a := 1/4) (by norm_num)
  have c (p q) : ∑ r ∈ range M, Tt b D p r q r = (∑ r ∈ range M, D p r q r + ∑ r ∈ range M, D (b p) r (b q) r) / 2 := by
    have a (p q) := h.sum fun r => D p r q r
    --> a : ∀ (p q : ℕ), ∑ p_1 ∈ range M, D p (b p_1) q (b p_1) = ∑ p_1 ∈ range M, D p p_1 q p_1
    have e (p q) := h.sum fun r => D p r q (b r)
    --> e : ∀ (p q : ℕ), ∑ p_1 ∈ range M, D p (b p_1) q (b (b p_1)) = ∑ p_1 ∈ range M, D p p_1 q (b p_1)
    simp only [h.inv] at e
    --> e : ∀ (p q : ℕ), ∑ x ∈ range M, D p (b x) q x = ∑ p_1 ∈ range M, D p p_1 q (b p_1)
    simp only [Tt, ← sum_div, sum_add_distrib, sum_sub_distrib, a, e]; /-> ⊢ (∑ x ∈ range M, D p x q x + ∑ p_1 ∈ range M, D (b p) p_1 (b q) p_1 + ∑ p_1 ∈ range M, D (b p) p_1 (b q) p_1 + ∑ x ∈ range M, D p x q x + ∑ x ∈ range M, D (b p) x q (b x) + ∑ p_1 ∈ range M, D p p_1 (b q) (b p_1) - ∑ x ∈ range M, D (b p) x q (b x) - ∑ p_1 ∈ range M, D p p_1 (b q) (b p_1)) / 4 = (∑ x ∈ range M, D p x q x + ∑ p_1 ∈ range M, D (b p) p_1 (b q) p_1) / 2 -/ ring
  have t : ∑ r ∈ range M, Tg b g r r = ∑ r ∈ range M, g r r := by
    simp only [Tg, ← sum_div, sum_add_distrib, h.sum fun r => g r r]; /-> ⊢ (∑ x ∈ range M, g x x + ∑ x ∈ range M, g x x) / 2 = ∑ x ∈ range M, g x x -/ ring
  refine ⟨fun p q r s => ?_, pkc (P R.gs 1) fun p q => ?_, pkc (P R.gt 1) fun p q => ?_, pkc (P R.q (-1)) fun p q => ?_,
    pkc ((R.c.add (R.c.comp b)).const_mul one_half_pos.le) fun p q => ?_, pkc ((R.h.add (R.h.comp b)).const_mul one_half_pos.le) fun p q => ?_, ?_⟩
  --> p q r s : ℕ  ⊢ Tt b D p q r s = Tt b D q p s r
  · simp only [Tt, R.sw p, R.sw (b p)]; /-> ⊢ (D q p s r + D (b q) (b p) (b s) (b r) + D q (b p) s (b r) + D (b q) p (b s) r + D q (b p) (b s) r + D (b q) p s (b r) - D (b q) (b p) s r - D q p (b s) (b r)) / 4 = (D q p s r + D (b q) (b p) (b s) (b r) + D (b q) p (b s) r + D q (b p) s (b r) + D (b q) p s (b r) + D q (b p) (b s) r - D (b q) (b p) s r - D q p (b s) (b r)) / 4 -/ ring
  --> p q : ℕ × ℕ  ⊢ (long)
  iterate 3 (simp only [Tt, Tg, id, d, h.inv]; ring)
  --> p q : ℕ
  --> ⊢ (N - 1) * Tg b g p q - ∑ r ∈ range M, Tt b D p r q r = 1 / 2 * ((N - 1) * g p q - ∑ r ∈ range M, D p r q r + ((N - 1) * g (b p) (b q) - ∑ r ∈ range M, D (b p) r (b q) r))
  · simp only [c, Tg]; /-> ⊢ (N - 1) * ((g p q + g (b p) (b q)) / 2) - (∑ r ∈ range M, D p r q r + ∑ r ∈ range M, D (b p) r (b q) r) / 2 = … -/ ring
  --> p q : ℕ
  --> ⊢ δ 0 (p / M) * δ 0 (q / M) * (2 * δ p q * (N - ∑ r ∈ range M, Tg b g r r) - ((N - 1) * Tg b g p q - ∑ r ∈ range M, Tt b D p r q r)) = 1 / 2 * (δ 0 (p / M) * δ 0 (q / M) * (2 * δ p q * (N - ∑ r ∈ range M, g r r) - ((N - 1) * g p q - ∑ r ∈ range M, D p r q r)) + δ 0 (b p / M) * δ 0 (b q / M) * (2 * δ (b p) (b q) * (N - ∑ r ∈ range M, g r r) - ((N - 1) * g (b p) (b q) - ∑ r ∈ range M, D (b p) r (b q) r)))
  · have l (p) : δ 0 (b p / M) = δ 0 (p / M) := by
      have : b p < M ↔ p < M := ⟨fun k => h.inv p ▸ h.lt _ k, h.lt p⟩
      simp only [δ, eq_comm (a := (0:ℕ)), Nat.div_eq_zero_iff, this]
    simp only [c, t]; simp only [Tg, d, h.inv, l]; /-> ⊢ δ 0 (p / M) * δ 0 (q / M) * (… - ((N - 1) * ((g p q + g (b p) (b q)) / 2) - (∑ r ∈ range M, D p r q r + ∑ r ∈ range M, D (b p) r (b q) r) / 2)) = 1 / 2 * (δ 0 (p / M) * δ 0 (q / M) * (2 * δ p q * (N - ∑ r ∈ range M, g r r) - …) + δ 0 (p / M) * δ 0 (q / M) * (2 * δ p q * (N - ∑ r ∈ range M, g r r) - …)) -/ ring
  --> ⊢ 0 ≤ ∑ p ∈ range M, ∑ r ∈ range M, Tt b D p r p r - 2 * (N - 1) * ∑ r ∈ range M, Tg b g r r + N * (N - 1)
  · simp only [c, t, ← sum_div, sum_add_distrib, h.sum fun p => ∑ r ∈ range M, D p r p r]; /-> ⊢ 0 ≤ (∑ x ∈ range M, ∑ r ∈ range M, D x r x r + ∑ x ∈ range M, ∑ r ∈ range M, D x r x r) / 2 - 2 * (N - 1) * ∑ r ∈ range M, g r r + N * (N - 1) -/ linarith [R.n]
def S2 (M : ℕ) (f : T2) := ∑ p ∈ range M, ∑ q ∈ range M, f p q
def S4 (M : ℕ) (f : T4) := S2 M fun p q => S2 M (f p q)
lemma s12 (f : T4) : S4 M f = S4 M fun p q r s => f q p r s := by unfold S4 S2; exact sum_comm
lemma s23 (f : T4) : S4 M f = S4 M fun p q r s => f p r q s := by unfold S4 S2; exact sum_congr rfl fun _ _ => sum_comm
lemma s34 (f : T4) : S4 M f = S4 M fun p q r s => f p q s r := by unfold S4 S2; exact sum_congr rfl fun _ _ => sum_congr rfl fun _ _ => sum_comm
lemma S4a (f g : T4) : S4 M (fun p q r s => f p q r s + g p q r s) = S4 M f + S4 M g := by simp only [S4, S2, sum_add_distrib]
lemma S4s (f g : T4) : S4 M (fun p q r s => f p q r s - g p q r s) = S4 M f - S4 M g := by simp only [S4, S2, sum_sub_distrib]
lemma S4m (c) (f : T4) : S4 M (fun p q r s => c * f p q r s) = c * S4 M f := by simp only [S4, S2, mul_sum]
lemma S2c {f g : T2} (h : ∀ p < M, ∀ q < M, f p q = g p q) : S2 M f = S2 M g := sum_congr rfl fun p a => sum_congr rfl fun q b => h p (mem_range.1 a) q (mem_range.1 b)
lemma S4c {f g : T4} (h : ∀ p q r s, f p q r s = g p q r s) : S4 M f = S4 M g := congrArg _ (by ext; /-> ⊢ f x✝³ x✝² x✝¹ x✝ = g x✝³ x✝² x✝¹ x✝ -/ apply h)
lemma Bar.s2 (h : Bar M b) (f : T2) : S2 M f = S2 M fun p q => f (b p) (b q) := (h.sum _).symm.trans (sum_congr rfl fun _ _ => (h.sum _).symm)
lemma pair4 {Z K} (a : PK Z) (b : PK K) : 0 ≤ S4 M fun p q r s => Z p q r s * K p q r s := by
  simpa [sum_product, S4, S2] using (PosKernel.mul a b).sum_nonneg (range M ×ˢ range M) 1 id
lemma pair2 {Z K} (a : psd M Z) (b : PosKernel K) : 0 ≤ S2 M fun p q => Z p q * K p q :=
  psd_trace a (fun x => b.sum_nonneg (range M) x id) fun _ _ _ _ => b.symm _ _
lemma sδ {p} (h : p ∈ range M) (f : ℕ → ℝ) : ∑ q ∈ range M, δ p q * f q = f p := by simp only [δ, ite_mul, one_mul, zero_mul, sum_ite_eq, if_pos h]
lemma S4d (Z : T4) (g : T2) : S4 M (fun p q r s => Z p q r s * (δ q s * g p r)) = S2 M fun p r => (∑ q ∈ range M, Z p q r q) * g p r := by
  rw [s23]; refine S2c fun p _ r _ => ?_
  --> p : ℕ;  x✝¹ : p < M;  r : ℕ;  x✝ : r < M
  --> ⊢ S2 M ((fun p q r s => Z p r q s * (δ r s * g p q)) p r) = (∑ q ∈ range M, Z p q r q) * g p r
  rw [sum_mul]; refine sum_congr rfl fun q h => ?_
  --> q : ℕ;  h : q ∈ range M
  --> ⊢ ∑ q_1 ∈ range M, (fun p q r s => Z p r q s * (δ r s * g p q)) p r q q_1 = Z p q r q * g p r
  simp only [mul_left_comm _ (δ _ _), sδ h]
lemma S2d (f : T2) : S2 M (fun p q => δ p q * f p q) = ∑ p ∈ range M, f p p := sum_congr rfl fun _ h => sδ h _
theorem Rep.sos {N g D} (R : Rep M N g D) {A B Q : T4} {C H : T2} {z : ℝ} (hA : PK A) (hB : PK B) (hQ : PK Q) (hC : psd M C) (hH : psd M H) (hz : 0 ≤ z) :
    0 ≤ S4 M (fun p q r s => (A p r s q - B p r s q - 2 * B p s r q + Q p q r s + δ q s * (H p r - C p r + δ p r * z)) * D p q r s) +
    S2 M (fun p r => (∑ q ∈ range M, (A p q r q + 3 * B p q r q - 2 * Q q p q r - 2 * Q p q r q + Q q p r q + Q p q q r) + (N-1) * (C p r - H p r) - δ p r * (2 * ∑ q ∈ range M, H q q + 2 * (N-1) * z)) * g p r) +
    (S2 M (fun p q => 4 * Q p q p q - 2 * Q p q q p) + 2 * N * ∑ q ∈ range M, H q q + z * (N * (N-1))) := by
  have a := pair4 (M := M) hA R.gs
  --> a : 0 ≤ S4 M fun p q r s => A p q r s * (δ q s * g p r + D p s q r)
  have b := pair4 (M := M) hB R.gt
  --> b : 0 ≤ S4 M fun p q r s => B p q r s * (3 * (δ q s * g p r) - 2 * D p s r q - D p s q r)
  have q := pair4 (M := M) hQ R.q
  --> q : 0 ≤ S4 M fun p q r s => Q p q r s * (4 * (δ p r * δ q s) - 2 * (δ p s * δ q r) - 2 * (δ p r * g q s) - 2 * (δ q s * g p r) + δ p s * g q r + δ q r * g p s + D p q r s)
  have c := pair2 hC R.c
  --> c : 0 ≤ S2 M fun p q => C p q * ((N - 1) * g p q - ∑ r ∈ range M, D p r q r)
  have h := pair2 hH R.h
  --> h : 0 ≤ S2 M fun p q => H p q * (δ 0 (p / M) * δ 0 (q / M) * (2 * δ p q * (N - ∑ r ∈ range M, g r r) - ((N - 1) * g p q - ∑ r ∈ range M, D p r q r)))
  rw [S2c (g := fun p q => δ p q * (H p q * (2 * (N - ∑ r ∈ range M, g r r))) - H p q * ((N-1) * g p q - ∑ r ∈ range M, D p r q r)) fun p a q b => by
    --> p : ℕ;  a : p < M;  q : ℕ;  b : q < M
    --> ⊢ H p q * (δ 0 (p / M) * δ 0 (q / M) * (2 * δ p q * (N - ∑ r ∈ range M, g r r) - ((N - 1) * g p q - ∑ r ∈ range M, D p r q r))) = δ p q * (H p q * (2 * (N - ∑ r ∈ range M, g r r))) - H p q * ((N - 1) * g p q - ∑ r ∈ range M, D p r q r)
    simp only [Nat.div_eq_of_lt a, Nat.div_eq_of_lt b, show δ 0 0 = 1 from if_pos rfl]; ring] at h
  --> h : 0 ≤ S2 M fun p q => δ p q * (H p q * (2 * (N - ∑ r ∈ range M, g r r))) - H p q * …
  have n := mul_nonneg hz R.n
  --> n : 0 ≤ z * (∑ p ∈ range M, ∑ r ∈ range M, D p r p r - 2 * (N - 1) * ∑ r ∈ range M, g r r + N * (N - 1))
  have e1 (A : T4) : S4 M (fun p q r s => A p q r s * D p s q r) = S4 M fun p q r s => A p r s q * D p q r s := by rw [s34, s23]
  have e2 : S4 M (fun p q r s => B p q r s * D p s r q) = S4 M fun p q r s => B p s r q * D p q r s := by rw [s34, s23, s34]
  have e3 (g : T2) : S4 M (fun p q r s => Q p q r s * (δ p r * g q s)) = _ := ((s12 _).trans (s34 _)).trans (S4d (fun p q r s => Q q p s r) g)
  --> e3 : ∀ (g : T2), (S4 M fun p q r s => Q p q r s * (δ p r * g q s)) = S2 M fun p r => (∑ q ∈ range M, Q q p q r) * g p r
  have e4 (g : T2) : S4 M (fun p q r s => Q p q r s * (δ p s * g q r)) = _ := (s12 _).trans (S4d (fun p q r s => Q q p r s) g)
  --> e4 : ∀ (g : T2), (S4 M fun p q r s => Q p q r s * (δ p s * g q r)) = S2 M fun p r => (∑ q ∈ range M, Q q p r q) * g p r
  have e5 : S4 M (fun p q r s => Q p q r s * (δ q r * g p s)) = _ := (s34 _).trans (S4d (fun p q r s => Q p q s r) g)
  --> e5 : (S4 M fun p q r s => Q p q r s * (δ q r * g p s)) = S2 M fun p r => (∑ q ∈ range M, Q p q q r) * g p r
  have e6 : S4 M (fun p q r s => δ q s * (H p r - C p r + δ p r * z) * D p q r s) = S2 M fun p r => (H p r - C p r + δ p r * z) * ∑ q ∈ range M, D p q r q :=
    ((S4c fun _ _ _ _ => mul_comm _ _).trans (S4d _ _)).trans (S2c fun _ _ _ _ => mul_comm _ _)
  simp only [mul_add, mul_sub, S4a, S4s, mul_left_comm _ (2:ℝ), mul_left_comm _ (3:ℝ), mul_left_comm _ (4:ℝ), S4m, e1, e2, e3, e4, e5] at a b q
  --> a : 0 ≤ (S4 M fun p q r s => A p q r s * (δ q s * g p r)) + S4 M fun p q r s => A p r s q * D p q r s
  --> b : 0 ≤ ((3 * S4 M fun p q r s => B p q r s * (δ q s * g p r)) - 2 * S4 M fun p q r s => B p s r q * D p q r s) - S4 M fun p q r s => B p r s q * D p q r s
  --> q : 0 ≤ ((((((4 * S2 M fun p r => (∑ q ∈ range M, Q q p q r) * δ p r) - 2 * S2 M fun p r => (∑ q ∈ range M, Q q p r q) * δ p r) - 2 * S2 M fun p r => (∑ q ∈ range M, Q q p q r) * g p r) - 2 * S4 M fun p q r s => Q p q r s * (δ q s * g p r)) + S2 M fun p r => (∑ q ∈ range M, Q q p r q) * g p r) + S2 M fun p r => (∑ q ∈ range M, Q p q q r) * g p r) + S4 M fun p q r s => Q p q r s * D p q r s
  rw [S4d] at a b q
  --> a : 0 ≤ (S2 M fun p r => (∑ q ∈ range M, A p q r q) * g p r) + S4 M fun p q r s => A p r s q * D p q r s
  --> b : 0 ≤ ((3 * S2 M fun p r => (∑ q ∈ range M, B p q r q) * g p r) - …) - …
  --> q : 0 ≤ (((… - 2 * S2 M fun p r => (∑ q ∈ range M, Q p q r q) * g p r) + …) + …) + …
  have e7 (f : T2) : S2 M (fun p q => f p q * δ p q) = ∑ p ∈ range M, f p p := (S2c fun _ _ _ _ => mul_comm _ _).trans (S2d f)
  rw [e7, e7, sum_comm (f := fun p q => Q q p q p), sum_comm (f := fun p q => Q q p p q)] at q
  --> q : 0 ≤ ((((4 * ∑ y ∈ range M, ∑ x ∈ range M, Q y x y x - 2 * ∑ y ∈ range M, ∑ x ∈ range M, Q y x x y - …) - …) + …) + …) + …
  simp only [add_mul _ _ (D _ _ _ _), sub_mul _ _ (D _ _ _ _), mul_assoc (2:ℝ), S4a, S4s, S4m, e6]
  --> ⊢ 0 ≤ ((((((S4 M fun p q r s => A p r s q * D p q r s) - S4 M fun p q r s => B p r s q * D p q r s) - 2 * S4 M fun p q r s => B p s r q * D p q r s) + S4 M fun p q r s => Q p q r s * D p q r s) + S2 M fun p r => (H p r - C p r + δ p r * z) * ∑ q ∈ range M, D p q r q) + S2 M fun p r => (… - δ p r * (2 * ∑ q ∈ range M, H q q + 2 * ((N - 1) * z))) * g p r) + (… + 2 * (N * ∑ q ∈ range M, H q q) + z * (N * (N - 1)))
  generalize N - 1 = K at *
  --> K : ℝ;  c : 0 ≤ S2 M fun p q => C p q * (K * g p q - ∑ r ∈ range M, D p r q r)
  --> h : 0 ≤ S2 M fun p q => … - H p q * (K * g p q - ∑ r ∈ range M, D p r q r)
  --> n : 0 ≤ z * (∑ p ∈ range M, ∑ r ∈ range M, D p r p r - 2 * K * ∑ r ∈ range M, g r r + N * K)
  --> ⊢ 0 ≤ (… + S2 M fun p r => (… + K * (C p r - H p r) - δ p r * (2 * ∑ q ∈ range M, H q q + 2 * (K * z))) * g p r) + (… + z * (N * K))
  have sd := fun p (h : p ∈ range M) => sδ h
  --> sd : ∀ p ∈ range M, ∀ (f : ℕ → ℝ), ∑ q ∈ range M, δ p q * f q = f p
  simp +contextual only [S2, sum_add_distrib, sum_sub_distrib, ← mul_sum, add_mul, sub_mul, mul_assoc, sd, mul_sub (C _ _), mul_sub (H _ _), mul_left_comm (C _ _) K, mul_left_comm (H _ _) K] at a b q c h ⊢
  --> a : 0 ≤ ∑ x ∈ range M, ∑ x_1 ∈ range M, (∑ q ∈ range M, A x q x_1 q) * g x x_1 + …
  --> b : 0 ≤ (3 * ∑ x ∈ range M, ∑ x_1 ∈ range M, (∑ q ∈ range M, B x q x_1 q) * g x x_1 - …) - …
  --> q : 0 ≤ … - 2 * ∑ x ∈ range M, ∑ x_1 ∈ range M, (∑ q ∈ range M, Q q x q x_1) * g x x_1 - 2 * ∑ x ∈ range M, ∑ x_1 ∈ range M, (∑ q ∈ range M, Q x q x_1 q) * g x x_1 + ∑ x ∈ range M, ∑ x_1 ∈ range M, (∑ q ∈ range M, Q q x x_1 q) * g x x_1 + ∑ x ∈ range M, ∑ x_1 ∈ range M, (∑ q ∈ range M, Q x q q x_1) * g x x_1 + …
  --> c : 0 ≤ K * ∑ i ∈ range M, ∑ i_1 ∈ range M, C i i_1 * g i i_1 - ∑ x ∈ range M, ∑ x_1 ∈ range M, C x x_1 * ∑ r ∈ range M, D x r x_1 r
  --> h : 0 ≤ ∑ x ∈ range M, H x x * (2 * (N - ∑ r ∈ range M, g r r)) - (K * ∑ i ∈ range M, ∑ i_1 ∈ range M, H i i_1 * g i i_1 - ∑ x ∈ range M, ∑ x_1 ∈ range M, H x x_1 * ∑ r ∈ range M, D x r x_1 r)
  --> ⊢ (long)
  simp only [← mul_sum, ← sum_mul] at h
  --> h : 0 ≤ (∑ i ∈ range M, H i i) * (2 * (N - ∑ r ∈ range M, g r r)) - …  ⊢ (long)
  linarith
lemma pk_blocks {X} (k : ℕ) (n : ℕ → ℕ) (Z : ℕ → T2) (h : ∀ c < k, psd (n c) (Z c)) (s : ∀ c i j, Z c i j = Z c j i) (cl pl : X → ℕ) (w : X → ℝ) (hk : ∀ x, cl x < k) :
    PosKernel fun x y => if cl x = cl y ∧ pl x < n (cl x) ∧ pl y < n (cl x) then w x * Z (cl x) (pl x) (pl y) * w y else 0 := by
  refine pkc (PosKernel.sum (s := range k) fun c hc => posKernel_of_psd (h c (mem_range.1 hc)) (fun _ _ _ _ => s ..) fun i x => if pl x = i then if cl x = c then w x else 0 else 0) fun x y => ?_
  --> x y : X
  --> ⊢ (if … then w x * Z (cl x) (pl x) (pl y) * w y else 0) = ∑ a ∈ range k, ∑ a_1 ∈ range (n a), ∑ b ∈ range (n a), (if pl x = a_1 then if cl x = a then w x else 0 else 0) * Z a a_1 b * if pl y = b then if cl y = a then w y else 0 else 0
  rw [sum_eq_single_of_mem (cl x) (mem_range.2 (hk x)) fun c _ h => by simp [h.symm]]
  --> ⊢ … = ∑ a ∈ range (n (cl x)), ∑ b ∈ range (n (cl x)), (if pl x = a then if cl x = cl x then w x else 0 else 0) * Z (cl x) a b * if pl y = b then if cl y = cl x then w y else 0 else 0
  simp only [if_true, ite_mul, mul_ite, zero_mul, mul_zero, sum_ite_eq, sum_ite_irrel, sum_const_zero, mem_range]
  --> ⊢ … = if pl y < n (cl x) then if cl y = cl x then if pl x < n (cl x) then w x * Z (cl x) (pl x) (pl y) * w y else 0 else 0 else 0
  split_ifs <;> first | rfl | omega
end BH
end
end

-- Module Pair
section
set_option maxHeartbeats 400000
noncomputable section
namespace BH
open QM Finset Numerics ComplexConjugate
macro "scr" : tactic => `(tactic| repeat first | ring1 | refine Finset.sum_congr rfl fun _ _ => ?_)
def RS (E) [NormedAddCommGroup E] [NormedSpace ℝ E] [MeasurableSpace E] [BorelSpace E] : Submodule ℝ (E → ℝ) where
  carrier := {f | Rapid f}
  zero_mem' := ⟨measurable_const, fun _ => ⟨0, by simp⟩⟩
  add_mem' a b := Rapid.add a b
  smul_mem' c f h := show Rapid fun x => c * f x from Rapid.const_mul (hf := h) ..
abbrev R1 := RS Space
abbrev R2 := RS (Config 2)
lemma r1 (f : R1) : Rapid f.1 := f.2
lemma r2 (f : R2) : Rapid f.1 := f.2
def tp : R1 →ₗ[ℝ] R1 →ₗ[ℝ] R2 := .mk₂ ℝ (fun f g => ⟨fun x => f.1 (x 0) * g.1 (x 1), Rapid.pair (r1 f) (r1 g)⟩)
  (by intros; ext; simp; ring) (by intros; ext; simp; ring) (by intros; ext; simp; ring) (by intros; ext; simp; /-> c✝ : ℝ;  m✝ n✝ : ↥R1;  x✝ : Config 2  ⊢ ↑m✝ (x✝ 0) * (c✝ * ↑n✝ (x✝ 1)) = c✝ * (↑m✝ (x✝ 0) * ↑n✝ (x✝ 1)) -/ ring)
lemma tp_ap (f g x) : (tp f g).1 x = f.1 (x 0) * g.1 (x 1) := rfl
section
variable {E : Type} [NormedAddCommGroup E] [NormedSpace ℝ E] [MeasureSpace E] [BorelSpace E] [FiniteDimensional ℝ E] [(volume : Measure E).IsAddHaarMeasure]
lemma i_w {w : E → ℝ} (h : Weight w) (f g : RS E) : Integrable fun x => w x * (f.1 x * g.1 x) := by
  obtain ⟨f, a : Rapid f⟩ := f; obtain ⟨g, b : Rapid g⟩ := g; dsimp only; /-> f : E → ℝ;  a : Rapid f;  g : E → ℝ;  b : Rapid g  ⊢ Integrable (fun x => w x * (f x * g x)) volume -/ fun_prop
def bw (w : E → ℝ) (h : Weight w) : RS E →ₗ[ℝ] RS E →ₗ[ℝ] ℝ := .mk₂ ℝ (fun f g => ∫ x, w x * (f.1 x * g.1 x))
  (fun f g k => by rw [← integral_add (i_w h ..) (i_w h ..)]; congr 1; ext; simp; ring)
  (fun c f g => by rw [← integral_smul]; congr 1; ext; simp; ring)
  (fun f g k => by rw [← integral_add (i_w h ..) (i_w h ..)]; congr 1; ext; simp; ring)
  (fun c f g => by rw [← integral_smul]; congr 1; ext; simp; ring)
lemma bw_ap (w : E → ℝ) (h f g) : bw w h f g = ∫ x, w x * (f.1 x * g.1 x) := rfl
lemma bw_comm (w : E → ℝ) (h f g) : bw w h f g = bw w h g f := by simp only [bw_ap, mul_comm]
def ip : RS E →ₗ[ℝ] RS E →ₗ[ℝ] ℝ := bw (fun _ => 1) (by fun_prop)
lemma ip_ap (f g : RS E) : ip f g = ∫ x, g.1 x * f.1 x := by simp only [ip, bw_ap, one_mul]; /-> ⊢ ∫ (x : E), ↑f x * ↑g x = ∫ (x : E), ↑g x * ↑f x -/ simp only [mul_comm]
lemma ip_comm (f g : RS E) : ip f g = ip g f := bw_comm ..
end
def Br : R2 →ₗ[ℝ] R2 →ₗ[ℝ] ℝ := bw (fun x => ‖x 0 - x 1‖) (by fun_prop)
def pf (a z : ℝ) (s : ℕ) : R1 := if h : 0 < a then ⟨pp s a z 1 0, (trial_pp h ..).rapid⟩ else 0
lemma pf_ap {a} (h : 0 < a) (z s) : (pf a z s).1 = pp s a z 1 0 := by rw [pf, dif_pos h]
def hp (s t : ℕ) : (ℕ → R1) →ₗ[ℝ] (ℕ → R1) →ₗ[ℝ] R2 :=
  let T (s t : ℕ) : (ℕ → R1) →ₗ[ℝ] (ℕ → R1) →ₗ[ℝ] R2 := tp.compl₁₂ (.proj s) (.proj t)
  (1/2:ℝ) • (T s t + T (16-s) t + T s (16-t) + (-1:ℝ) • T (16-s) (16-t))
lemma hp_ap (s t f g) : hp s t f g = (1/2:ℝ) • (tp (f s) (g t) + tp (f (16-s)) (g t) + tp (f s) (g (16-t)) + (-1:ℝ) • tp (f (16-s)) (g (16-t))) := rfl
lemma hp_pf {s t a b} (hs : s ≤ 16) (ht : t ≤ 16) (ha : 0 < a) (hb : 0 < b) (z y x) :
    (hp s t (pf a z) (pf b y)).1 x = hc (mo (s-8) (8-s) (x 0) * mo (t-8) (8-t) (x 1)) * (ga a z (x 0) * ga b y (x 1)) := by
  have e (s) (h : s ≤ 16) (x) : mo (16-s-8) (8-(16-s)) x = conj (mo (s-8) (8-s) x) := by rw [mo_conj]; /-> ⊢ mo (16 - s - 8) (8 - (16 - s)) x = mo (8 - s) (s - 8) x -/ congr 1 <;> omega
  simp [hp_ap, tp_ap, pf_ap ha, pf_ap hb, pp, hm, e s hs, e t ht, hc_eq]; ring
structure PP where
  (s : ℕ) (a z : ℝ) (t : ℕ) (b y : ℝ)
def PP.ok (x : PP) := x.s ≤ 16 ∧ x.t ≤ 16 ∧ 0 < x.a ∧ 0 < x.b
def PP.e (x : PP) : R2 := hp x.s x.t (pf x.a x.z) (pf x.b x.y)
def PP.sw (x : PP) : PP := ⟨x.t, x.b, x.y, x.s, x.a, x.z⟩
def PP.mr (x : PP) : PP := ⟨x.s, x.a, -x.z, x.t, x.b, -x.y⟩
def bs (β s : ℕ) := if β = 0 then s else 16 - s
def PP.br (β : ℕ) (x : PP) : PP := ⟨bs β x.s, x.a, x.z, bs β x.t, x.b, x.y⟩
def PP.R (x y : PP) := eri x.s x.a x.z x.t x.b x.y y.s y.a y.z y.t y.b y.y
lemma Br_e {x y : PP} (hx : x.ok) (hy : y.ok) : Br x.e y.e = if x.s + x.t = y.s + y.t then x.R y else 0 := by
  obtain ⟨a1, a2, a3, a4⟩ := hx; obtain ⟨b1, b2, b3, b4⟩ := hy
  --> a1 : x.s ≤ 16;  a2 : x.t ≤ 16;  a3 : 0 < x.a;  a4 : 0 < x.b;  b1 : y.s ≤ 16;  b2 : y.t ≤ 16
  --> b3 : 0 < y.a;  b4 : 0 < y.b
  have p := add_pos a3 b3; have q := add_pos a4 b4
  --> p : 0 < x.a + y.a;  q : 0 < x.b + y.b
  let f (v : Config 2) := ‖v 0 - v 1‖ * (ga (x.a+y.a) (gcen x.a x.z y.a y.z) (v 0) * ga (x.b+y.b) (gcen x.b x.y y.b y.y) (v 1))
  have df : Rapid f := (Rapid.pair (trial_ga p _).rapid (trial_ga q _).rapid).slow_mul (by fun_prop)
  have I (a b c d) : Integrable fun v : Config 2 => mo a b (v 0) * mo c d (v 1) * (f v : ℂ) := by
    rw [← Integrable.re_im_iff]
    --> ⊢ Integrable (fun x => RCLike.re (mo a b (x 0) * mo c d (x 1) * ↑(f x))) volume ∧ Integrable (fun x => RCLike.im (mo a b (x 0) * mo c d (x 1) * ↑(f x))) volume
    simp only [RCLike.re_to_complex, RCLike.im_to_complex, Complex.re_mul_ofReal, Complex.im_mul_ofReal]
    --> ⊢ Integrable (fun x => (mo a b (x 0) * mo c d (x 1)).re * f x) volume ∧ Integrable (fun x => (mo a b (x 0) * mo c d (x 1)).im * f x) volume
    have r (a b i) : Tempered fun v : Config 2 => (mo a b (v i)).re := (t_more a b).comp (by fun_prop)
    have m (a b i) : Tempered fun v : Config 2 => (mo a b (v i)).im := (t_moim a b).comp (by fun_prop)
    exact ⟨(df.slow_mul (((r ..).mul (r ..)).sub ((m ..).mul (m ..))).slow).integrable, (df.slow_mul (((r ..).mul (m ..)).add ((m ..).mul (r ..))).slow).integrable⟩
  have e (v : Config 2) (A B : ℝ) : ‖v 0 - v 1‖ * (A * (ga x.a x.z (v 0) * ga x.b x.y (v 1)) * (B * (ga y.a y.z (v 0) * ga y.b y.y (v 1)))) = Real.exp (gexp x.a x.z y.a y.z + gexp x.b x.y y.b y.y) * (A * B * f v) := by
    rw [mul_mul_mul_comm A, mul_mul_mul_comm (ga _ _ _), ga_mul p, ga_mul q, Real.exp_add]; simp only [f]; /-> ⊢ ‖v 0 - v 1‖ * (A * B * (Real.exp (gexp x.a x.z y.a y.z) * ga (x.a + y.a) (gcen x.a x.z y.a y.z) (v 0) * (Real.exp (gexp x.b x.y y.b y.y) * ga (x.b + y.b) (gcen x.b x.y y.b y.y) (v 1)))) = Real.exp (gexp x.a x.z y.a y.z) * Real.exp (gexp x.b x.y y.b y.y) * (A * B * (‖v 0 - v 1‖ * (ga (x.a + y.a) (gcen x.a x.z y.a y.z) (v 0) * ga (x.b + y.b) (gcen x.b x.y y.b y.y) (v 1)))) -/ ring
  have k (a b c d a' b' c' d' u v) : mo a b u * mo c d v * (mo a' b' u * mo c' d' v) = mo (a+a') (b+b') u * mo (c+c') (d+d') v := by rw [mul_mul_mul_comm, mo_mul, mo_mul]
  simp only [Br, bw_ap, PP.e, hp_pf a1 a2 a3 a4, hp_pf b1 b2 b3 b4, e, integral_const_mul]
  --> ⊢ Real.exp (gexp x.a x.z y.a y.z + gexp x.b x.y y.b y.y) * ∫ (a : Config 2), hc (mo (x.s - 8) (8 - x.s) (a 0) * mo (x.t - 8) (8 - x.t) (a 1)) * hc (mo (y.s - 8) (8 - y.s) (a 0) * mo (y.t - 8) (8 - y.t) (a 1)) * f a = …
  simp only [hc_mul, map_mul conj, mo_conj, k, add_mul, ← Complex.re_mul_ofReal, ← Complex.im_mul_ofReal]
  --> ⊢ … * ∫ (a : Config 2), (mo (x.s - 8 + (8 - y.s)) (8 - x.s + (y.s - 8)) (a 0) * mo (x.t - 8 + (8 - y.t)) (8 - x.t + (y.t - 8)) (a 1) * ↑(f a)).re + (mo (x.s - 8 + (y.s - 8)) (8 - x.s + (8 - y.s)) (a 0) * mo (x.t - 8 + (y.t - 8)) (8 - x.t + (8 - y.t)) (a 1) * ↑(f a)).im = …
  rw [int_reim (I ..) (I ..)]; simp only [f, int_eri p q, Complex.ofReal_re, Complex.ofReal_im, add_zero, mul_ite_zero]
  --> ⊢ (if x.s - 8 + (8 - y.s) + (x.t - 8 + (8 - y.t)) = 8 - x.s + (y.s - 8) + (8 - x.t + (y.t - 8)) then … * eri0 (x.s - 8 + (8 - y.s)) (8 - x.s + (y.s - 8)) (x.t - 8 + (8 - y.t)) (8 - x.t + (y.t - 8)) (x.a + y.a) (x.b + y.b) (gcen x.a x.z y.a y.z - gcen x.b x.y y.b y.y) else 0) = …
  exact if_congr (by omega) rfl rfl
lemma Br_sw (x y : PP) : Br x.sw.e y.sw.e = Br x.e y.e := by
  have e (x : PP) (v : Config 2) : x.sw.e.1 (v ∘ Equiv.swap 0 1) = x.e.1 v := by simp [PP.e, PP.sw, hp_ap, tp_ap]; ring
  rw [Br, bw_ap, bw_ap, ← integral_relabel (Equiv.swap 0 1)]; /-> ⊢ ∫ (x_1 : Config 2), ‖(x_1 ∘ ⇑(Equiv.swap 0 1)) 0 - (x_1 ∘ ⇑(Equiv.swap 0 1)) 1‖ * (↑x.sw.e (x_1 ∘ ⇑(Equiv.swap 0 1)) * ↑y.sw.e (x_1 ∘ ⇑(Equiv.swap 0 1))) = ∫ (x_1 : Config 2), ‖x_1 0 - x_1 1‖ * (↑x.e x_1 * ↑y.e x_1) -/ simp [e, norm_sub_rev]
lemma R_mr (x y : PP) : x.mr.R y.mr = x.R y := by
  have a (a z b y) : gexp a (-z) b (-y) = gexp a z b y := by unfold gexp; /-> ⊢ -(a * b / (a + b) * (-z - -y) ^ 2) = -(a * b / (a + b) * (z - y) ^ 2) -/ ring
  have b (a z b y) : gcen a (-z) b (-y) = -gcen a z b y := by unfold gcen; /-> ⊢ -z + b * (-y - -z) / (a + b) = -(z + b * (y - z) / (a + b)) -/ ring
  simp only [PP.R, PP.mr, eri, a, b, ← neg_sub', eri0_eq, neg_sq]
lemma R_br (β) {x y : PP} (hx : x.ok) (hy : y.ok) (h : x.s + x.t = y.s + y.t) : (x.br β).R (y.br β) = x.R y := by
  obtain ⟨a1, a2, -⟩ := hx; obtain ⟨b1, b2, -⟩ := hy
  --> a1 : x.s ≤ 16;  a2 : x.t ≤ 16;  b1 : y.s ≤ 16;  b2 : y.t ≤ 16
  by_cases k : β = 0 <;> simp only [PP.R, PP.br, bs, k, if_true, if_false]
  --> k : ¬β = 0
  --> ⊢ eri (16 - x.s) x.a x.z (16 - x.t) x.b x.y (16 - y.s) y.a y.z (16 - y.t) y.b y.y = eri x.s x.a x.z x.t x.b x.y y.s y.a y.z y.t y.b y.y
  have e (a b c d p q D) (h : b + d = a + c) : eri0 b a d c p q D = eri0 a b c d p q D := by
    rw [eri0_eq, eri0_eq, h]; simp only [mul_comm (coo _ b d _)]
  have f (s) (h : s ≤ 16) : 16-s-8 = 8-s ∧ 8-(16-s) = s-8 := by omega
  simp only [eri, f _ a1, f _ a2, f _ b1, f _ b2]; rw [e]; /-> ⊢ 8 - x.s + (y.s - 8) + (8 - x.t + (y.t - 8)) = x.s - 8 + (8 - y.s) + (x.t - 8 + (8 - y.t)) -/ omega
def Ev (σ π : ℕ) (x : PP) : R2 := x.e + sgn σ • x.sw.e + sgn π • (x.mr.e + sgn σ • x.sw.mr.e)
def PP.T (σ π : ℕ) (x y : PP) := 4 * (x.R y + sgn σ * x.R y.sw + sgn π * (x.R y.mr + sgn σ * x.R y.sw.mr))
lemma sgn_c (n) : sgn n = 1 ∨ sgn n = -1 := by unfold sgn; split_ifs <;> simp
@[simp] lemma sgn0 : sgn 0 = 1 := by simp [sgn]
@[simp] lemma sgn1 : sgn 1 = -1 := by simp [sgn]
lemma PP.ok.sw {x : PP} (h : x.ok) : x.sw.ok := ⟨h.2.1, h.1, h.2.2.2, h.2.2.1⟩
lemma PP.ok.mr {x : PP} (h : x.ok) : x.mr.ok := h
lemma PP.ok.br {x : PP} (h : x.ok) (β) : (x.br β).ok := by
  obtain ⟨a, b, c⟩ := h; /-> a : x.s ≤ 16;  b : x.t ≤ 16;  c : 0 < x.a ∧ 0 < x.b -/ refine ⟨?_, ?_, c⟩ <;> simp only [PP.br, bs] <;> split_ifs <;> omega
lemma mrmr (x : PP) : x.mr.mr = x := by simp [PP.mr]
lemma swsw (x : PP) : x.sw.sw = x := rfl
lemma mrsw (x : PP) : x.mr.sw = x.sw.mr := rfl
lemma Br_Ev (σ π σ' π') {x y : PP} (hx : x.ok) (hy : y.ok) : Br (Ev σ π x) (Ev σ' π' y) =
    if x.s + x.t = y.s + y.t ∧ sgn σ = sgn σ' ∧ sgn π = sgn π' then x.T σ π y else 0 := by
  have a (x y : PP) : Br x.sw.e y.e = Br x.e y.sw.e := Br_sw x y.sw
  have b {x y : PP} (hx : x.ok) (hy : y.ok) : Br x.mr.e y.e = Br x.e y.mr.e := by
    rw [Br_e hx.mr hy, Br_e hx hy.mr, ← R_mr x, mrmr]; /-> ⊢ (if x.mr.s + x.mr.t = y.s + y.t then x.mr.R y else 0) = if x.s + x.t = y.mr.s + y.mr.t then x.mr.R y else 0 -/ rfl
  simp only [Ev, map_add, map_smul, LinearMap.add_apply, LinearMap.smul_apply, smul_eq_mul, b hx hy, b hx hy.sw, b hx hy.mr, b hx hy.sw.mr,
    b hx.sw hy, b hx.sw hy.sw, b hx.sw hy.mr, b hx.sw hy.sw.mr, a, mrmr, mrsw, swsw]
  simp only [Br_e hx hy, Br_e hx hy.sw, Br_e hx hy.mr, Br_e hx hy.sw.mr, show ∀ y : PP, y.mr.s + y.mr.t = y.s + y.t from fun _ => rfl, show y.sw.s + y.sw.t = y.s + y.t from add_comm _ _]
  by_cases h : x.s + x.t = y.s + y.t; swap; /-> h : ¬x.s + x.t = y.s + y.t  ⊢ (long) -/ · simp [h]
  --> h : x.s + x.t = y.s + y.t  ⊢ (long)
  simp only [h, if_true, true_and, PP.T]
  rcases sgn_c σ with a | a <;> rcases sgn_c σ' with b | b <;> rcases sgn_c π with c | c <;> rcases sgn_c π' with d | d <;> rw [a, b, c, d] <;> norm_num <;> ring
lemma T_br (σ π β) {x y : PP} (hx : x.ok) (hy : y.ok) (h : x.s + x.t = y.s + y.t) : (x.br β).T σ π (y.br β) = x.T σ π y := by
  have k := h.trans (add_comm _ _)
  --> k : x.s + x.t = y.t + y.s
  rw [PP.T, PP.T, ← R_br β hx hy h, ← R_br β hx hy.sw k, ← R_br β hx hy.mr h, ← R_br β hx hy.sw.mr k]; /-> ⊢ 4 * ((PP.br β x).R (PP.br β y) + sgn σ * (PP.br β x).R (PP.br β y).sw + sgn π * ((PP.br β x).R (PP.br β y).mr + sgn σ * (PP.br β x).R (PP.br β y).sw.mr)) = 4 * ((PP.br β x).R (PP.br β y) + sgn σ * (PP.br β x).R (PP.br β y.sw) + sgn π * ((PP.br β x).R (PP.br β y.mr) + sgn σ * (PP.br β x).R (PP.br β y.sw.mr))) -/ rfl
lemma Ev_sw (σ π) (x : PP) : Ev σ π x.sw = sgn σ • Ev σ π x := by
  simp only [Ev, swsw]; /-> ⊢ x.sw.e + sgn σ • x.e + sgn π • (x.sw.mr.e + sgn σ • x.mr.e) = sgn σ • (x.e + sgn σ • x.sw.e + sgn π • (x.mr.e + sgn σ • x.sw.mr.e)) -/ rcases sgn_c σ with a | a <;> rw [a] <;> module
lemma Ev_mr (σ π) (x : PP) : Ev σ π x.mr = sgn π • Ev σ π x := by
  simp only [Ev, mrsw, mrmr]; /-> ⊢ x.mr.e + sgn σ • x.sw.mr.e + sgn π • (x.e + sgn σ • x.sw.e) = sgn π • (x.e + sgn σ • x.sw.e + sgn π • (x.mr.e + sgn σ • x.sw.mr.e)) -/ rcases sgn_c π with a | a <;> rw [a] <;> module
def square' (n : ℕ) (R : T2) : Matrix (Fin n) (Fin n) ℝ := .of fun i j => R i j
lemma baz1 {n} (v : ℕ → R2) (y : ℕ → ℝ) {R W : T2} (hR : ∀ i < n, ∀ j < n, R i j = Br (v i) (v j) + if i = j then 0.00000001 else 0)
    (h : psd n fun i j => R i j - ∑ k ∈ range n, R i k * ∑ l ∈ range n, R j l * W k l) :
    ∃ c : ℕ → ℝ, quad n W y ≤ 2 * ∑ i ∈ range n, c i * y i - Br (∑ i ∈ range n, c i • v i) (∑ i ∈ range n, c i • v i) := by
  have q (c) : quad n R c = Br (∑ i ∈ range n, c i • v i) (∑ i ∈ range n, c i • v i) + ∑ i ∈ range n, 0.00000001 * c i ^ 2 := by
    rw [quad_congr hR, quad_add, quad_diagonal, LinearMap.map_sum₂]; congr 1
    --> ⊢ quad n (fun i j => (Br (v i)) (v j)) c = ∑ i ∈ range n, (Br (c i • v i)) (∑ i ∈ range n, c i • v i)
    simp only [quad, map_sum, map_smul, LinearMap.smul_apply, smul_eq_mul]; /-> ⊢ ∑ x ∈ range n, ∑ x_1 ∈ range n, c x * (Br (v x)) (v x_1) * c x_1 = ∑ x ∈ range n, ∑ x_1 ∈ range n, c x_1 * (c x * (Br (v x)) (v x_1)) -/ scr
  let E (c : Fin n → ℝ) (i : ℕ) := if h : i < n then c ⟨i, h⟩ else 0
  let L := (square' n R).vecMulLinear
  have e (c) (i) (h : i < n) : vm n (E c) R i = L c ⟨i, h⟩ := by simp [vm, sum_range, E, L, Matrix.vecMul, dotProduct, square', Matrix.mulVec, mul_comm]
  have d (c) : quad n R c = ∑ i ∈ range n, vm n c R i * c i := by simp only [vm, sum_mul]; /-> ⊢ quad n R c = ∑ i ∈ range n, ∑ i_1 ∈ range n, c i_1 * R i_1 i * c i -/ exact sum_comm
  have i : Function.Injective L := (injective_iff_map_eq_zero _).2 fun c hc => by
    --> c : Fin n → ℝ;  hc : L c = 0  ⊢ c = 0
    have a := q (E c)
    --> a : quad n R (E c) = (Br (∑ i ∈ range n, E c i • v i)) (∑ i ∈ range n, E c i • v i) + ∑ i ∈ range n, 1e-8 * E c i ^ 2
    rw [d, sum_eq_zero fun i hi => by rw [e c i (mem_range.1 hi), hc]; simp] at a
    --> a : 0 = (Br (∑ i ∈ range n, E c i • v i)) (∑ i ∈ range n, E c i • v i) + ∑ i ∈ range n, 1e-8 * E c i ^ 2
    have p (f) : 0 ≤ Br f f := integral_nonneg fun x => mul_nonneg (norm_nonneg _) (mul_self_nonneg _)
    ext i
    --> i : Fin n  ⊢ c i = 0 i
    have := (sum_eq_zero_iff_of_nonneg fun _ _ => by positivity).1 ((add_eq_zero_iff_of_nonneg (p _) (by positivity)).1 a.symm).2 i (mem_range.2 i.2)
    --> this : 1e-8 * E c ↑i ^ 2 = 0
    norm_num [E] at this; /-> this : c i = 0 -/ exact this
  obtain ⟨c, hc⟩ := LinearMap.injective_iff_surjective.1 i fun i => y i
  --> c : Fin n → ℝ;  hc : L c = fun i => y ↑i
  have k (i) (h : i < n) : vm n (E c) R i = y i := by rw [e c i h, hc]
  have a := quad_le h (E c)
  --> a : quad n (fun i j => ∑ k ∈ range n, R i k * ∑ l ∈ range n, R j l * W k l) (E c) ≤ quad n R (E c)
  rw [← bq_vm] at a
  --> a : bq n W (vm n (E c) R) (vm n (E c) R) ≤ quad n R (E c)
  have b : quad n R (E c) = ∑ i ∈ range n, E c i * y i := (d _).trans (sum_congr rfl fun i hi => by rw [k i (mem_range.1 hi), mul_comm])
  have : 0 ≤ ∑ i ∈ range n, 0.00000001 * E c i ^ 2 := by positivity
  exact ⟨E c, (quad_cv k).symm.trans_le (a.trans (by linarith [q (E c)]))⟩
lemma baz2 {ι} (S : Finset ι) (w : ι → R2) (u : R2) (h : ∀ a ∈ S, ∀ b ∈ S, a ≠ b → Br (w a) (w b) = 0) :
    ∑ a ∈ S, (2 * ip u (w a) - Br (w a) (w a)) ≤ ∫ x, 1 / ‖x 0 - x 1‖ * u.1 x ^ 2 := by
  have : ∑ a ∈ S, Br (w a) (w a) = Br (∑ a ∈ S, w a) (∑ a ∈ S, w a) := by
    rw [LinearMap.map_sum₂]; refine sum_congr rfl fun a ha => ?_
    --> a : ι;  ha : a ∈ S  ⊢ (Br (w a)) (w a) = (Br (w a)) (∑ a ∈ S, w a)
    rw [map_sum, sum_eq_single_of_mem a ha fun b hb k => h a ha b hb k.symm]
  rw [sum_sub_distrib, this, ← mul_sum, ← map_sum, ip_ap, Br, bw_ap]
  --> ⊢ (2 * ∫ (x : Config 2), ↑(∑ x ∈ S, w x) x * ↑u x) - ∫ (x : Config 2), ‖x 0 - x 1‖ * (↑(∑ a ∈ S, w a) x * ↑(∑ a ∈ S, w a) x) ≤ …
  generalize ∑ a ∈ S, w a = f
  --> f : ↥R2  ⊢ (2 * ∫ (x : Config 2), ↑f x * ↑u x) - ∫ (x : Config 2), ‖x 0 - x 1‖ * (↑f x * ↑f x) ≤ …
  obtain ⟨f, a : Rapid f⟩ := f; obtain ⟨u, b : Rapid u⟩ := u; dsimp only
  --> f : Config 2 → ℝ;  a : Rapid f;  u : Config 2 → ℝ;  b : Rapid u
  --> ⊢ (2 * ∫ (x : Config 2), f x * u x) - ∫ (x : Config 2), ‖x 0 - x 1‖ * (f x * f x) ≤ ∫ (x : Config 2), 1 / ‖x 0 - x 1‖ * u x ^ 2
  rw [← integral_const_mul, ← integral_sub (by fun_prop) (by fun_prop)]
  --> ⊢ ∫ (a : Config 2), 2 * (f a * u a) - ‖a 0 - a 1‖ * (f a * f a) ≤ ∫ (x : Config 2), 1 / ‖x 0 - x 1‖ * u x ^ 2
  refine integral_mono_ae (by fun_prop) (by fun_prop) ?_
  --> ⊢ (fun a => 2 * (f a * u a) - ‖a 0 - a 1‖ * (f a * f a)) ≤ᵐ[volume] fun x => 1 / ‖x 0 - x 1‖ * u x ^ 2
  filter_upwards [ae_distinct] with x hx
  --> x : Config 2;  hx : ∀ (i j : Fin 2), i ≠ j → x i ≠ x j
  --> ⊢ 2 * (f x * u x) - ‖x 0 - x 1‖ * (f x * f x) ≤ 1 / ‖x 0 - x 1‖ * u x ^ 2
  have r : 0 < ‖x 0 - x 1‖ := norm_sub_pos_iff.2 (hx 0 1 (by decide))
  rw [one_div_mul_eq_div, le_div_iff₀ r]; /-> ⊢ (2 * (f x * u x) - ‖x 0 - x 1‖ * (f x * f x)) * ‖x 0 - x 1‖ ≤ u x ^ 2 -/ nlinarith [sq_nonneg (u x - f x * ‖x 0 - x 1‖)]
lemma red0 (u : R2) : ∃ r : R1 →ₗ[ℝ] R1, (∀ f z, (r f).1 z = ∫ y, f.1 y * u.1 ![y, z]) ∧ ∀ f g, ip u (tp f g) = ip (r f) g := by
  have k (f : R1) : Rapid fun z => ∫ y, f.1 y * u.1 ![y, z] := by
    have := ((r2 u).reduce (r1 f).weight 0).comp (A := fun z : Space => ![z]) ⟨Tempered.pi fun i => by simp; fun_prop, 1, fun x => by have := norm_le_pi_norm ![x] 0; simp only [Matrix.cons_val_zero] at this; /-> x : Space;  this : ‖x‖ ≤ ‖![x]‖  ⊢ ‖x‖ ≤ 1 * (1 + ‖![x]‖) -/ linarith⟩
    --> this : Rapid fun x => reduce 0 ↑f ↑u ![x]
    simpa [reduce] using this
  have i (f : R1) (z) : Integrable fun y => f.1 y * u.1 ![y, z] := by
    obtain ⟨C, h⟩ := (r2 u).decay 0
    --> C : ℝ;  h : ∀ (x : Config 2), (1 + ‖x‖) ^ 0 * |↑u x| ≤ C
    exact (r1 f).integrable.mul_bdd (c := C) ((r2 u).measurable.comp (Continuous.measurable (by fun_prop))).aestronglyMeasurable (.of_forall fun y => by simpa using h _)
  refine ⟨⟨⟨fun f => ⟨_, k f⟩, fun f g => ?_⟩, fun c f => ?_⟩, fun _ _ => rfl, fun f g => ?_⟩
  --> f g : ↥R1
  --> ⊢ ⟨fun z => ∫ (y : Space), ↑(f + g) y * ↑u ![y, z], ⋯⟩ = ⟨fun z => ∫ (y : Space), ↑f y * ↑u ![y, z], ⋯⟩ + ⟨fun z => ∫ (y : Space), ↑g y * ↑u ![y, z], ⋯⟩
  · ext z; /-> z : Space  ⊢ ↑… z = ↑(… + …) z -/ simp [add_mul, integral_add (i f z) (i g z)]
  --> c : ℝ;  f : ↥R1
  --> ⊢ { toFun := fun f => ⟨fun z => ∫ (y : Space), ↑f y * ↑u ![y, z], ⋯⟩, map_add' := ⋯ }.toFun (c • f) = (RingHom.id ℝ) c • { toFun := fun f => ⟨fun z => ∫ (y : Space), ↑f y * ↑u ![y, z], ⋯⟩, map_add' := ⋯ }.toFun f
  · ext z; /-> z : Space  ⊢ ↑(… (c • f)) z = ↑((RingHom.id ℝ) c • …) z -/ simp [mul_assoc, integral_const_mul]
  --> f g : ↥R1
  --> ⊢ (ip u) ((tp f) g) = (ip ({ toFun := fun f => ⟨fun z => ∫ (y : Space), ↑f y * ↑u ![y, z], ⋯⟩, map_add' := ⋯, map_smul' := ⋯ } f)) g
  rw [ip_ap, ip_ap, (integral_two_particles ((r2 _).mul_slow (r2 u).slow).integrable).2]
  --> ⊢ ∫ (z : Space) (y : Space), ↑((tp f) g) ![y, z] * ↑u ![y, z] = ∫ (x : Space), ↑g x * ↑… x
  congr 1; ext z; simp [tp_ap, ← integral_const_mul]; congr 1; ext; /-> z x✝ : Space  ⊢ ↑f x✝ * ↑g z * ↑u ![x✝, z] = ↑g z * (↑f x✝ * ↑u ![x✝, z]) -/ ring
lemma reds (u : R2) : ∃ r s : R1 →ₗ[ℝ] R1, ∀ f g, ip u (tp f g) = ip (r f) g ∧ ip u (tp g f) = ip (s f) g ∧ rdm₁ u.1 0 f.1 g.1 = ip (r f) (r g) ∧ rdm₁ u.1 1 f.1 g.1 = ip (s f) (s g) := by
  obtain ⟨r, a, b⟩ := red0 u
  --> r : ↥R1 →ₗ[ℝ] ↥R1;  a : ∀ (f : ↥R1) (z : Space), ↑(r f) z = ∫ (y : Space), ↑f y * ↑u ![y, z]
  --> b : ∀ (f g : ↥R1), (ip u) ((tp f) g) = (ip (r f)) g
  obtain ⟨s, c, d⟩ := red0 ⟨fun x => u.1 (x ∘ Equiv.swap 0 1), (r2 u).comp (.perm _)⟩
  --> s : ↥R1 →ₗ[ℝ] ↥R1
  --> c : ∀ (f : ↥R1) (z : Space), ↑(s f) z = ∫ (y : Space), ↑f y * ↑⟨fun x => ↑u (x ∘ ⇑(Equiv.swap 0 1)), ⋯⟩ ![y, z]
  --> d : ∀ (f g : ↥R1), (ip ⟨fun x => ↑u (x ∘ ⇑(Equiv.swap 0 1)), ⋯⟩) ((tp f) g) = (ip (s f)) g
  have e (y z : Space) : ![y, z] ∘ Equiv.swap 0 1 = ![z, y] := by funext i; /-> i : Fin (Nat.succ 0).succ  ⊢ (![y, z] ∘ ⇑(Equiv.swap 0 1)) i = ![z, y] i -/ fin_cases i <;> rfl
  refine ⟨r, s, fun f g => ⟨b f g, ?_, ?_⟩⟩
  --> f g : ↥R1  ⊢ (ip u) ((tp g) f) = (ip (s f)) g
  · rw [← d, ip_ap, ip_ap, ← integral_relabel (Equiv.swap 0 1)]; /-> ⊢ ∫ (x : Config 2), ↑((tp g) f) (x ∘ ⇑(Equiv.swap 0 1)) * ↑u (x ∘ ⇑(Equiv.swap 0 1)) = ∫ (x : Config 2), ↑((tp f) g) x * ↑⟨fun x => ↑u (x ∘ ⇑(Equiv.swap 0 1)), ⋯⟩ x -/ simp [tp_ap, mul_comm]
  --> f g : ↥R1  ⊢ rdm₁ (↑u) 0 ↑f ↑g = (ip (r f)) (r g) ∧ rdm₁ (↑u) 1 ↑f ↑g = (ip (s f)) (s g)
  · rw [ip_comm (r f), ip_comm (s f)]; simp only [ip_ap, a, c, e]; /-> ⊢ rdm₁ (↑u) 0 ↑f ↑g = ∫ (x : Space), (∫ (y : Space), ↑f y * ↑u ![y, x]) * ∫ (y : Space), ↑g y * ↑u ![y, x] ∧ rdm₁ (↑u) 1 ↑f ↑g = ∫ (x : Space), (∫ (y : Space), ↑f y * ↑u ![x, y]) * ∫ (y : Space), ↑g y * ↑u ![x, y] -/ exact rdm₁_two (r2 u) (r1 f).weight (r1 g).weight
lemma ip_lift {n k} {T C τ : T2} (h : ∀ x y : ℕ → ℝ, 2 * ∑ i ∈ range n, ∑ j ∈ range k, x i * C i j * y j ≤ quad n T x + quad k τ y) (Y Z : ℕ → R1) :
    2 * ∑ j ∈ range k, ip (∑ i ∈ range n, C i j • Y i) (Z j) ≤ S2 n (fun i j => T i j * ip (Y i) (Y j)) + S2 k fun i j => τ i j * ip (Z i) (Z j) := by
  simp only [LinearMap.map_sum₂, LinearMap.map_smul₂, smul_eq_mul, S2]
  --> ⊢ 2 * ∑ x ∈ range k, ∑ x_1 ∈ range n, C x_1 x * (ip (Y x_1)) (Z x) ≤ ∑ x ∈ range n, ∑ x_1 ∈ range n, T x x_1 * (ip (Y x)) (Y x_1) + ∑ x ∈ range k, ∑ x_1 ∈ range k, τ x x_1 * (ip (Z x)) (Z x_1)
  rw [sum_comm]; simp only [ip_ap]
  --> ⊢ 2 * ∑ x ∈ range n, ∑ x_1 ∈ range k, C x x_1 * ∫ (x_2 : Space), ↑(Z x_1) x_2 * ↑(Y x) x_2 ≤ (∑ x ∈ range n, ∑ x_1 ∈ range n, T x x_1 * ∫ (x_2 : Space), ↑(Y x_1) x_2 * ↑(Y x) x_2) + ∑ x ∈ range k, ∑ x_1 ∈ range k, τ x x_1 * ∫ (x_2 : Space), ↑(Z x_1) x_2 * ↑(Z x) x_2
  obtain ⟨y, e, a⟩ : ∃ y : ℕ → Space → ℝ, (∀ i, (Y i).1 = y i) ∧ ∀ i, Rapid (y i) := ⟨_, fun _ => rfl, fun _ => r1 _⟩
  obtain ⟨z, f, b⟩ : ∃ y : ℕ → Space → ℝ, (∀ i, (Z i).1 = y i) ∧ ∀ i, Rapid (y i) := ⟨_, fun _ => rfl, fun _ => r1 _⟩
  simp only [e, f]
  --> ⊢ 2 * ∑ x ∈ range n, ∑ x_1 ∈ range k, C x x_1 * ∫ (x_2 : Space), z x_1 x_2 * y x x_2 ≤ (∑ x ∈ range n, ∑ x_1 ∈ range n, T x x_1 * ∫ (x_2 : Space), y x_1 x_2 * y x x_2) + ∑ x ∈ range k, ∑ x_1 ∈ range k, τ x x_1 * ∫ (x_2 : Space), z x_1 x_2 * z x x_2
  simp (disch := intros; fun_prop) only [← integral_const_mul, ← integral_finsetSum, ← integral_add]
  --> ⊢ ∫ (a : Space), 2 * ∑ i ∈ range n, ∑ i_1 ∈ range k, C i i_1 * (z i_1 a * y i a) ≤ ∫ (a : Space), ∑ i ∈ range n, ∑ i_1 ∈ range n, T i i_1 * (y i_1 a * y i a) + ∑ i ∈ range k, ∑ i_1 ∈ range k, τ i i_1 * (z i_1 a * z i a)
  refine integral_mono (by fun_prop) (by fun_prop) fun x => ?_
  --> x : Space
  --> ⊢ 2 * ∑ i ∈ range n, ∑ i_1 ∈ range k, C i i_1 * (z i_1 x * y i x) ≤ ∑ i ∈ range n, ∑ i_1 ∈ range n, T i i_1 * (y i_1 x * y i x) + ∑ i ∈ range k, ∑ i_1 ∈ range k, τ i i_1 * (z i_1 x * z i x)
  simpa only [quad, mul_comm, mul_left_comm, mul_assoc] using h (y · x) (z · x)
def tf (n : ℕ → ℕ) (T : ℕ → T2) (e : ℕ → ℕ → R1) (g : R1 → R1 → ℝ) := ∑ s ∈ range 17, S2 (n s) fun i j => T s i j * g (e s i) (e s j)
lemma Jbound {n k : ℕ → ℕ} {T C τ : ℕ → T2} (h : ∀ s < 17, ∀ x y : ℕ → ℝ, 2 * ∑ i ∈ range (n s), ∑ j ∈ range (k s), x i * C s i j * y j ≤ quad (n s) (T s) x + quad (k s) (τ s) y)
    (e : ℕ → ℕ → R1) (Z : ℕ → ℕ → ℕ → R1) {K} {g : ℝ}  (hg : 0 < g)
    (p : psd K fun a b => (if a = b then 1/g else 0) - ∑ s ∈ range 17, S2 (k s) fun i j => τ s i j * ip (Z a s i) (Z b s j)) (r : R1 →ₗ[ℝ] R1) :
    g * ∑ a ∈ range K, (∑ s ∈ range 17, ∑ j ∈ range (k s), ip (r (∑ i ∈ range (n s), C s i j • e s i)) (Z a s j)) ^ 2 ≤ tf n T e fun f g => ip (r f) (r g) := by
  obtain ⟨J, hJ⟩ : ∃ J : ℕ → ℝ, ∀ a, ∑ s ∈ range 17, ∑ j ∈ range (k s), ip (r (∑ i ∈ range (n s), C s i j • e s i)) (Z a s j) = J a := ⟨_, fun _ => rfl⟩
  have a := sum_le_sum fun s (hs : s ∈ range 17) => ip_lift (h s (mem_range.1 hs)) (fun i => r (e s i)) fun j => ∑ a ∈ range K, (g * J a) • Z a s j
  --> a : ∑ i ∈ range 17, 2 * ∑ j ∈ range (k i), (ip (∑ i_1 ∈ range (n i), C i i_1 j • r (e i i_1))) (∑ a ∈ range K, (g * J a) • Z a i j) ≤ ∑ i ∈ range 17, ((S2 (n i) fun i_1 j => T i i_1 j * (ip (r (e i i_1))) (r (e i j))) + S2 (k i) fun i_1 j => τ i i_1 j * (ip (∑ a ∈ range K, (g * J a) • Z a i i_1)) (∑ a ∈ range K, (g * J a) • Z a i j))
  have b := quad_le p fun a => g * J a
  --> b : (quad K (fun i j => ∑ s ∈ range 17, S2 (k s) fun i_1 j_1 => τ s i_1 j_1 * (ip (Z i s i_1)) (Z j s j_1)) fun a => g * J a) ≤ quad K (fun i j => if i = j then 1 / g else 0) fun a => g * J a
  have c (i j : ℕ → R1) : ip (∑ a ∈ range K, (g * J a) • i a) (∑ a ∈ range K, (g * J a) • j a) = quad K (fun a b => ip (i a) (j b)) fun a => g * J a := by
    rw [LinearMap.map_sum₂]; simp only [quad, map_sum, map_smul, LinearMap.smul_apply, smul_eq_mul]; /-> ⊢ ∑ x ∈ range K, ∑ x_1 ∈ range K, g * J x_1 * (g * J x * (ip (i x)) (j x_1)) = ∑ x ∈ range K, ∑ x_1 ∈ range K, g * J x * (ip (i x)) (j x_1) * (g * J x_1) -/ scr
  simp only [S2, quad_sum, quad_mul, quad_diagonal] at b
  --> b : (∑ x ∈ range 17, ∑ x_1 ∈ range (k x), ∑ x_2 ∈ range (k x), τ x x_1 x_2 * quad K (fun i j => (ip (Z i x x_1)) (Z j x x_2)) fun a => g * J a) ≤ ∑ i ∈ range K, 1 / g * (g * J i) ^ 2
  simp only [c, sum_add_distrib, ← map_smul r, ← map_sum r, ← mul_sum] at a
  --> a : 2 * ∑ i ∈ range 17, ∑ x ∈ range (k i), (ip (r (∑ x_1 ∈ range (n i), C i x_1 x • e i x_1))) (∑ a ∈ range K, (g * J a) • Z a i x) ≤ (∑ x ∈ range 17, S2 (n x) fun i j => T x i j * (ip (r (e x i))) (r (e x j))) + ∑ x ∈ range 17, S2 (k x) fun i j => τ x i j * quad K (fun a b => (ip (Z a x i)) (Z b x j)) fun a => g * J a
  simp only [map_sum (ip _), map_smul (ip _), smul_eq_mul, sum_comm (t := range K) (s := range (k _)), sum_comm (t := range K) (s := range 17), ← mul_sum, hJ, S2] at a
  --> a : 2 * ∑ x ∈ range K, g * J x * J x ≤ ∑ x ∈ range 17, ∑ x_1 ∈ range (n x), ∑ x_2 ∈ range (n x), T x x_1 x_2 * (ip (r (e x x_1))) (r (e x x_2)) + ∑ x ∈ range 17, ∑ x_1 ∈ range (k x), ∑ x_2 ∈ range (k x), τ x x_1 x_2 * quad K (fun a b => (ip (Z a x x_1)) (Z b x x_2)) fun a => g * J a
  simp only [hJ, tf, S2]
  --> ⊢ g * ∑ x ∈ range K, J x ^ 2 ≤ ∑ s ∈ range 17, ∑ x ∈ range (n s), ∑ x_1 ∈ range (n s), T s x x_1 * (ip (r (e s x))) (r (e s x_1))
  simp only [show ∀ a, 1/g * (g * J a)^2 = g * J a ^ 2 by intro; field_simp, show ∀ a, g * J a * J a = g * J a ^ 2 by intro; ring, ← mul_sum] at a b
  --> a : 2 * (g * ∑ i ∈ range K, J i ^ 2) ≤ …;  b : … ≤ g * ∑ i ∈ range K, J i ^ 2
  linarith
theorem assemble {N up M : ℕ} (hN : N = 2 * up) (hup : 0 < up) (hM : M ≠ 0) {l : List (ℝ × Space)} {b} (hb : Bar M b) (o : ℕ → R1) {n T e} {Z : T4} {Z1 h : T2} {ρ z E : ℝ}
    (gram : psd (2*M) fun p q => SpinOrbitals.δ p q - SpinOrbitals.δ (p%2) (q%2) * ip (o (q/2)) (o (p/2)))
    (sos : ∀ g D, Rep M N g D → 0 ≤ S4 M (fun p q r s => Z p q r s * D p q r s) / 2 + S2 M (fun p q => Z1 p q * g p q) + z)
    (hh : psd M fun p q => h p q - (Z1 p q + Z1 (b p) (b q)) / 2)
    (one : ∀ f : R1, Test f.1 → ρ * (∫ x, f.1 x ^ 2) + tf n T e (fun a b => ip f a * ip f b) + S2 M (fun p q => h p q * (ip f (o p) * ip f (o q))) ≤
      (∫ x, gradSq f.1 x) / 2 - ∫ x, (l.map fun n => n.1 / ‖x - n.2‖).sum * f.1 x ^ 2)
    (two : ∀ u : R2, ∃ J, S4 M (fun p q r s => Z p q r s * Tt b (fun p q r s => ip u (tp (o p) (o q)) * ip u (tp (o r) (o s))) p q r s) ≤ (∫ x, 1 / ‖x 0 - x 1‖ * u.1 x ^ 2) + J ∧
      up * J ≤ tf n T e (fun f g => rdm₁ u.1 0 f.1 g.1) + tf n T e (fun f g => rdm₁ u.1 1 f.1 g.1) ∧ ((∀ f g, ip u (tp f g) + ip u (tp g f) = 0) → J = 0))
    (hE : E ≤ N * ρ - z + nuclearRepulsion l) : E ≤ (molecule N up l).groundEnergy := by
  have R := regular_molecule N up l
  --> R : Regular (molecule N up l)
  refine R.le_groundEnergy_iff_states.2 fun ψ ⟨a1, a2, (P : Pauli up ψ), nm⟩ => ?_
  --> ψ : (Fin N → Space) → ℝ;  x✝ : (molecule N up l).IsState ψ;  a1 : ContDiff ℝ (↑⊤) ψ
  --> a2 : HasCompactSupport ψ;  P : Pauli up ψ;  nm : ∫ (x : Fin N → Space), ψ x ^ 2 = 1
  --> ⊢ E ≤ (molecule N up l).energy ψ
  have t : Test ψ := ⟨a1, a2⟩
  have rψ := t.trial.rapid
  --> rψ : Rapid ψ
  have u2 : (0:ℝ) < up := by positivity
  obtain ⟨m, m1, m2⟩ := exists_spinOrbitals (n := 2*M) (· % 2) (f := fun p => (o (p/2)).1) (by omega) P rψ nm (fun _ _ => r1 _) (by simpa only [ip_ap] using gram)
  --> m : SpinOrbitals (fun x => x % 2) (spinCount N up)
  --> m1 : ∀ p < 2 * M, ∀ q < 2 * M, p % 2 = q % 2 → m.γ p q = spinRdm₁ up ψ (p % 2) ↑(o (p / 2)) ↑(o (q / 2))
  --> m2 : ∀ p < 2 * M, ∀ q < 2 * M, ∀ r < 2 * M, ∀ s < 2 * M, p % 2 = r % 2 → q % 2 = s % 2 → m.Γ p q r s = spinRdm₂ up ψ (p % 2) (q % 2) ↑(o (p / 2)) ↑(o (q / 2)) ↑(o (r / 2)) ↑(o (s / 2))
  have rp := (rep_real m M hM).tr hb
  --> rp : Rep M (↑(spinCount N up 0) + ↑(spinCount N up 1)) (Tg b (gS m)) (Tt b (DS m))
  rw [show ((spinCount N up 0 : ℕ) : ℝ) + (spinCount N up 1 : ℕ) = N by norm_cast; simp [spinCount]; omega] at rp
  --> rp : Rep M (↑N) (Tg b (gS m)) (Tt b (DS m))
  have s := sos _ _ rp
  --> s : 0 ≤ ((S4 M fun p q r s => Z p q r s * Tt b (DS m) p q r s) / 2 + S2 M fun p q => Z1 p q * Tg b (gS m) p q) + z
  have g0 := pair2 hh (K := gS m) (PosKernel.sum fun a _ => pk_inner fun p => m.a (2*p+a) m.Ψ)
  --> g0 : 0 ≤ S2 M fun p q => (h p q - (Z1 p q + Z1 (b p) (b q)) / 2) * gS m p q
  have g1 : S2 M (fun p q => Z1 p q * Tg b (gS m) p q) ≤ S2 M fun p q => h p q * gS m p q := by
    have := hb.s2 fun p q => Z1 p q * gS m (b p) (b q)
    --> this : (S2 M fun p q => Z1 p q * gS m (b p) (b q)) = S2 M fun p q => Z1 (b p) (b q) * gS m (b (b p)) (b (b q))
    simp only [hb.inv, S2, Tg, sub_mul, div_mul_eq_mul_div, ← mul_div_assoc, add_mul, mul_add, sum_sub_distrib, ← sum_div, sum_add_distrib] at this g0 ⊢
    --> this : ∑ x ∈ range M, ∑ x_1 ∈ range M, Z1 x x_1 * gS m (b x) (b x_1) = ∑ x ∈ range M, ∑ x_1 ∈ range M, Z1 (b x) (b x_1) * gS m x x_1
    --> g0 : 0 ≤ ∑ x ∈ range M, ∑ x_1 ∈ range M, h x x_1 * gS m x x_1 - (∑ x ∈ range M, ∑ x_1 ∈ range M, Z1 x x_1 * gS m x x_1 + ∑ x ∈ range M, ∑ x_1 ∈ range M, Z1 (b x) (b x_1) * gS m x x_1) / 2
    --> ⊢ (∑ x ∈ range M, ∑ x_1 ∈ range M, Z1 x x_1 * gS m x x_1 + ∑ x ∈ range M, ∑ x_1 ∈ range M, Z1 x x_1 * gS m (b x) (b x_1)) / 2 ≤ ∑ x ∈ range M, ∑ x_1 ∈ range M, h x x_1 * gS m x x_1
    linarith
  have dv (p a) (h : a ∈ range 2) : (2*p+a) / 2 = p ∧ (2*p+a) % 2 = a := by simp at h; /-> h : a ≤ 1 -/ omega
  have eg : S2 M (fun p q => h p q * gS m p q) = ∑ i, S2 M fun p q => h p q * rdm₁ ψ i (o p).1 (o q).1 := by
    simp only [S2, sum_comm (s := univ), ← mul_sum]
    --> ⊢ ∑ x ∈ range M, ∑ x_1 ∈ range M, h x x_1 * gS m x x_1 = ∑ x ∈ range M, ∑ x_1 ∈ range M, h x x_1 * ∑ i, rdm₁ ψ i ↑(o x) ↑(o x_1)
    refine S2c fun p hp q hq => congrArg _ ?_
    --> p : ℕ;  hp : p < M;  q : ℕ;  hq : q < M  ⊢ gS m p q = ∑ i, rdm₁ ψ i ↑(o p) ↑(o q)
    rw [sum_by_spin up]; refine sum_congr rfl fun a ha => ?_
    --> a : ℕ;  ha : a ∈ range 2
    --> ⊢ m.γ (2 * p + a) (2 * q + a) = ∑ i with spin up i = a, rdm₁ ψ i ↑(o p) ↑(o q)
    have := mem_range.1 ha
    --> this : a < 2
    rw [m1 _ (by omega) _ (by omega) (by omega)]; simp only [dv _ a ha]; /-> ⊢ spinRdm₁ up ψ a ↑(o p) ↑(o q) = ∑ i with spin up i = a, rdm₁ ψ i ↑(o p) ↑(o q) -/ rfl
  let d (i j) : T4 := fun p q r s => rdm₂ ψ i j (tp (o p) (o q)).1 (tp (o r) (o s)).1
  have eD (p q r s) (_ : p < M) (_ : q < M) (_ : r < M) (_ : s < M) : DS m p q r s = ∑ i, ∑ j ∈ Iio i, (d i j p q r s + d j i p q r s) := by
    rw [sum_pairs_by_spin up fun i j => d i j p q r s]; refine sum_congr rfl fun a ha => sum_congr rfl fun c hc => ?_
    --> a : ℕ;  ha : a ∈ range 2;  c : ℕ;  hc : c ∈ range 2
    --> ⊢ m.Γ (2 * p + a) (2 * q + c) (2 * r + a) (2 * s + c) = ∑ i with spin up i = a, ∑ j with spin up j = c ∧ j ≠ i, d i j p q r s
    have := mem_range.1 ha; have := mem_range.1 hc
    --> this✝ : a < 2;  this : c < 2
    rw [m2 _ (by omega) _ (by omega) _ (by omega) _ (by omega) (by omega) (by omega)]; simp only [dv _ a ha, dv _ c hc]; /-> ⊢ spinRdm₂ up ψ a c ↑(o p) ↑(o q) ↑(o r) ↑(o s) = … -/ rfl
  let X i j := S4 M fun p q r s => Z p q r s * Tt b (d i j) p q r s
  have eX : S4 M (fun p q r s => Z p q r s * Tt b (DS m) p q r s) = ∑ i, ∑ j ∈ Iio i, (X i j + X j i) := by
    simp only [X, ← S4a]; simp only [S4, S2, sum_comm (s := Iio (_ : Fin N)), sum_comm (s := univ) (t := range M), ← mul_add, ← mul_sum]
    --> ⊢ ∑ x ∈ range M, ∑ q ∈ range M, ∑ x_1 ∈ range M, ∑ x_2 ∈ range M, Z x q x_1 x_2 * Tt b (DS m) x q x_1 x_2 = ∑ x ∈ range M, ∑ x_1 ∈ range M, ∑ x_2 ∈ range M, ∑ x_3 ∈ range M, Z x x_1 x_2 x_3 * ∑ i, ∑ i_1 < i, (Tt b (d i i_1) x x_1 x_2 x_3 + Tt b (d i_1 i) x x_1 x_2 x_3)
    refine S2c fun p hp q hq => S2c fun r hr s hs => congrArg _ ?_
    --> p : ℕ;  hp : p < M;  q : ℕ;  hq : q < M;  r : ℕ;  hr : r < M;  s : ℕ;  hs : s < M
    --> ⊢ Tt b (DS m) p q r s = ∑ i, ∑ i_1 < i, (Tt b (d i i_1) p q r s + Tt b (d i_1 i) p q r s)
    simp only [Tt, eD, hp, hq, hr, hs, hb.lt, ← sum_add_distrib, ← sum_sub_distrib, sum_div]; scr
  let tt i := tf n T e fun f g => rdm₁ ψ i f.1 g.1
  let w (i j : Fin N) : ℝ := if spin up i = spin up j then 0 else 1 / up
  have p2 (i j) (ij : i ≠ j) : X i j ≤ (∫ x, 1 / ‖x i - x j‖ * ψ x ^ 2) + w i j * (tt i + tt j) := by
    have I := Slice.injective_pair ij
    --> I : Function.Injective ![i, j]
    have L (p q r s) := (Slice.several _ I).lifts_overlaps rψ (r2 (tp (o p) (o q))).weight (r2 (tp (o r) (o s))).weight
    --> L : ∀ (p q r s : ℕ), (Slice.several ![i, j] I).Lifts ψ (fun u => (∫ (y : Config (Nat.succ 0).succ), ↑((tp (o p)) (o q)) y * u y) * ∫ (y : Config (Nat.succ 0).succ), ↑((tp (o r)) (o s)) y * u y) ((Slice.several ![i, j] I).rdm ψ ↑((tp (o p)) (o q)) ↑((tp (o r)) (o s)))
    simp only [Slice.pair_rdm] at L
    --> L : ∀ (p q r s : ℕ), (Slice.several ![i, j] I).Lifts ψ … (rdm₂ ψ i j ↑((tp (o p)) (o q)) ↑((tp (o r)) (o s)))
    have K (a) := Slice.Lifts.sum (range 17) fun s _ => .sum (range (n s)) fun i _ => .sum (range (n s)) fun j _ => (lifts_rdm₁ rψ I a (r1 (e s i)).weight (r1 (e s j)).weight).const_mul (T s i j)
    --> K : ∀ (a : Fin (Nat.succ 0).succ), (Slice.several ![i, j] I).Lifts ψ (fun u => ∑ a_1 ∈ range 17, ∑ a_2 ∈ range (n a_1), ∑ a_3 ∈ range (n a_1), T a_1 a_2 a_3 * rdm₁ u a ↑(e a_1 a_2) ↑(e a_1 a_3)) (∑ a_1 ∈ range 17, ∑ a_2 ∈ range (n a_1), ∑ a_3 ∈ range (n a_1), T a_1 a_2 a_3 * rdm₁ ψ (![i, j] a) ↑(e a_1 a_2) ↑(e a_1 a_3))
    have A := Slice.Lifts.sum (range M) fun p _ => .sum (range M) fun q _ => .sum (range M) fun r _ => .sum (range M) fun s _ =>
      (((((((((L p q r s).add (L (b p) (b q) (b r) (b s))).add (L (b p) q (b r) s)).add (L p (b q) r (b s))).add (L (b p) q r (b s))).add (L p (b q) (b r) s)).sub (L (b p) (b q) r s)).sub (L p q (b r) (b s))).div_const 4).const_mul (Z p q r s)
    refine A.le (((Slice.several _ I).lifts_mean rψ (v := fun x => 1 / ‖x 0 - x 1‖) (by fun_prop)).add (((K 0).add (K 1)).const_mul (w i j))) fun x => ?_
    --> x : Config N  ⊢ (long)
    obtain ⟨J, j1, j2, j3⟩ := two ⟨_, ((Slice.several _ I).test t x).trial.rapid⟩
    --> J : ℝ
    --> j1 : (S4 M fun p q r s => Z p q r s * Tt b (fun p q r s => (ip ⟨fun y => ψ ((Slice.several ![i, j] I).put x y), ⋯⟩) ((tp (o p)) (o q)) * (ip ⟨fun y => ψ ((Slice.several ![i, j] I).put x y), ⋯⟩) ((tp (o r)) (o s))) p q r s) ≤ (∫ (x_1 : Config 2), 1 / ‖x_1 0 - x_1 1‖ * ↑⟨fun y => ψ ((Slice.several ![i, j] I).put x y), ⋯⟩ x_1 ^ 2) + J
    --> j2 : ↑up * J ≤ (tf n T e fun f g => rdm₁ (↑⟨fun y => ψ ((Slice.several ![i, j] I).put x y), ⋯⟩) 0 ↑f ↑g) + tf n T e fun f g => rdm₁ (↑⟨fun y => ψ ((Slice.several ![i, j] I).put x y), ⋯⟩) 1 ↑f ↑g
    --> j3 : (∀ (f g : ↥R1), (ip ⟨fun y => ψ ((Slice.several ![i, j] I).put x y), ⋯⟩) ((tp f) g) + (ip ⟨fun y => ψ ((Slice.several ![i, j] I).put x y), ⋯⟩) ((tp g) f) = 0) → J = 0
    --> ⊢ (long)
    simp only [ip_ap] at j1 j3
    --> j1 : (S4 M fun p q r s => Z p q r s * Tt b (fun p q r s => (∫ (x_1 : Config 2), ↑((tp (o p)) (o q)) x_1 * ψ ((Slice.several ![i, j] I).put x x_1)) * ∫ (x_1 : Config 2), ↑((tp (o r)) (o s)) x_1 * ψ ((Slice.several ![i, j] I).put x x_1)) p q r s) ≤ (∫ (x_1 : Config 2), 1 / ‖x_1 0 - x_1 1‖ * ψ ((Slice.several ![i, j] I).put x x_1) ^ 2) + J
    --> j3 : (∀ (f g : ↥R1), (∫ (x_1 : Config 2), ↑((tp f) g) x_1 * ψ ((Slice.several ![i, j] I).put x x_1)) + ∫ (x_1 : Config 2), ↑((tp g) f) x_1 * ψ ((Slice.several ![i, j] I).put x x_1) = 0) → J = 0
    --> ⊢ (long)
    refine j1.trans (add_le_add le_rfl ?_)
    --> ⊢ J ≤ w i j * (∑ a ∈ range 17, ∑ a_1 ∈ range (n a), ∑ a_2 ∈ range (n a), T a a_1 a_2 * rdm₁ (fun y => ψ ((Slice.several ![i, j] I).put x y)) 0 ↑(e a a_1) ↑(e a a_2) + ∑ a ∈ range 17, ∑ a_1 ∈ range (n a), ∑ a_2 ∈ range (n a), T a a_1 a_2 * rdm₁ (fun y => ψ ((Slice.several ![i, j] I).put x y)) 1 ↑(e a a_1) ↑(e a a_2))
    simp only [w]; split_ifs with k
    --> k : spin up i = spin up j
    --> ⊢ J ≤ 0 * (∑ a ∈ range 17, ∑ a_1 ∈ range (n a), ∑ a_2 ∈ range (n a), T a a_1 a_2 * rdm₁ (fun y => ψ ((Slice.several ![i, j] I).put x y)) 0 ↑(e a a_1) ↑(e a a_2) + ∑ a ∈ range 17, ∑ a_1 ∈ range (n a), ∑ a_2 ∈ range (n a), T a a_1 a_2 * rdm₁ (fun y => ψ ((Slice.several ![i, j] I).put x y)) 1 ↑(e a a_1) ↑(e a a_2))
    · rw [zero_mul]; refine (j3 fun f g => ?_).le
      --> f g : ↥R1
      --> ⊢ (∫ (x_1 : Config 2), ↑((tp f) g) x_1 * ψ ((Slice.several ![i, j] I).put x x_1)) + ∫ (x_1 : Config 2), ↑((tp g) f) x_1 * ψ ((Slice.several ![i, j] I).put x x_1) = 0
      have k : i.val < up ↔ j.val < up := by unfold spin at k; /-> k : (if ↑i < up then 0 else 1) = if ↑j < up then 0 else 1 -/ split_ifs at k <;> omega
      have := Slice.several_pauli (up' := 2) I P x (by simp [Fin.forall_fin_two, k]) 0 1 (by decide) (by decide)
      --> this : ∀ (x_1 : Fin (Nat.succ 0).succ → Space), (fun y => ψ ((Slice.several ![i, j] I).put x y)) (x_1 ∘ ⇑(Equiv.swap 0 1)) = -(fun y => ψ ((Slice.several ![i, j] I).put x y)) x_1
      beta_reduce at this
      --> this : ∀ (x_1 : Fin (Nat.succ 0).succ → Space), ψ ((Slice.several ![i, j] I).put x (x_1 ∘ ⇑(Equiv.swap 0 1))) = -ψ ((Slice.several ![i, j] I).put x x_1)
      rw [← integral_relabel (Equiv.swap 0 1)]; simp only [this, mul_neg, integral_neg, tp_ap]; /-> ⊢ (-∫ (a : Config 2), ↑f ((a ∘ ⇑(Equiv.swap 0 1)) 0) * ↑g ((a ∘ ⇑(Equiv.swap 0 1)) 1) * ψ ((Slice.several ![i, j] I).put x a)) + ∫ (x_1 : Config 2), ↑g (x_1 0) * ↑f (x_1 1) * … = 0 -/ simp [mul_comm]
    --> k : ¬spin up i = spin up j  ⊢ J ≤ 1 / ↑up * …
    · rw [one_div_mul_eq_div, le_div_iff₀' u2]; /-> ⊢ ↑up * J ≤ … + … -/ exact j2
  have sw : ∑ i, ∑ j ∈ Iio i, (w i j * tt i + w j i * tt j) = ∑ i, tt i := by
    rw [sum_pairs_by_spin up fun i j => w i j * tt i, sum_by_spin up]
    --> ⊢ ∑ s ∈ range 2, ∑ t ∈ range 2, ∑ i with spin up i = s, ∑ j with spin up j = t ∧ j ≠ i, w i j * tt i = ∑ s ∈ range 2, ∑ i with spin up i = s, tt i
    refine sum_congr rfl fun a ha => ?_
    --> a : ℕ;  ha : a ∈ range 2  ⊢ ∑ t ∈ range 2, ∑ i with spin up i = a, … = ∑ i with spin up i = a, tt i
    rw [sum_comm]; refine sum_congr rfl fun i hi => ?_
    --> i : Fin N;  hi : i ∈ {i | spin up i = a}
    --> ⊢ ∑ x ∈ range 2, ∑ j with spin up j = x ∧ j ≠ i, w i j * tt i = tt i
    have hi := (mem_filter.1 hi).2
    --> hi : spin up i = a
    have this (c : ℕ) : ∑ j with spin up j = c ∧ j ≠ i, w i j * tt i = spinCount N up c * ((if a = c then 0 else 1 / (up:ℝ)) * tt i) := by
      rw [← card_spin (by omega), ← nsmul_eq_mul, ← sum_const, sum_filter, sum_filter]
      --> ⊢ (∑ a, if spin up a = c ∧ a ≠ i then w i a * tt i else 0) = ∑ a_1, if spin up a_1 = c then (if a = c then 0 else 1 / ↑up) * tt i else 0
      refine sum_congr rfl fun j _ => ?_
      --> j : Fin N;  x✝ : j ∈ univ
      --> ⊢ (if spin up j = c ∧ j ≠ i then w i j * tt i else 0) = if spin up j = c then … else 0
      simp only [w]; /-> ⊢ (if spin up j = c ∧ j ≠ i then (if spin up i = spin up j then 0 else 1 / ↑up) * tt i else 0) = … -/ grind
    simp only [this, s2, spinCount, show N - up = up by omega]
    --> ⊢ ↑(if True then up else if 0 = 1 then up else 0) * ((if a = 0 then 0 else 1 / ↑up) * tt i) + ↑(if 1 = 0 then up else if True then up else 0) * ((if a = 1 then 0 else 1 / ↑up) * tt i) = tt i
    have := mem_range.1 ha
    --> this : a < 2
    interval_cases a <;> simp [hup.ne']
  have wv : Weight fun x : Space => (l.map fun n => n.1 / ‖x - n.2‖).sum := by fun_prop
  have p1 (i) : ρ * (∫ x, ψ x ^ 2) + tt i + S2 M (fun p q => h p q * rdm₁ ψ i (o p).1 (o q).1) ≤ (∫ x, gradSqOf i ψ x) / 2 - ∫ x, (l.map fun n => n.1 / ‖x i - n.2‖).sum * ψ x ^ 2 := by
    have L (f g : R1) := (Slice.one i).lifts_overlaps rψ (r1 f).weight (r1 g).weight
    --> L : ∀ (f g : ↥R1), (Slice.one i).Lifts ψ (fun u => (∫ (y : Space), ↑f y * u y) * ∫ (y : Space), ↑g y * u y) ((Slice.one i).rdm ψ ↑f ↑g)
    have G := lifts_gradSq t i (w := fun _ => 1) (by fun_prop)
    --> G : (Slice.one i).Lifts ψ (fun u => ∫ (y : Space), 1 * gradSq u y) (∫ (x : Config N), 1 * gradSqOf i ψ x)
    simp only [Slice.one_rdm, one_mul] at L G
    --> L : ∀ (f g : ↥R1), (Slice.one i).Lifts ψ … (rdm₁ ψ i ↑f ↑g)
    --> G : (Slice.one i).Lifts ψ (fun u => ∫ (y : Space), gradSq u y) (∫ (x : Config N), gradSqOf i ψ x)
    have K := Slice.Lifts.sum (range 17) fun s _ => .sum (range (n s)) fun i _ => .sum (range (n s)) fun j _ => (L (e s i) (e s j)).const_mul (T s i j)
    --> K : (Slice.one i).Lifts ψ (fun u => ∑ a ∈ range 17, ∑ a_1 ∈ range (n a), ∑ a_2 ∈ range (n a), T a a_1 a_2 * ((∫ (y : Space), ↑(e a a_1) y * u y) * ∫ (y : Space), ↑(e a a_2) y * u y)) (∑ a ∈ range 17, ∑ a_1 ∈ range (n a), ∑ a_2 ∈ range (n a), T a a_1 a_2 * rdm₁ ψ i ↑(e a a_1) ↑(e a a_2))
    have A := Slice.Lifts.sum (range M) fun p _ => .sum (range M) fun q _ => (L (o p) (o q)).const_mul (h p q)
    --> A : (Slice.one i).Lifts ψ (fun u => ∑ a ∈ range M, ∑ a_1 ∈ range M, h a a_1 * ((∫ (y : Space), ↑(o a) y * u y) * ∫ (y : Space), ↑(o a_1) y * u y)) (∑ a ∈ range M, ∑ a_1 ∈ range M, h a a_1 * rdm₁ ψ i ↑(o a) ↑(o a_1))
    refine (((((Slice.one i).lifts_sq rψ).const_mul ρ).add K).add A).le ((G.div_const 2).sub ((Slice.one i).lifts_mean rψ wv)) fun x => ?_
    --> x : Config N  ⊢ (long)
    have := one ⟨_, ((Slice.one i).test t x).trial.rapid⟩ ((Slice.one i).test t x)
    simp only [ip_ap] at this; exact this
  have q1 := sum_le_sum fun i (_ : i ∈ univ) => p1 i
  --> q1 : ∑ i, ((ρ * ∫ (x : Fin N → Space), ψ x ^ 2) + tt i + S2 M fun p q => h p q * rdm₁ ψ i ↑(o p) ↑(o q)) ≤ ∑ i, ((∫ (x : Config N), gradSqOf i ψ x) / 2 - ∫ (x : Fin N → Space), (List.map (fun n => n.1 / ‖x i - n.2‖) l).sum * ψ x ^ 2)
  have q2 : ∑ i, ∑ j ∈ Iio i, (X i j + X j i) ≤ ∑ i, ∑ j ∈ Iio i, 2 * ((∫ x, 1 / ‖x i - x j‖ * ψ x ^ 2) + (w i j * tt i + w j i * tt j)) :=
    sum_le_sum fun i _ => sum_le_sum fun j hj => by
      --> i : Fin N;  x✝ : i ∈ univ;  j : Fin N;  hj : j ∈ Iio i
      --> ⊢ X i j + X j i ≤ 2 * ((∫ (x : Fin N → Space), 1 / ‖x i - x j‖ * ψ x ^ 2) + (w i j * tt i + w j i * tt j))
      have a := p2 i j (mem_Iio.1 hj).ne'
      --> a : X i j ≤ (∫ (x : Fin N → Space), 1 / ‖x i - x j‖ * ψ x ^ 2) + w i j * (tt i + tt j)
      have b := p2 j i (mem_Iio.1 hj).ne
      --> hb : Bar M b✝;  hh : psd M fun p q => h p q - (Z1 p q + Z1 (b✝ p) (b✝ q)) / 2
      --> two : ∀ (u : ↥R2), ∃ J, (S4 M fun p q r s => Z p q r s * Tt b✝ … p q r s) ≤ … ∧ …
      --> rp : Rep M (↑N) (Tg b✝ (gS m)) (Tt b✝ (DS m))
      --> s : 0 ≤ ((S4 M fun p q r s => Z p q r s * Tt b✝ (DS m) p q r s) / 2 + S2 M fun p q => Z1 p q * Tg b✝ (gS m) p q) + z
      --> g0 : 0 ≤ S2 M fun p q => (h p q - (Z1 p q + Z1 (b✝ p) (b✝ q)) / 2) * gS m p q
      --> g1 : (S2 M fun p q => Z1 p q * Tg b✝ (gS m) p q) ≤ S2 M fun p q => h p q * gS m p q
      --> eX : (S4 M fun p q r s => Z p q r s * Tt b✝ (DS m) p q r s) = ∑ i, ∑ j < i, (X i j + X j i)
      --> b : X j i ≤ (∫ (x : Fin N → Space), 1 / ‖x j - x i‖ * ψ x ^ 2) + w j i * (tt j + tt i)
      simp only [norm_sub_rev ((_ : Config N) j), show w j i = w i j from if_congr eq_comm rfl rfl] at b ⊢
      --> b : X j i ≤ (∫ (x : Fin N → Space), 1 / ‖x i - x j‖ * ψ x ^ 2) + w i j * (tt j + tt i)
      --> ⊢ X i j + X j i ≤ 2 * ((∫ (x : Fin N → Space), 1 / ‖x i - x j‖ * ψ x ^ 2) + (w i j * tt i + w i j * tt j))
      linarith
  rw [← eX] at q2
  --> q2 : (S4 M fun p q r s => Z p q r s * Tt b (DS m) p q r s) ≤ …
  simp only [← mul_sum, sum_add_distrib, sum_sub_distrib, nm, sum_const, card_univ, Fintype.card_fin, nsmul_eq_mul] at q1 q2 sw
  --> q1 : (ρ * (↑N * 1) + ∑ x, tt x + ∑ x, S2 M fun p q => h p q * rdm₁ ψ x ↑(o p) ↑(o q)) ≤ ∑ x, (∫ (x_1 : Config N), gradSqOf x ψ x_1) / 2 - ∑ x, ∫ (x_1 : Fin N → Space), (List.map (fun n => n.1 / ‖x_1 x - n.2‖) l).sum * ψ x_1 ^ 2
  --> q2 : … ≤ 2 * ((∑ x, ∑ x_1 < x, ∫ (x_2 : Fin N → Space), 1 / ‖x_2 x - x_2 x_1‖ * ψ x_2 ^ 2) + (∑ x, ∑ x_1 < x, w x x_1 * tt x + ∑ x, ∑ x_1 < x, w x_1 x * tt x_1))
  --> sw : ∑ x, ∑ x_1 < x, w x x_1 * tt x + ∑ x, ∑ x_1 < x, w x_1 x * tt x_1 = ∑ i, tt i
  rw [energy_eq R.weight t.trial]
  --> ⊢ E ≤ ∑ i, (∫ (x : Config N), gradSqOf i ψ x) / (2 * (molecule N up l).mass i) + ∫ (x : Fin N → Space), (molecule N up l).potential x * ψ x ^ 2
  have en : ∫ x, (molecule N up l).potential x * ψ x ^ 2 = ∑ i, ((∑ j ∈ Iio i, ∫ x, 1 / ‖x i - x j‖ * ψ x ^ 2) - ∫ x, (l.map fun n => n.1 / ‖x i - n.2‖).sum * ψ x ^ 2) + nuclearRepulsion l * ∫ x, ψ x ^ 2 := by
    clear * - t rψ
    simp only [molecule, coulomb, add_mul, sum_mul, sub_mul]
    --> ⊢ ∫ (x : Fin N → Space), ∑ x_1, (∑ i < x_1, 1 / ‖x x_1 - x i‖ * ψ x ^ 2 - (List.map (fun n => n.1 / ‖x x_1 - n.2‖) l).sum * ψ x ^ 2) + nuclearRepulsion l * ψ x ^ 2 = …
    simp (disch := intros; fun_prop) only [integral_add, integral_sub, integral_finsetSum, integral_const_mul]
  rw [en, nm, sum_sub_distrib]; simp only [molecule, mul_one]
  --> ⊢ E ≤ ∑ x, (∫ (x_1 : Config N), gradSqOf x ψ x_1) / 2 + (((∑ x, ∑ j < x, ∫ (x_1 : Fin N → Space), 1 / ‖x_1 x - x_1 j‖ * ψ x_1 ^ 2) - ∑ x, ∫ (x_1 : Fin N → Space), (List.map (fun n => n.1 / ‖x_1 x - n.2‖) l).sum * ψ x_1 ^ 2) + nuclearRepulsion l)
  linarith
end BH
end
end

-- Module Alg
section
set_option maxHeartbeats 400000
noncomputable section
namespace BH
open QM Finset Numerics
lemma am_lt {s} (h : s < 17) : am s < 9 := by unfold am; omega
lemma am_bar {s} (h : s ≤ 16) : am (16-s) = am s := by unfold am; /-> ⊢ 16 - s - 8 + (8 - (16 - s)) = s - 8 + (8 - s) -/ omega
lemma ip_pf {a b} (ha : 0 < a) (hb : 0 < b) (z y s t) : ip (pf a z s) (pf b y t) = if s = t then obS (am s) a z b y 1 0 else 0 := by
  rw [ip, bw_ap, pf_ap ha, pf_ap hb]; /-> ⊢ ∫ (x : Space), 1 * (pp s a z 1 0 x * pp t b y 1 0 x) = if s = t then obS (am s) a z b y 1 0 else 0 -/ exact Iw_S ha hb ..
lemma bil {V} [AddCommGroup V] [Module ℝ V] (B : V →ₗ[ℝ] V →ₗ[ℝ] ℝ) (n k) (c d : ℕ → ℝ) (f g : ℕ → V) :
    B (∑ i ∈ range n, c i • f i) (∑ j ∈ range k, d j • g j) = ∑ i ∈ range n, c i * ∑ j ∈ range k, d j * B (f i) (g j) := by
  rw [LinearMap.map_sum₂]; simp only [LinearMap.map_smul₂]; /-> ⊢ ∑ x ∈ range n, c x • (B (f x)) (∑ j ∈ range k, d j • g j) = … -/ simp only [map_sum, map_smul, smul_eq_mul]
lemma S2q (n M) (x : ℕ → ℝ) : S2 n (fun i j => M i j * (x i * x j)) = quad n M x := S2c fun _ _ _ _ => by ring
lemma quad_mv (n k M) (O : T2) (x : ℕ → ℝ) : quad k (fun i j => ∑ v ∈ range n, O v i * ∑ w ∈ range n, O w j * M v w) x = quad n M fun v => ∑ i ∈ range k, O v i * x i := by
  rw [← bq_vm n k M x (fun i v => O v i) (fun i v => O v i)]; /-> ⊢ bq n M (vm k x fun i v => O v i) (vm k x fun i v => O v i) = quad n M fun v => ∑ i ∈ range k, O v i * x i -/ simp only [bq, quad, vm, mul_comm (x _)]
lemma S4c' {a b c d : Finset ℕ} {f g : T4} (h : ∀ p q r s, f p q r s = g p q r s) : ∑ p ∈ a, ∑ q ∈ b, ∑ r ∈ c, ∑ s ∈ d, f p q r s = ∑ p ∈ a, ∑ q ∈ b, ∑ r ∈ c, ∑ s ∈ d, g p q r s := by simp only [h]
lemma conj_bil {V} [AddCommGroup V] [Module ℝ V] (U : V →ₗ[ℝ] V →ₗ[ℝ] ℝ) (n k) (G B : T2) (o : ℕ → V) :
    S2 n (fun i j => G i j * U (∑ a ∈ range k, B i a • o a) (∑ a ∈ range k, B j a • o a)) = S2 k fun a b => (∑ i ∈ range n, B i a * ∑ j ∈ range n, G i j * B j b) * U (o a) (o b) := by
  simp only [bil, S2, mul_sum, sum_mul]
  --> ⊢ ∑ x ∈ range n, ∑ x_1 ∈ range n, ∑ x_2 ∈ range k, ∑ i ∈ range k, G x x_1 * (B x x_2 * (B x_1 i * (U (o x_2)) (o i))) = ∑ x ∈ range k, ∑ x_1 ∈ range k, ∑ x_2 ∈ range n, ∑ i ∈ range n, B x_2 x * (G x_2 i * B i x_1) * (U (o x)) (o x_1)
  simp only [sum_comm (s := range n) (t := range k)]
  --> ⊢ ∑ x ∈ range k, ∑ y ∈ range k, ∑ x_1 ∈ range n, ∑ x_2 ∈ range n, G x_1 x_2 * (B x_1 x * (B x_2 y * (U (o x)) (o y))) = …
  exact S4c' fun _ _ _ _ => by ring
lemma diff_bil {V} [AddCommGroup V] [Module ℝ V] (U : V →ₗ[ℝ] V →ₗ[ℝ] ℝ) (hU : ∀ a b, U a b = U b a) (n) (G : T2) (hG : ∀ i j, G i j = G j i) (e b : ℕ → V) :
    S2 n (fun i j => G i j * U (e i) (e j)) - S2 n (fun i j => G i j * U (b i) (b j)) = ∑ i ∈ range n, U (e i - b i) (∑ j ∈ range n, G i j • (e j + b j)) := by
  have : ∑ i ∈ range n, ∑ j ∈ range n, G i j * U (e i) (b j) = ∑ i ∈ range n, ∑ j ∈ range n, G i j * U (b i) (e j) := by
    rw [sum_comm]; /-> ⊢ ∑ y ∈ range n, ∑ x ∈ range n, G x y * (U (e x)) (b y) = ∑ i ∈ range n, ∑ j ∈ range n, G i j * (U (b i)) (e j) -/ exact S2c fun _ _ _ _ => by rw [hG, hU]
  simp only [LinearMap.map_sub₂]
  --> ⊢ … = ∑ x ∈ range n, ((U (e x)) (∑ j ∈ range n, G x j • (e j + b j)) - (U (b x)) (∑ j ∈ range n, G x j • (e j + b j)))
  simp only [S2, map_sum, map_smul, map_add, smul_eq_mul, mul_add, sum_add_distrib, sum_sub_distrib]; /-> ⊢ ∑ x ∈ range n, ∑ x_1 ∈ range n, G x x_1 * (U (e x)) (e x_1) - ∑ x ∈ range n, ∑ x_1 ∈ range n, G x x_1 * (U (b x)) (b x_1) = ∑ x ∈ range n, ∑ x_1 ∈ range n, G x x_1 * (U (e x)) (e x_1) + ∑ x ∈ range n, ∑ x_1 ∈ range n, G x x_1 * (U (e x)) (b x_1) - (∑ x ∈ range n, ∑ x_1 ∈ range n, G x x_1 * (U (b x)) (e x_1) + ∑ x ∈ range n, ∑ x_1 ∈ range n, G x x_1 * (U (b x)) (b x_1)) -/ linarith
lemma swap_sum {V} [AddCommGroup V] [Module ℝ V] (n k) (c : ℕ → ℝ) (C : T2) (e : ℕ → V) :
    ∑ i ∈ range n, (∑ a ∈ range k, c a * C a i) • e i = ∑ a ∈ range k, c a • ∑ i ∈ range n, C a i • e i := by
  simp only [sum_smul, smul_sum, mul_smul]; /-> ⊢ ∑ x ∈ range n, ∑ x_1 ∈ range k, c x_1 • C x_1 x • e x = ∑ x ∈ range k, ∑ x_1 ∈ range n, c x • C x x_1 • e x_1 -/ exact sum_comm
def Us (u : R2) : R1 →ₗ[ℝ] R1 →ₗ[ℝ] ℝ := tp.compr₂ (ip u) + (tp.compr₂ (ip u)).flip
lemma Us_ap (u f g) : Us u f g = ip u (tp f g) + ip u (tp g f) := rfl
def hs (u : R2) (s f g) := ip u (hp s (16-s) f g) + ip u (hp (16-s) s g f)
lemma refl_sum (u) (n : ℕ → ℕ) (G : ℕ → T2) (f : ℕ → ℕ → ℕ → R1) :
    ∑ s ∈ range 17, S2 (n (am s)) (fun i j => G (am s) i j * hs u s (f (am s) i) (f (am s) j)) =
    ∑ s ∈ range 17, S2 (n (am s)) (fun i j => G (am s) i j * Us u (f (am s) i s) (f (am s) j s)) := by
  have k (f g : ℕ → ℝ) (h : ∀ s ≤ 16, f s + f (16-s) = g s + g (16-s)) : ∑ s ∈ range 17, f s = ∑ s ∈ range 17, g s := by
    have a := sum_range_reflect f 17; have b := sum_range_reflect g 17
    --> a : ∑ j ∈ range 17, f (17 - 1 - j) = ∑ j ∈ range 17, f j
    --> b : ∑ j ∈ range 17, g (17 - 1 - j) = ∑ j ∈ range 17, g j
    have c := sum_congr rfl fun s (hs : s ∈ range 17) => h s (by simp at hs; /-> s : ℕ;  hs : s < 17  ⊢ s ≤ 16 -/ omega)
    --> c : ∑ s ∈ range 17, (f s + f (16 - s)) = ∑ s ∈ range 17, (g s + g (16 - s))
    simp only [sum_add_distrib, Nat.reduceSub] at a b c; /-> a : ∑ x ∈ range 17, f (16 - x) = ∑ j ∈ range 17, f j;  b : ∑ x ∈ range 17, g (16 - x) = ∑ j ∈ range 17, g j;  c : ∑ x ∈ range 17, f x + ∑ x ∈ range 17, f (16 - x) = ∑ x ∈ range 17, g x + ∑ x ∈ range 17, g (16 - x) -/ linarith
  refine k _ _ fun s h => ?_
  --> s : ℕ;  h : s ≤ 16
  --> ⊢ ((S2 (n (am s)) …) + S2 (n (am (16 - s))) fun i j => G (am (16 - s)) i j * hs u (16 - s) (f (am (16 - s)) i) (f (am (16 - s)) j)) = (S2 (n (am s)) …) + S2 (n (am (16 - s))) fun i j => G (am (16 - s)) i j * ((Us u) (f (am (16 - s)) i (16 - s))) (f (am (16 - s)) j (16 - s))
  simp only [am_bar h, S2, ← sum_add_distrib, hs, hp_ap, Nat.sub_sub_self h, map_add, map_smul, smul_eq_mul, Us_ap]; scr
lemma mir_sum (σ π n k) (a b : ℕ → ℕ) (c : T2) (x : ℕ → ℕ → PP) (ha : ∀ i < n, a i < n ∧ a (a i) = i) (hb : ∀ i < k, b i < k ∧ b (b i) = i)
    (h : ∀ i < n, ∀ j < k, x (a i) (b j) = (x i j).mr ∧ c (a i) (b j) = sgn π * c i j) :
    ∑ i ∈ range n, ∑ j ∈ range k, (c i j / 2) • Ev σ π (x i j) = ∑ i ∈ range n, ∑ j ∈ range k, c i j • ((x i j).e + sgn σ • (x i j).sw.e) := by
  have r {n} {a : ℕ → ℕ} (h : ∀ i < n, a i < n ∧ a (a i) = i) (f : ℕ → R2) : ∑ p ∈ range n, f (a p) = ∑ p ∈ range n, f p :=
    sum_nbij' a a (by simp +contextual [h]) (by simp +contextual [h]) (by simp +contextual [h]) (by simp +contextual [h]) (by simp)
  have e : ∑ i ∈ range n, ∑ j ∈ range k, (c i j / 2) • sgn π • ((x i j).mr.e + sgn σ • (x i j).sw.mr.e) = ∑ i ∈ range n, ∑ j ∈ range k, (c i j / 2) • ((x i j).e + sgn σ • (x i j).sw.e) := by
    symm; rw [← r ha]; refine sum_congr rfl fun i hi => ?_
    --> i : ℕ;  hi : i ∈ range n
    --> ⊢ ∑ j ∈ range k, (c (a i) j / 2) • ((x (a i) j).e + sgn σ • (x (a i) j).sw.e) = …
    rw [← r hb]; refine sum_congr rfl fun j hj => ?_
    --> j : ℕ;  hj : j ∈ range k
    --> ⊢ (c (a i) (b j) / 2) • ((x (a i) (b j)).e + sgn σ • (x (a i) (b j)).sw.e) = …
    obtain ⟨p, q⟩ := h i (mem_range.1 hi) j (mem_range.1 hj)
    --> p : x (a i) (b j) = (x i j).mr;  q : c (a i) (b j) = sgn π * c i j
    rw [p, q, mrsw]; /-> ⊢ (sgn π * c i j / 2) • … = (c i j / 2) • sgn π • ((x i j).mr.e + sgn σ • (x i j).sw.mr.e) -/ module
  simp only [Ev, smul_add _ (_ + _) (sgn π • _), sum_add_distrib]
  --> ⊢ ∑ x_1 ∈ range n, ∑ x_2 ∈ range k, (c x_1 x_2 / 2) • ((x x_1 x_2).e + sgn σ • (x x_1 x_2).sw.e) + ∑ x_1 ∈ range n, ∑ x_2 ∈ range k, (c x_1 x_2 / 2) • sgn π • ((x x_1 x_2).mr.e + sgn σ • (x x_1 x_2).sw.mr.e) = …
  rw [e]; /-> ⊢ … + ∑ i ∈ range n, ∑ j ∈ range k, (c i j / 2) • ((x i j).e + sgn σ • (x i j).sw.e) = … -/ simp only [← sum_add_distrib, ← add_smul, add_halves]
lemma Ev_act (σ π β) {x : PP} {s a z t b y} (g m : ℕ) (h : x = ⟨if g = 0 then s else t, if g = 0 then a else b, (if m = 0 then 1 else -1) * (if g = 0 then z else y), if g = 0 then t else s, if g = 0 then b else a, (if m = 0 then 1 else -1) * (if g = 0 then y else z)⟩) :
    Ev σ π (x.br β) = ((if g = 0 then 1 else sgn σ) * (if m = 0 then 1 else sgn π)) • Ev σ π (PP.br β ⟨s, a, z, t, b, y⟩) := by
  subst h; split_ifs <;> simp only [one_mul, mul_one, one_smul, neg_mul]
  --> h✝¹ : g = 0;  h✝ : ¬m = 0
  --> ⊢ Ev σ π (PP.br β { s := s, a := a, z := -z, t := t, b := b, y := -y }) = sgn π • …
  · rw [← Ev_mr]; /-> ⊢ … = Ev σ π ….mr -/ rfl
  --> h✝¹ : ¬g = 0;  h✝ : m = 0
  --> ⊢ Ev σ π (PP.br β { s := t, a := b, z := y, t := s, b := a, y := z }) = sgn σ • …
  · rw [← Ev_sw]; /-> ⊢ … = Ev σ π ….sw -/ rfl
  --> h✝¹ : ¬g = 0;  h✝ : ¬m = 0
  --> ⊢ Ev σ π (PP.br β { s := t, a := b, z := -y, t := s, b := a, y := -z }) = (sgn σ * sgn π) • …
  · rw [mul_smul, ← Ev_mr, ← Ev_sw]; /-> ⊢ … = Ev σ π ….mr.sw -/ rfl
open SpinOrbitals in
lemma dec {ι} (S : Finset ι) {M} (n : ι → ℕ) (P Q : ι → ℕ → ℕ) (w : ι → ℕ → ℝ) (Z : T4) (U : T2)
    (lt : ∀ c ∈ S, ∀ i < n c, P c i < M ∧ Q c i < M)
    (mu : ∀ p < M, ∀ q < M, ∑ c ∈ S, ∑ i ∈ range (n c), w c i * (δ (P c i) p * δ (Q c i) q + δ (Q c i) p * δ (P c i) q) = 1)
    (sw : ∀ p q r s, Z p q r s = Z q p s r)
    (off : ∀ c ∈ S, ∀ d ∈ S, d ≠ c → ∀ i < n c, ∀ j < n d, Z (P c i) (Q c i) (P d j) (Q d j) = 0 ∧ Z (P c i) (Q c i) (Q d j) (P d j) = 0) :
    S4 M (fun p q r s => Z p q r s * (U p q * U r s)) = ∑ c ∈ S, ∑ σ ∈ range 2, quad (n c) (fun i j => w c i * w c j * (Z (P c i) (Q c i) (P c j) (Q c j) + sgn σ * Z (P c i) (Q c i) (Q c j) (P c j)) / 2)
      fun i => U (P c i) (Q c i) + sgn σ * U (Q c i) (P c i) := by
  have k (f : T2) : S2 M f = ∑ c ∈ S, ∑ i ∈ range (n c), w c i * (f (P c i) (Q c i) + f (Q c i) (P c i)) := by
    rw [S2c fun p a q b => ((congrArg (· * f p q) (mu p a q b)).trans (one_mul _)).symm]
    --> ⊢ (S2 M fun p q => (∑ c ∈ S, ∑ i ∈ range (n c), w c i * (δ (P c i) p * δ (Q c i) q + δ (Q c i) p * δ (P c i) q)) * f p q) = …
    simp only [S2, sum_mul, sum_comm (s := range M) (t := S), sum_comm (s := range M) (t := range (n _))]
    --> ⊢ ∑ x ∈ S, ∑ y ∈ range (n x), ∑ x_1 ∈ range M, ∑ x_2 ∈ range M, w x y * (δ (P x y) x_1 * δ (Q x y) x_2 + δ (Q x y) x_1 * δ (P x y) x_2) * f x_1 x_2 = …
    refine sum_congr rfl fun c hc => sum_congr rfl fun i hi => ?_
    --> c : ι;  hc : c ∈ S;  i : ℕ;  hi : i ∈ range (n c)
    --> ⊢ ∑ x ∈ range M, ∑ x_1 ∈ range M, w c i * (δ (P c i) x * δ (Q c i) x_1 + δ (Q c i) x * δ (P c i) x_1) * f x x_1 = …
    obtain ⟨a, b⟩ := lt c hc i (mem_range.1 hi)
    --> a : P c i < M;  b : Q c i < M
    simp only [mul_assoc, add_mul, sum_add_distrib, ← mul_sum, sδ (mem_range.2 a), sδ (mem_range.2 b)]
  simp only [S4, k, s2, quad, ← sum_add_distrib]
  refine sum_congr rfl fun c hc => sum_congr rfl fun i hi => ?_
  --> c : ι;  hc : c ∈ S;  i : ℕ;  hi : i ∈ range (n c)  ⊢ (long)
  simp only [sw (Q c i)]
  rw [sum_eq_single_of_mem c hc fun d hd h => sum_eq_zero fun j hj => by simp [off c hc d hd h i (mem_range.1 hi) j (mem_range.1 hj)], mul_sum]
  rw [sgn0, sgn1]; scr
def Uc (b : ℕ → ℕ) (U : T2) : T2 := fun p q => (U p q + U (b p) q + U p (b q) - U (b p) (b q)) / 2
lemma toUc {M b} (h : Bar M b) (Z : T4) (U : T2) : S4 M (fun p q r s => Z p q r s * Tt b (fun p q r s => U p q * U r s) p q r s) =
    S4 M fun p q r s => (Z p q r s + Z (b p) (b q) (b r) (b s)) / 2 * (Uc b U p q * Uc b U r s) := by
  have k (f : T4) : S4 M (fun p q r s => f p q r s - f (b p) (b q) (b r) (b s)) = 0 := by
    rw [S4s, sub_eq_zero]; /-> ⊢ S4 M f = S4 M fun p q r s => f (b p) (b q) (b r) (b s) -/ exact (h.s2 _).trans (S2c fun _ _ _ _ => h.s2 _)
  rw [← sub_eq_zero, ← S4s, ← k fun p q r s => Z p q r s / 2 * (Uc b U (b p) (b q) * Uc b U (b r) (b s))]
  --> ⊢ (S4 M fun p q r s => … - …) = S4 M fun p q r s => Z p q r s / 2 * (Uc b U (b p) (b q) * Uc b U (b r) (b s)) - Z (b p) (b q) (b r) (b s) / 2 * (Uc b U (b (b p)) (b (b q)) * Uc b U (b (b r)) (b (b s)))
  exact S4c fun p q r s => by simp only [Tt, Uc, h.inv]; /-> p q r s : ℕ  ⊢ (long) -/ ring
end BH
end
end

-- Module Up
section
set_option maxHeartbeats 400000
noncomputable section
namespace BH
open QM Finset Numerics Real ECG QM.Antisymmetry
lemma cavg_eq (w d) : cavg w d = qm_avg_inv w (d^2) := by
  unfold cavg; split_ifs with h
  --> h : 1234567e-15 < |d|  ⊢ erf (d / √w) / d = qm_avg_inv w (d ^ 2)
  · have hd : d ≠ 0 := by rintro rfl; /-> h : 1234567e-15 < |0|  ⊢ False -/ norm_num at h
    rw [div_eq_inv_mul d, ← softCoulomb_eq_erf _ hd, softCoulomb_eq_boys, qm_avg_inv, sqrt_mul pi_pos.le]
    --> ⊢ 2 * (√w)⁻¹ / √π * boys 0 ((√w)⁻¹ ^ 2 * d ^ 2) = 2 / (√π * √w) * boys 0 (d ^ 2 / w)
    rcases le_total w 0 with h | h
    --> h : w ≤ 0
    · simp [sqrt_eq_zero_of_nonpos h]
    --> h : 0 ≤ w
    · rw [inv_pow, sq_sqrt h, inv_mul_eq_div]; /-> ⊢ 2 * (√w)⁻¹ / √π * boys 0 (d ^ 2 / w) = 2 / (√π * √w) * boys 0 (d ^ 2 / w) -/ ring
  --> h : ¬1234567e-15 < |d|  ⊢ qm_avg_inv w (d ^ 2) = qm_avg_inv w (d ^ 2)
  · rfl
variable {N : ℕ}
def BF (S : Particles N) (E : ℝ) (f g : Config N → ℝ) := form S f g - E * ∫ x, f x * g x
lemma BF_perm (up l E) (σ : Equiv.Perm (Fin N)) (f g : Config N → ℝ) : BF (molecule N up l) E (fun x => f (x ∘ σ)) (fun x => g (x ∘ σ)) = BF (molecule N up l) E f g := by
  rw [BF, BF, form_permute σ (fun _ => rfl) (molecule_potential_comp l σ), integral_relabel σ fun x => f x * g x]
lemma BF_neg {S : Particles N} (h : ∀ x, S.potential (-x) = S.potential x) (E) (f g : Config N → ℝ) : BF S E (fun x => f (-x)) (fun x => g (-x)) = BF S E f g := by
  have p (f : Config N → ℝ) (v x) : pd v (fun x => f (-x)) x = -pd v f (-x) := by
    simpa [pd] using pd_affine (ContinuousLinearEquiv.neg ℝ) 0 f v x
  have : (volume : Measure (Config N)).IsNegInvariant := Measure.pi.isNegInvariant _
  rw [BF, BF, integral_neg_eq_self fun x => f x * g x]; congr 1
  --> ⊢ (form S (fun x => f (-x)) fun x => g (-x)) = form S f g
  rw [form, ← integral_neg_eq_self]; /-> ⊢ ∫ (x : Config N), ∑ i, ∑ k, pd (unitOf i k) (fun x => f (-x)) (-x) * pd (unitOf i k) (fun x => g (-x)) (-x) / (2 * S.mass i) + S.potential (-x) * (f (- -x) * g (- -x)) = form S f g -/ simp only [p, h, neg_neg, neg_mul_neg, form]
theorem upper_gen (up l E) (σ : Equiv.Perm (Fin N)) (h2 : ∀ i, σ (σ i) = i) (hσ : ∀ i, (σ i).val < up ↔ ¬ i.val < up)
    (hp : 0 < qm_perms N up) (hV : ∀ x, (molecule N up l).potential (-x) = (molecule N up l).potential x) (K) (g : ℕ → Config N → ℝ) (hg : ∀ k < K, Trial (g k))
    (c : ℕ → ℝ) (M : ℕ → ℕ → ℝ)
    (hM : ∀ k < K, ∀ j < K, M k j = ∑ p ∈ range (qm_perms N up), qm_perm_sign N up p * ∑ m ∈ range 2, ∑ f ∈ range 2,
      BF (molecule N up l) E (g k) fun x => g j ((-1:ℝ)^m • x ∘ ((spinPerm N up p) * σ^f).symm))
    (h : ∑ k ∈ range K, c k * (c k * M k k + 2 * ∑ j ∈ range k, c j * M k j) < 0) : (molecule N up l).groundEnergy < E := by
  have R := regular_molecule N up l
  --> R : Regular (molecule N up l)
  have F : IsForm Trial (BF (molecule N up l) E) := (isL2Form_form R.weight).shift E
  have bp := BF_perm (N := N) up l E
  --> bp : ∀ (σ : Equiv.Perm (Fin N)) (f g : Config N → ℝ), (BF (molecule N up l) E (fun x => f (x ∘ ⇑σ)) fun x => g (x ∘ ⇑σ)) = BF (molecule N up l) E f g
  have bn := BF_neg hV E
  --> bn : ∀ (f g : Config N → ℝ), (BF (molecule N up l) E (fun x => f (-x)) fun x => g (-x)) = BF (molecule N up l) E f g
  have be (f) : BF (molecule N up l) E f f = (molecule N up l).energy f - E * ∫ x, f x ^ 2 := by simp only [BF, form_self, sq]
  generalize BF (molecule N up l) E = B at *
  --> B : (Config N → ℝ) → (Config N → ℝ) → ℝ
  --> hM : ∀ k < K, ∀ j < K, M k j = ∑ p ∈ range (qm_perms N up), qm_perm_sign N up p * ∑ m ∈ range 2, ∑ f ∈ range 2, B (g k) …
  --> F : IsForm Trial B
  --> bp : ∀ (σ : Equiv.Perm (Fin N)) (f g : Config N → ℝ), (B (fun x => f (x ∘ ⇑σ)) fun x => g (x ∘ ⇑σ)) = B f g
  --> bn : ∀ (f g : Config N → ℝ), (B (fun x => f (-x)) fun x => g (-x)) = B f g
  --> be : ∀ (f : Config N → ℝ), B f f = (molecule N up l).energy f - E * ∫ (x : Config N), f x ^ 2
  have ad {f g h} (a : Trial f) (b : Trial g) (c : Trial h) : B h (fun x => f x + g x) = B h f + B h g := by
    have := F.linear _ c 1 _ _ a b; simp only [one_smul, one_mul] at this; /-> this : B h (f + g) = B h f + B h g -/ exact this
  have su {f : ℕ → _} {h} (n) (d : ℕ → ℝ) (a : ∀ k < n, Trial (f k)) (c : Trial h) : B h (fun x => ∑ k ∈ range n, d k * f k x) = ∑ k ∈ range n, d k * B h (f k) := by
    rw [← (F.linear _ c).map_sum F.1 fun k hk => a k (mem_range.1 hk)]; congr 1; ext; /-> x✝ : Config N  ⊢ ∑ k ∈ range n, d k * f k x✝ = (∑ a ∈ range n, d a • f a) x✝ -/ simp
  have tn {f : Config N → ℝ} (h : Trial f) : Trial fun x => f (-x) := h.comp ⟨by fun_prop, 1, by simp⟩
  have tp {f : Config N → ℝ} (h : Trial f) (τ : Equiv.Perm _) : Trial fun x => f (x ∘ τ) := h.comp (.perm _)
  have ss (x : Config N) : (x ∘ σ) ∘ σ = x := by funext i; /-> i : Fin N  ⊢ ((x ∘ ⇑σ) ∘ ⇑σ) i = x i -/ simp [h2]
  have ng (x : Config N) (τ : Equiv.Perm _) : (-x) ∘ τ = -(x ∘ τ) := rfl
  let Y (f : Config N → ℝ) x := f x + f (x ∘ σ)
  let Z (f : Config N → ℝ) x := Y f x + Y f (-x)
  have tY {f} (h : Trial f) : Trial (Y f) := h.add (tp h σ)
  have tZ {f} (h : Trial f) : Trial (Z f) := (tY h).add (tn (tY h))
  let u k := Z (antisym up (g k))
  have ta (k) (h : k < K) := trial_antisym up (hg k h)
  --> ta : ∀ k < K, Trial (antisym up (g k))
  have tu (k) (h : k < K) : Trial (u k) := tZ (ta k h)
  have pu (k) : Pauli up (u k) := fun i j a b x => by
    --> k : ℕ;  i j : Fin N;  a : i ≠ j;  b : ↑i < up ↔ ↑j < up;  x : Fin N → Space
    --> ⊢ u k (x ∘ ⇑(Equiv.swap i j)) = -u k x
    have e : (x ∘ Equiv.swap i j) ∘ σ = (x ∘ σ) ∘ Equiv.swap (σ i) (σ j) := by
      funext k; simp only [Function.comp]; /-> k : Fin N  ⊢ x ((Equiv.swap i j) (σ k)) = x (σ ((Equiv.swap (σ i) (σ j)) k)) -/ rw [σ.injective.map_swap, h2, h2]
    have p := pauli_antisym up (g k) i j a b
    --> p : ∀ (x : Fin N → Space), antisym up (g k) (x ∘ ⇑(Equiv.swap i j)) = -antisym up (g k) x
    have q := pauli_antisym up (g k) (σ i) (σ j) (σ.injective.ne a) (by simp only [hσ, b])
    --> q : ∀ (x : Fin N → Space), antisym up (g k) (x ∘ ⇑(Equiv.swap (σ i) (σ j))) = -antisym up (g k) x
    simp only [u, Z, Y, ng, e, p, q]; simp only [← ng, p, q]; /-> ⊢ -antisym up (g k) x + -antisym up (g k) (x ∘ ⇑σ) + (-antisym up (g k) (-x) + -antisym up (g k) ((-x) ∘ ⇑σ)) = -(antisym up (g k) x + antisym up (g k) (x ∘ ⇑σ) + (antisym up (g k) (-x) + antisym up (g k) ((-x) ∘ ⇑σ))) -/ ring
  have key (k) (hk : k < K) (j) (hj : j < K) : B (u j) (u k) = 4 * qm_perms N up * M k j := by
    have T := tu j hj
    --> T : Trial (u j)
    have a := ta k hk
    --> a : Trial (antisym up (g k))
    have e1 (f : Config N → ℝ) : B (u j) (fun x => f (-x)) = B (u j) f := by
      rw [← bn (u j) f]; congr 1; ext x; /-> x : Config N  ⊢ u j x = u j (-x) -/ simp only [u, Z, neg_neg, add_comm]
    have e2 (f : Config N → ℝ) : B (u j) (fun x => f (x ∘ σ)) = B (u j) f := by
      rw [← bp σ (u j) f]; congr 1; ext x; simp only [u, Z, Y, ng, ss]; /-> x : Config N  ⊢ antisym up (g j) x + antisym up (g j) (x ∘ ⇑σ) + (antisym up (g j) (-x) + antisym up (g j) (-x ∘ ⇑σ)) = antisym up (g j) (x ∘ ⇑σ) + antisym up (g j) x + (antisym up (g j) (-x ∘ ⇑σ) + antisym up (g j) (-x)) -/ ring
    have e3 : B (u j) (antisym up (g k)) = qm_perms N up * B (g k) (u j) := by
      unfold antisym
      --> ⊢ (B (u j) fun x => ∑ p ∈ range (qm_perms N up), qm_perm_sign N up p * g k (x ∘ ⇑(Equiv.symm (spinPerm N up p)))) = ↑(qm_perms N up) * B (g k) (u j)
      rw [su _ _ (fun p _ => tp (hg k hk) _) T, sum_eq_card_nsmul (b := B (g k) (u j))]; /-> ⊢ #(range (qm_perms N up)) • B (g k) (u j) = ↑(qm_perms N up) * B (g k) (u j) -/ · simp
      --> ⊢ ∀ a ∈ range (qm_perms N up), (qm_perm_sign N up a * B (u j) fun x => g k (x ∘ ⇑(Equiv.symm (spinPerm N up a)))) = B (g k) (u j)
      intro p _
      --> p : ℕ;  a✝ : p ∈ range (qm_perms N up)
      --> ⊢ (qm_perm_sign N up p * B (u j) fun x => g k (x ∘ ⇑(Equiv.symm (spinPerm N up p)))) = B (g k) (u j)
      rw [F.symm _ _ T (tp (hg k hk) _), ← bp (spinPerm N up p)]
      --> ⊢ (qm_perm_sign N up p * B (fun x => g k ((x ∘ ⇑(spinPerm N up p)) ∘ ⇑(Equiv.symm (spinPerm N up p)))) fun x => u j (x ∘ ⇑(spinPerm N up p))) = B (g k) (u j)
      have := su 1 (fun _ => qm_perm_sign N up p) (fun _ _ => T) (hg k hk)
      --> this : (B (g k) fun x => ∑ k ∈ range 1, qm_perm_sign N up p * u j x) = ∑ k_1 ∈ range 1, qm_perm_sign N up p * B (g k) (u j)
      simp only [sum_range_one] at this
      --> this : (B (g k) fun x => qm_perm_sign N up p * u j x) = qm_perm_sign N up p * B (g k) (u j)
      simp only [pauli_spinPerm (pu j), Function.comp_assoc, Equiv.self_comp_symm, Function.comp_id, this, sign_mul_sign]
    have e4 : B (g k) (u j) = M k j := by
      have t (p) := tp (hg j hj) (spinPerm N up p).symm
      --> t : ∀ (p : ℕ), Trial fun x => g j (x ∘ ⇑(Equiv.symm (spinPerm N up p)))
      have G := hg k hk
      --> G : Trial (g k)
      rw [hM k hk j hj, show u j = fun x => ∑ p ∈ range (qm_perms N up), qm_perm_sign N up p * Z (fun x => g j (x ∘ (spinPerm N up p).symm)) x by
        ext x; simp only [u, Z, Y, antisym, mul_add, sum_add_distrib], su _ _ (fun p _ => tZ (t p)) G]
      --> ⊢ ∑ k_1 ∈ range (qm_perms N up), qm_perm_sign N up k_1 * B (g k) (Z fun x => g j (x ∘ ⇑(Equiv.symm (spinPerm N up k_1)))) = ∑ p ∈ range (qm_perms N up), qm_perm_sign N up p * ∑ m ∈ range 2, ∑ f ∈ range 2, B (g k) fun x => g j ((-1) ^ m • x ∘ ⇑(Equiv.symm (spinPerm N up p * σ ^ f)))
      refine sum_congr rfl fun p _ => congrArg _ ?_
      --> p : ℕ;  x✝ : p ∈ range (qm_perms N up)
      --> ⊢ B (g k) (Z fun x => g j (x ∘ ⇑(Equiv.symm (spinPerm N up p)))) = …
      refine (ad (tY (t p)) (tn (tY (t p))) G).trans ((congrArg₂ _ (ad (t p) (tp (t p) σ) G) (ad (tn (t p)) (tn (tp (t p) σ)) G)).trans ?_)
      --> ⊢ ((B (g k) …) + B (g k) fun x => g j ((x ∘ ⇑σ) ∘ ⇑(Equiv.symm (spinPerm N up p)))) + ((B (g k) fun x => g j ((-x) ∘ ⇑(Equiv.symm (spinPerm N up p)))) + B (g k) fun x => g j (((-x) ∘ ⇑σ) ∘ ⇑(Equiv.symm (spinPerm N up p)))) = …
      have : σ.symm = σ := Equiv.ext fun i => by rw [Equiv.symm_apply_eq, h2]
      simp only [sum_range_succ, sum_range_zero, zero_add, pow_zero, pow_one, one_smul, neg_smul, mul_one]
      --> ⊢ … = ((B (g k) fun x => g j (x ∘ ⇑(Equiv.symm (spinPerm N up p)))) + B (g k) fun x => g j (x ∘ ⇑(Equiv.symm (spinPerm N up p * σ)))) + ((B (g k) fun x => g j (-x ∘ ⇑(Equiv.symm (spinPerm N up p)))) + B (g k) fun x => g j (-x ∘ ⇑(Equiv.symm (spinPerm N up p * σ))))
      simp only [Equiv.Perm.mul_def, Equiv.symm_trans, this]; /-> ⊢ … = (… + B (g k) fun x => g j (x ∘ ⇑((Equiv.symm (spinPerm N up p)).trans σ))) + (… + B (g k) fun x => g j (-x ∘ ⇑((Equiv.symm (spinPerm N up p)).trans σ))) -/ rfl
    have : B (u j) (Y (antisym up (g k))) = _ := ad a (tp a σ) T
    --> this : B (u j) (Y (antisym up (g k))) = B (u j) (antisym up (g k)) + B (u j) fun x => antisym up (g k) (x ∘ ⇑σ)
    refine (ad (tY a) (tn (tY a)) T).trans ?_
    --> ⊢ (B (u j) (Y (antisym up (g k))) + B (u j) fun x => Y (antisym up (g k)) (-x)) = 4 * ↑(qm_perms N up) * M k j
    rw [e1, this, e2, e3, e4]; /-> ⊢ ↑(qm_perms N up) * M k j + ↑(qm_perms N up) * M k j + (↑(qm_perms N up) * M k j + ↑(qm_perms N up) * M k j) = 4 * ↑(qm_perms N up) * M k j -/ ring
  have T := F.1.sum (s := range K) (fun k hk => tu k (mem_range.1 hk)) c
  --> T : Trial (∑ a ∈ range K, c a • u a)
  refine R.groundEnergy_lt ((smoothable_pauli up).admits T ((isSubspace_pauli up).sum (fun k _ => pu k) c)) ?_
  --> ⊢ (molecule N up l).energy (∑ a ∈ range K, c a • u a) < E * ∫ (x : Config N), (∑ a ∈ range K, c a • u a) x ^ 2
  rw [← sub_neg, ← be, F.expand tu]
  --> ⊢ ∑ i ∈ range K, ∑ j ∈ range K, c i * B (u i) (u j) * c j < 0
  have (n) (hn : n ≤ K) : ∑ i ∈ range n, ∑ j ∈ range n, c i * B (u i) (u j) * c j = 4 * qm_perms N up * ∑ k ∈ range n, c k * (c k * M k k + 2 * ∑ j ∈ range k, c j * M k j) := by
    induction n with
    --> hn : 0 ≤ K
    --> ⊢ ∑ i ∈ range 0, ∑ j ∈ range 0, c i * B (u i) (u j) * c j = 4 * ↑(qm_perms N up) * ∑ k ∈ range 0, …
    | zero => simp
    | succ n ih =>
      --> ih : n ≤ K → ∑ i ∈ range n, ∑ j ∈ range n, c i * B (u i) (u j) * c j = 4 * ↑(qm_perms N up) * ∑ k ∈ range n, c k * (c k * M k k + 2 * ∑ j ∈ range k, c j * M k j)
      --> hn : n + 1 ≤ K
      --> ⊢ ∑ i ∈ range (n + 1), ∑ j ∈ range (n + 1), c i * B (u i) (u j) * c j = 4 * ↑(qm_perms N up) * ∑ k ∈ range (n + 1), …
      have : ∑ j ∈ range n, c j * B (u j) (u n) * c n + ∑ j ∈ range n, c n * B (u n) (u j) * c j = 8 * qm_perms N up * c n * ∑ j ∈ range n, c j * M n j := by
        rw [← sum_add_distrib, mul_sum]; refine sum_congr rfl fun j hj => ?_
        --> j : ℕ;  hj : j ∈ range n
        --> ⊢ c j * B (u j) (u n) * c n + c n * B (u n) (u j) * c j = 8 * ↑(qm_perms N up) * c n * (c j * M n j)
        have hj : j < K := by simp at hj; /-> hj : j < n -/ omega
        rw [F.symm _ _ (tu n hn) (tu j hj), key n hn j hj]; /-> ⊢ c j * (4 * ↑(qm_perms N up) * M n j) * c n + c n * (4 * ↑(qm_perms N up) * M n j) * c j = … -/ ring
      simp only [sum_range_succ, sum_add_distrib]; rw [ih (by omega), key n hn n hn]; /-> ⊢ 4 * ↑(qm_perms N up) * ∑ k ∈ range n, … + ∑ j ∈ range n, c n * B (u n) (u j) * c j + (∑ x ∈ range n, c x * B (u x) (u n) * c n + c n * (4 * ↑(qm_perms N up) * M n n) * c n) = 4 * ↑(qm_perms N up) * (∑ k ∈ range n, c k * (c k * M k k + 2 * ∑ j ∈ range k, c j * M k j) + c n * (c n * M n n + 2 * ∑ j ∈ range n, c j * M n j)) -/ linear_combination this
  rw [this K le_rfl]; /-> ⊢ 4 * ↑(qm_perms N up) * ∑ k ∈ range K, c k * (c k * M k k + 2 * ∑ j ∈ range k, c j * M k j) < 0 -/ exact mul_neg_of_pos_of_neg (by positivity) h
def zax (s : ℕ → ℝ) (i k : ℕ) : ℝ := if k = 2 then s i else 0
theorem BF_gauss (up n) (Z X : ℕ → ℝ) (E) {A B} (hA : (square N A).PosDef) (hB : (square N B).PosDef) (s t m : ℕ → ℝ) (C K)
    (hC : C = fun i j => A i j + B i j) (hK : K = eliminate C N) (hm : m = fun i => ∑ j ∈ range N, K i j * (∑ l ∈ range N, A j l * s l + ∑ l ∈ range N, B j l * t l)) :
    BF (molecule N up (nucleiOf n Z (zax X))) E (gauss (square N A) (points N (zax s))) (gauss (square N B) (points N (zax t))) =
    exp (∑ i ∈ range N, (s i - t i) * ∑ j ∈ range N, A i j * (m j - s j)) * √(π ^ N / ∏ k ∈ range N, eliminate C k k k) ^ 3 *
    (∑ i ∈ range N, (3 * (∑ j ∈ range N, A i j * ∑ l ∈ range N, K j l * B i l) - 2 * (∑ j ∈ range N, A i j * (m j - s j)) ^ 2 +
      (∑ j ∈ range i, cavg (K i i - K i j - K j i + K j j) (m i - m j) - ∑ a ∈ range n, Z a * cavg (K i i) (m i - X a))) + (nuclearRepulsion (nucleiOf n Z (zax X)) - E)) := by
  obtain ⟨a, b, c, d⟩ := of_tables hA hB (zax s) (zax t) C K (zax m) hC hK (by ext i k; /-> i k : ℕ  ⊢ zax m i k = ∑ j ∈ range N, K i j * ∑ l ∈ range N, (A j l * zax s l k + B j l * zax t l k) -/ by_cases h : k = 2 <;> simp [zax, h, hm, sum_add_distrib])
  --> a : (square N A + square N B)⁻¹ = square N K
  --> b : centre (square N A) (square N B) (points N (zax s)) (points N (zax t)) = points N (zax m)
  --> c : overlap (square N A) (square N B) (points N (zax s)) (points N (zax t)) = rexp (∑ i ∈ range N, ∑ k ∈ range 3, (zax s i k - zax t i k) * ∑ j ∈ range N, A i j * (zax m j k - zax s j k)) * √(π ^ N / ∏ k ∈ range N, eliminate C k k k) ^ 3
  --> d : ∀ (i : Fin N), kineticRatio (square N A) (square N B) (points N (zax s)) (points N (zax t)) i = 3 * ∑ j ∈ range N, A (↑i) j * ∑ l ∈ range N, K j l * B (↑i) l - 2 * ∑ k ∈ range 3, (∑ j ∈ range N, A (↑i) j * (zax m j k - zax s j k)) ^ 2
  rw [BF, form_gauss (regular_molecule ..).weight hA hB, integral_gauss_mul hA hB, avg_molecule (hA.add hB).inv, a, b, c, mul_comm E, ← mul_sub]
  congr 1
  --> ⊢ rexp (∑ i ∈ range N, ∑ k ∈ range 3, (zax s i k - zax t i k) * ∑ j ∈ range N, A i j * (zax m j k - zax s j k)) * … = rexp (∑ i ∈ range N, (s i - t i) * ∑ j ∈ range N, A i j * (m j - s j)) * √(π ^ N / ∏ k ∈ range N, eliminate C k k k) ^ 3
  · simp [zax, sum_range_succ]
  rw [← add_assoc, add_sub_assoc, ← sum_add_distrib, sum_range]; congr 1
  refine sum_congr rfl fun i _ => ?_
  --> i : Fin N;  x✝ : i ∈ univ  ⊢ (long)
  rw [d, sum_nucleiOf, ← Nat.Iio_eq_range i, ← Fin.map_valEmbedding_Iio, sum_map]
  simp [zax, sum_range_succ, molecule, cavg_eq, square, points, EuclideanSpace.norm_sq_eq, Fin.sum_univ_three]
lemma gauss_sg (A) (s : ℕ → ℝ) (m : ℕ) (x : Config N) : gauss A (points N (zax s)) ((-1:ℝ)^m • x) = gauss A (points N (zax fun i => (-1)^m * s i)) x := by
  rcases neg_one_pow_eq_or ℝ m with h | h <;> simp only [h, one_smul, one_mul, neg_smul]
  --> h : (-1) ^ m = -1  ⊢ gauss A (points N (zax s)) (-x) = gauss A (points N (zax fun i => -1 * s i)) x
  refine (gauss_comp_isometry (.neg ℝ) _ x).trans ?_
  --> ⊢ gauss A (⇑(LinearIsometryEquiv.neg ℝ).symm ∘ points N (zax s)) x = …
  congr 1; ext i k; /-> i : Fin N;  k : Fin 3  ⊢ (… i).ofLp k = (points N (zax fun i => -1 * s i) i).ofLp k -/ by_cases h : k.val = 2 <;> simp [points, zax, h]
lemma hyd_low : -1/2 ≤ (molecule 1 1 hydrogen).groundEnergy := by
  have R := regular_molecule 1 1 hydrogen
  --> R : Regular (molecule 1 1 hydrogen)
  refine R.le_groundEnergy_iff.2 fun ψ h _ => ?_
  --> ψ : (Fin 1 → Space) → ℝ;  h : Test ψ;  x✝ : (molecule 1 1 hydrogen).Allowed ψ
  --> ⊢ -1 / 2 * ∫ (x : Fin 1 → Space), ψ x ^ 2 ≤ (molecule 1 1 hydrogen).energy ψ
  have := lift₁ (t := (∅ : Finset ℕ)) (M := 0) (f := 0) (e := -1/2) (v := fun x => -1 / ‖x - 0‖) h 0 (by fun_prop) (by simp) fun u hu => by
    --> u : Space → ℝ;  hu : Test u
    --> ⊢ -1 / 2 * ∫ (y : Space), u y ^ 2 ≤ form₁ (fun x => -1 / ‖x - 0‖) u u + ∑ a ∈ ∅, ∑ b ∈ ∅, 0 a b * ((∫ (y : Space), 0 a y * u y) * ∫ (y : Space), 0 b y * u y)
    simpa [hydrogenShells, bohrLevel] using hydrogen_shells one_pos 0 0 hu
  --> this : -1 / 2 * ∫ (x : Config 1), ψ x ^ 2 ≤ ((∫ (x : Config 1), gradSqOf 0 ψ x) / 2 + ∫ (x : Config 1), -1 / ‖x 0 - 0‖ * ψ x ^ 2) + ∑ a ∈ ∅, ∑ b ∈ ∅, 0 a b * rdm₁ ψ 0 (0 a) (0 b)
  have z : (!₂[0,0,0] : Space) = 0 := by ext i; /-> i : Fin 3  ⊢ !₂[0, 0, 0].ofLp i = WithLp.ofLp 0 i -/ fin_cases i <;> rfl
  rw [energy_eq R.weight h.trial]
  --> ⊢ … ≤ ∑ i, (∫ (x : Config 1), gradSqOf i ψ x) / (2 * (molecule 1 1 hydrogen).mass i) + ∫ (x : Fin 1 → Space), (molecule 1 1 hydrogen).potential x * ψ x ^ 2
  simpa [molecule, coulomb, hydrogen, nuclearRepulsion, z, neg_div, show Iio (0 : Fin 1) = ∅ from rfl] using this
end BH
end
end

-- Module UNuc
section
noncomputable section
namespace BH
open QM Finset Numerics Real ECG
lemma u_nuc : nuclei = nucleiOf 3 u_Z (zax u_X) := rfl
lemma u_rep : nuclearRepulsion nuclei = 8.5 / 2.507 := by
  rw [u_nuc, nuclearRepulsion_nucleiOf]
  simp [sum_range_succ, zax, u_Z, u_X, sqrt_sq_eq_abs] <;> norm_num
end BH
end
end

-- Module UOrb
def UOrb.Facts : Prop :=
  (∀ «A» : ℕ, «A» < (3 : ℕ) → (∀ «m» : ℕ, «m» < (9 : ℕ) → (Numerics.psd (Numerics.«u_nk» «m») fun «v» «w» : ℕ => ((-(∑ «i» ∈ Finset.range (Numerics.«u_nX» «m»), ((Numerics.«u_U» «m» «A» ((Numerics.«u_nX» «m») + «v») «i») * (Numerics.«u_V3» «m» «A» «w» «i»)))) - (if («v» = … (the rest restates the numerics in Lean)
section
set_option maxHeartbeats 400000
noncomputable section
namespace BH
open QM Finset Numerics
lemma u_Pe : u_P = u_Pf := by
  funext m A v a; unfold u_P
  --> m A v a : ℕ
  --> ⊢ (if m = 0 then u_Pt0 A v a else if m = 1 then u_Pt1 A v a else if m = 2 then u_Pt2 A v a else if m = 3 then u_Pt3 A v a else if m = 4 then u_Pt4 A v a else if m = 5 then u_Pt5 A v a else if m = 6 then u_Pt6 A v a else if m = 7 then u_Pt7 A v a else if m = 8 then u_Pt8 A v a else u_Pf m A v a) = u_Pf m A v a
  simp only [u_Pt0, u_Pt1, u_Pt2, u_Pt3, u_Pt4, u_Pt5, u_Pt6, u_Pt7, u_Pt8]
  --> ⊢ (if m = 0 then u_Pf 0 A v a else if m = 1 then u_Pf 1 A v a else if m = 2 then u_Pf 2 A v a else if m = 3 then u_Pf 3 A v a else if m = 4 then u_Pf 4 A v a else if m = 5 then u_Pf 5 A v a else if m = 6 then u_Pf 6 A v a else if m = 7 then u_Pf 7 A v a else if m = 8 then u_Pf 8 A v a else u_Pf m A v a) = u_Pf m A v a
  generalize u_Pf = f
  --> f : ℕ → ℕ → ℕ → ℕ → ℝ
  --> ⊢ (if m = 0 then f 0 A v a else if m = 1 then f 1 A v a else if m = 2 then f 2 A v a else if m = 3 then f 3 A v a else if m = 4 then f 4 A v a else if m = 5 then f 5 A v a else if m = 6 then f 6 A v a else if m = 7 then f 7 A v a else if m = 8 then f 8 A v a else f m A v a) = f m A v a
  repeat refine ite_eq_iff'.2 ⟨fun h => by rw [h], fun _ => ?_⟩
  --> x✝⁸ : ¬m = 0;  x✝⁷ : ¬m = 1;  x✝⁶ : ¬m = 2;  x✝⁵ : ¬m = 3;  x✝⁴ : ¬m = 4;  x✝³ : ¬m = 5;  x✝² : ¬m = 6
  --> x✝¹ : ¬m = 7;  x✝ : ¬m = 8  ⊢ f m A v a = f m A v a
  rfl
lemma u_Uoe : u_Uo = u_Uof := by
  funext m A v a; unfold u_Uo
  --> m A v a : ℕ
  --> ⊢ (if m = 0 then u_Uot0 A v a else if m = 1 then u_Uot1 A v a else if m = 2 then u_Uot2 A v a else if m = 3 then u_Uot3 A v a else if m = 4 then u_Uot4 A v a else if m = 5 then u_Uot5 A v a else if m = 6 then u_Uot6 A v a else if m = 7 then u_Uot7 A v a else if m = 8 then u_Uot8 A v a else u_Uof m A v a) = u_Uof m A v a
  simp only [u_Uot0, u_Uot1, u_Uot2, u_Uot3, u_Uot4, u_Uot5, u_Uot6, u_Uot7, u_Uot8]
  --> ⊢ (if m = 0 then u_Uof 0 A v a else if m = 1 then u_Uof 1 A v a else if m = 2 then u_Uof 2 A v a else if m = 3 then u_Uof 3 A v a else if m = 4 then u_Uof 4 A v a else if m = 5 then u_Uof 5 A v a else if m = 6 then u_Uof 6 A v a else if m = 7 then u_Uof 7 A v a else if m = 8 then u_Uof 8 A v a else u_Uof m A v a) = u_Uof m A v a
  generalize u_Uof = f
  --> f : ℕ → ℕ → ℕ → ℕ → ℝ
  --> ⊢ (if m = 0 then f 0 A v a else if m = 1 then f 1 A v a else if m = 2 then f 2 A v a else if m = 3 then f 3 A v a else if m = 4 then f 4 A v a else if m = 5 then f 5 A v a else if m = 6 then f 6 A v a else if m = 7 then f 7 A v a else if m = 8 then f 8 A v a else f m A v a) = f m A v a
  repeat refine ite_eq_iff'.2 ⟨fun h => by rw [h], fun _ => ?_⟩
  --> x✝⁸ : ¬m = 0;  x✝⁷ : ¬m = 1;  x✝⁶ : ¬m = 2;  x✝⁵ : ¬m = 3;  x✝⁴ : ¬m = 4;  x✝³ : ¬m = 5;  x✝² : ¬m = 6
  --> x✝¹ : ¬m = 7;  x✝ : ¬m = 8  ⊢ f m A v a = f m A v a
  rfl
lemma u_Ue : u_U = u_Uf := by
  funext m A v i; unfold u_U
  --> m A v i : ℕ
  --> ⊢ (if m = 0 then u_Ut0 A v i else if m = 1 then u_Ut1 A v i else if m = 2 then u_Ut2 A v i else if m = 3 then u_Ut3 A v i else if m = 4 then u_Ut4 A v i else if m = 5 then u_Ut5 A v i else if m = 6 then u_Ut6 A v i else if m = 7 then u_Ut7 A v i else if m = 8 then u_Ut8 A v i else u_Uf m A v i) = u_Uf m A v i
  simp only [u_Ut0, u_Ut1, u_Ut2, u_Ut3, u_Ut4, u_Ut5, u_Ut6, u_Ut7, u_Ut8]
  --> ⊢ (if m = 0 then u_Uf 0 A v i else if m = 1 then u_Uf 1 A v i else if m = 2 then u_Uf 2 A v i else if m = 3 then u_Uf 3 A v i else if m = 4 then u_Uf 4 A v i else if m = 5 then u_Uf 5 A v i else if m = 6 then u_Uf 6 A v i else if m = 7 then u_Uf 7 A v i else if m = 8 then u_Uf 8 A v i else u_Uf m A v i) = u_Uf m A v i
  generalize u_Uf = f
  --> f : ℕ → ℕ → ℕ → ℕ → ℝ
  --> ⊢ (if m = 0 then f 0 A v i else if m = 1 then f 1 A v i else if m = 2 then f 2 A v i else if m = 3 then f 3 A v i else if m = 4 then f 4 A v i else if m = 5 then f 5 A v i else if m = 6 then f 6 A v i else if m = 7 then f 7 A v i else if m = 8 then f 8 A v i else f m A v i) = f m A v i
  repeat refine ite_eq_iff'.2 ⟨fun h => by rw [h], fun _ => ?_⟩
  --> x✝⁸ : ¬m = 0;  x✝⁷ : ¬m = 1;  x✝⁶ : ¬m = 2;  x✝⁵ : ¬m = 3;  x✝⁴ : ¬m = 4;  x✝³ : ¬m = 5;  x✝² : ¬m = 6
  --> x✝¹ : ¬m = 7;  x✝ : ¬m = 8  ⊢ f m A v i = f m A v i
  rfl
lemma u_Fe : u_F = u_Ff := by
  funext m A v i; unfold u_F
  --> m A v i : ℕ
  --> ⊢ (if m = 0 then u_Ft0 A v i else if m = 1 then u_Ft1 A v i else if m = 2 then u_Ft2 A v i else if m = 3 then u_Ft3 A v i else if m = 4 then u_Ft4 A v i else if m = 5 then u_Ft5 A v i else if m = 6 then u_Ft6 A v i else if m = 7 then u_Ft7 A v i else if m = 8 then u_Ft8 A v i else u_Ff m A v i) = u_Ff m A v i
  simp only [u_Ft0, u_Ft1, u_Ft2, u_Ft3, u_Ft4, u_Ft5, u_Ft6, u_Ft7, u_Ft8]
  --> ⊢ (if m = 0 then u_Ff 0 A v i else if m = 1 then u_Ff 1 A v i else if m = 2 then u_Ff 2 A v i else if m = 3 then u_Ff 3 A v i else if m = 4 then u_Ff 4 A v i else if m = 5 then u_Ff 5 A v i else if m = 6 then u_Ff 6 A v i else if m = 7 then u_Ff 7 A v i else if m = 8 then u_Ff 8 A v i else u_Ff m A v i) = u_Ff m A v i
  generalize u_Ff = f
  --> f : ℕ → ℕ → ℕ → ℕ → ℝ
  --> ⊢ (if m = 0 then f 0 A v i else if m = 1 then f 1 A v i else if m = 2 then f 2 A v i else if m = 3 then f 3 A v i else if m = 4 then f 4 A v i else if m = 5 then f 5 A v i else if m = 6 then f 6 A v i else if m = 7 then f 7 A v i else if m = 8 then f 8 A v i else f m A v i) = f m A v i
  repeat refine ite_eq_iff'.2 ⟨fun h => by rw [h], fun _ => ?_⟩
  --> x✝⁸ : ¬m = 0;  x✝⁷ : ¬m = 1;  x✝⁶ : ¬m = 2;  x✝⁵ : ¬m = 3;  x✝⁴ : ¬m = 4;  x✝³ : ¬m = 5;  x✝² : ¬m = 6
  --> x✝¹ : ¬m = 7;  x✝ : ¬m = 8  ⊢ f m A v i = f m A v i
  rfl
lemma u_Se : u_S = u_Sf := by
  funext m i j; unfold u_S
  --> m i j : ℕ
  --> ⊢ (if m = 0 then u_St0 i j else if m = 1 then u_St1 i j else if m = 2 then u_St2 i j else if m = 3 then u_St3 i j else if m = 4 then u_St4 i j else if m = 5 then u_St5 i j else if m = 6 then u_St6 i j else if m = 7 then u_St7 i j else if m = 8 then u_St8 i j else u_Sf m i j) = u_Sf m i j
  simp only [u_St0, u_St1, u_St2, u_St3, u_St4, u_St5, u_St6, u_St7, u_St8]
  --> ⊢ (if m = 0 then u_Sf 0 i j else if m = 1 then u_Sf 1 i j else if m = 2 then u_Sf 2 i j else if m = 3 then u_Sf 3 i j else if m = 4 then u_Sf 4 i j else if m = 5 then u_Sf 5 i j else if m = 6 then u_Sf 6 i j else if m = 7 then u_Sf 7 i j else if m = 8 then u_Sf 8 i j else u_Sf m i j) = u_Sf m i j
  generalize u_Sf = f
  --> f : ℕ → ℕ → ℕ → ℝ
  --> ⊢ (if m = 0 then f 0 i j else if m = 1 then f 1 i j else if m = 2 then f 2 i j else if m = 3 then f 3 i j else if m = 4 then f 4 i j else if m = 5 then f 5 i j else if m = 6 then f 6 i j else if m = 7 then f 7 i j else if m = 8 then f 8 i j else f m i j) = f m i j
  repeat refine ite_eq_iff'.2 ⟨fun h => by rw [h], fun _ => ?_⟩
  --> x✝⁸ : ¬m = 0;  x✝⁷ : ¬m = 1;  x✝⁶ : ¬m = 2;  x✝⁵ : ¬m = 3;  x✝⁴ : ¬m = 4;  x✝³ : ¬m = 5;  x✝² : ¬m = 6
  --> x✝¹ : ¬m = 7;  x✝ : ¬m = 8  ⊢ f m i j = f m i j
  rfl
lemma u_Qe : u_Q = u_Qf := by
  funext m A i j; unfold u_Q
  --> m A i j : ℕ
  --> ⊢ (if m = 0 then u_Qt0 A i j else if m = 1 then u_Qt1 A i j else if m = 2 then u_Qt2 A i j else if m = 3 then u_Qt3 A i j else if m = 4 then u_Qt4 A i j else if m = 5 then u_Qt5 A i j else if m = 6 then u_Qt6 A i j else if m = 7 then u_Qt7 A i j else if m = 8 then u_Qt8 A i j else u_Qf m A i j) = u_Qf m A i j
  simp only [u_Qt0, u_Qt1, u_Qt2, u_Qt3, u_Qt4, u_Qt5, u_Qt6, u_Qt7, u_Qt8]
  --> ⊢ (if m = 0 then u_Qf 0 A i j else if m = 1 then u_Qf 1 A i j else if m = 2 then u_Qf 2 A i j else if m = 3 then u_Qf 3 A i j else if m = 4 then u_Qf 4 A i j else if m = 5 then u_Qf 5 A i j else if m = 6 then u_Qf 6 A i j else if m = 7 then u_Qf 7 A i j else if m = 8 then u_Qf 8 A i j else u_Qf m A i j) = u_Qf m A i j
  generalize u_Qf = f
  --> f : ℕ → ℕ → ℕ → ℕ → ℝ
  --> ⊢ (if m = 0 then f 0 A i j else if m = 1 then f 1 A i j else if m = 2 then f 2 A i j else if m = 3 then f 3 A i j else if m = 4 then f 4 A i j else if m = 5 then f 5 A i j else if m = 6 then f 6 A i j else if m = 7 then f 7 A i j else if m = 8 then f 8 A i j else f m A i j) = f m A i j
  repeat refine ite_eq_iff'.2 ⟨fun h => by rw [h], fun _ => ?_⟩
  --> x✝⁸ : ¬m = 0;  x✝⁷ : ¬m = 1;  x✝⁶ : ¬m = 2;  x✝⁵ : ¬m = 3;  x✝⁴ : ¬m = 4;  x✝³ : ¬m = 5;  x✝² : ¬m = 6
  --> x✝¹ : ¬m = 7;  x✝ : ¬m = 8  ⊢ f m A i j = f m A i j
  rfl
lemma u_N1e : u_N1 = u_N1f := by
  funext m A i j; unfold u_N1
  --> m A i j : ℕ
  --> ⊢ (if m = 0 then u_N1t0 A i j else if m = 1 then u_N1t1 A i j else if m = 2 then u_N1t2 A i j else if m = 3 then u_N1t3 A i j else if m = 4 then u_N1t4 A i j else if m = 5 then u_N1t5 A i j else if m = 6 then u_N1t6 A i j else if m = 7 then u_N1t7 A i j else if m = 8 then u_N1t8 A i j else u_N1f m A i j) = u_N1f m A i j
  simp only [u_N1t0, u_N1t1, u_N1t2, u_N1t3, u_N1t4, u_N1t5, u_N1t6, u_N1t7, u_N1t8]
  --> ⊢ (if m = 0 then u_N1f 0 A i j else if m = 1 then u_N1f 1 A i j else if m = 2 then u_N1f 2 A i j else if m = 3 then u_N1f 3 A i j else if m = 4 then u_N1f 4 A i j else if m = 5 then u_N1f 5 A i j else if m = 6 then u_N1f 6 A i j else if m = 7 then u_N1f 7 A i j else if m = 8 then u_N1f 8 A i j else u_N1f m A i j) = u_N1f m A i j
  generalize u_N1f = f
  --> f : ℕ → ℕ → ℕ → ℕ → ℝ
  --> ⊢ (if m = 0 then f 0 A i j else if m = 1 then f 1 A i j else if m = 2 then f 2 A i j else if m = 3 then f 3 A i j else if m = 4 then f 4 A i j else if m = 5 then f 5 A i j else if m = 6 then f 6 A i j else if m = 7 then f 7 A i j else if m = 8 then f 8 A i j else f m A i j) = f m A i j
  repeat refine ite_eq_iff'.2 ⟨fun h => by rw [h], fun _ => ?_⟩
  --> x✝⁸ : ¬m = 0;  x✝⁷ : ¬m = 1;  x✝⁶ : ¬m = 2;  x✝⁵ : ¬m = 3;  x✝⁴ : ¬m = 4;  x✝³ : ¬m = 5;  x✝² : ¬m = 6
  --> x✝¹ : ¬m = 7;  x✝ : ¬m = 8  ⊢ f m A i j = f m A i j
  rfl
lemma u_N2e : u_N2 = u_N2f := …  -- left out, as it's much like another proof
lemma u_N3e : u_N3 = u_N3f := …  -- left out, as it's much like another proof
lemma u_V1e : u_V1 = u_V1f := …  -- left out, as it's much like another proof
lemma u_V2e : u_V2 = u_V2f := …  -- left out, as it's much like another proof
lemma u_V3e : u_V3 = u_V3f := …  -- left out, as it's much like another proof
lemma u_MSe : u_MS = u_MSf := by
  funext m v w; unfold u_MS
  --> m v w : ℕ
  --> ⊢ (if m = 0 then u_MSt0 v w else if m = 1 then u_MSt1 v w else if m = 2 then u_MSt2 v w else if m = 3 then u_MSt3 v w else if m = 4 then u_MSt4 v w else if m = 5 then u_MSt5 v w else if m = 6 then u_MSt6 v w else if m = 7 then u_MSt7 v w else if m = 8 then u_MSt8 v w else u_MSf m v w) = u_MSf m v w
  simp only [u_MSt0, u_MSt1, u_MSt2, u_MSt3, u_MSt4, u_MSt5, u_MSt6, u_MSt7, u_MSt8]
  --> ⊢ (if m = 0 then u_MSf 0 v w else if m = 1 then u_MSf 1 v w else if m = 2 then u_MSf 2 v w else if m = 3 then u_MSf 3 v w else if m = 4 then u_MSf 4 v w else if m = 5 then u_MSf 5 v w else if m = 6 then u_MSf 6 v w else if m = 7 then u_MSf 7 v w else if m = 8 then u_MSf 8 v w else u_MSf m v w) = u_MSf m v w
  generalize u_MSf = f
  --> f : ℕ → ℕ → ℕ → ℝ
  --> ⊢ (if m = 0 then f 0 v w else if m = 1 then f 1 v w else if m = 2 then f 2 v w else if m = 3 then f 3 v w else if m = 4 then f 4 v w else if m = 5 then f 5 v w else if m = 6 then f 6 v w else if m = 7 then f 7 v w else if m = 8 then f 8 v w else f m v w) = f m v w
  repeat refine ite_eq_iff'.2 ⟨fun h => by rw [h], fun _ => ?_⟩
  --> x✝⁸ : ¬m = 0;  x✝⁷ : ¬m = 1;  x✝⁶ : ¬m = 2;  x✝⁵ : ¬m = 3;  x✝⁴ : ¬m = 4;  x✝³ : ¬m = 5;  x✝² : ¬m = 6
  --> x✝¹ : ¬m = 7;  x✝ : ¬m = 8  ⊢ f m v w = f m v w
  rfl
lemma u_MOe : u_MO = u_MOf := by
  funext m j v; unfold u_MO
  --> m j v : ℕ
  --> ⊢ (if m = 0 then u_MOt0 j v else if m = 1 then u_MOt1 j v else if m = 2 then u_MOt2 j v else if m = 3 then u_MOt3 j v else if m = 4 then u_MOt4 j v else if m = 5 then u_MOt5 j v else if m = 6 then u_MOt6 j v else if m = 7 then u_MOt7 j v else if m = 8 then u_MOt8 j v else u_MOf m j v) = u_MOf m j v
  simp only [u_MOt0, u_MOt1, u_MOt2, u_MOt3, u_MOt4, u_MOt5, u_MOt6, u_MOt7, u_MOt8]
  --> ⊢ (if m = 0 then u_MOf 0 j v else if m = 1 then u_MOf 1 j v else if m = 2 then u_MOf 2 j v else if m = 3 then u_MOf 3 j v else if m = 4 then u_MOf 4 j v else if m = 5 then u_MOf 5 j v else if m = 6 then u_MOf 6 j v else if m = 7 then u_MOf 7 j v else if m = 8 then u_MOf 8 j v else u_MOf m j v) = u_MOf m j v
  generalize u_MOf = f
  --> f : ℕ → ℕ → ℕ → ℝ
  --> ⊢ (if m = 0 then f 0 j v else if m = 1 then f 1 j v else if m = 2 then f 2 j v else if m = 3 then f 3 j v else if m = 4 then f 4 j v else if m = 5 then f 5 j v else if m = 6 then f 6 j v else if m = 7 then f 7 j v else if m = 8 then f 8 j v else f m j v) = f m j v
  repeat refine ite_eq_iff'.2 ⟨fun h => by rw [h], fun _ => ?_⟩
  --> x✝⁸ : ¬m = 0;  x✝⁷ : ¬m = 1;  x✝⁶ : ¬m = 2;  x✝⁵ : ¬m = 3;  x✝⁴ : ¬m = 4;  x✝³ : ¬m = 5;  x✝² : ¬m = 6
  --> x✝¹ : ¬m = 7;  x✝ : ¬m = 8  ⊢ f m j v = f m j v
  rfl
lemma u_hCe : u_hC = u_hCf := by
  funext m j a; unfold u_hC
  --> m j a : ℕ
  --> ⊢ (if m = 0 then u_hCt0 j a else if m = 1 then u_hCt1 j a else if m = 2 then u_hCt2 j a else if m = 3 then u_hCt3 j a else if m = 4 then u_hCt4 j a else if m = 5 then u_hCt5 j a else if m = 6 then u_hCt6 j a else if m = 7 then u_hCt7 j a else if m = 8 then u_hCt8 j a else u_hCf m j a) = u_hCf m j a
  simp only [u_hCt0, u_hCt1, u_hCt2, u_hCt3, u_hCt4, u_hCt5, u_hCt6, u_hCt7, u_hCt8]
  --> ⊢ (if m = 0 then u_hCf 0 j a else if m = 1 then u_hCf 1 j a else if m = 2 then u_hCf 2 j a else if m = 3 then u_hCf 3 j a else if m = 4 then u_hCf 4 j a else if m = 5 then u_hCf 5 j a else if m = 6 then u_hCf 6 j a else if m = 7 then u_hCf 7 j a else if m = 8 then u_hCf 8 j a else u_hCf m j a) = u_hCf m j a
  generalize u_hCf = f
  --> f : ℕ → ℕ → ℕ → ℝ
  --> ⊢ (if m = 0 then f 0 j a else if m = 1 then f 1 j a else if m = 2 then f 2 j a else if m = 3 then f 3 j a else if m = 4 then f 4 j a else if m = 5 then f 5 j a else if m = 6 then f 6 j a else if m = 7 then f 7 j a else if m = 8 then f 8 j a else f m j a) = f m j a
  repeat refine ite_eq_iff'.2 ⟨fun h => by rw [h], fun _ => ?_⟩
  --> x✝⁸ : ¬m = 0;  x✝⁷ : ¬m = 1;  x✝⁶ : ¬m = 2;  x✝⁵ : ¬m = 3;  x✝⁴ : ¬m = 4;  x✝³ : ¬m = 5;  x✝² : ¬m = 6
  --> x✝¹ : ¬m = 7;  x✝ : ¬m = 8  ⊢ f m j a = f m j a
  rfl
lemma u_Tme : u_Tm = u_Tmf := by
  funext m i j; unfold u_Tm
  --> m i j : ℕ
  --> ⊢ (if m = 0 then u_Tmt0 i j else if m = 1 then u_Tmt1 i j else if m = 2 then u_Tmt2 i j else if m = 3 then u_Tmt3 i j else if m = 4 then u_Tmt4 i j else if m = 5 then u_Tmt5 i j else if m = 6 then u_Tmt6 i j else if m = 7 then u_Tmt7 i j else if m = 8 then u_Tmt8 i j else u_Tmf m i j) = u_Tmf m i j
  simp only [u_Tmt0, u_Tmt1, u_Tmt2, u_Tmt3, u_Tmt4, u_Tmt5, u_Tmt6, u_Tmt7, u_Tmt8]
  --> ⊢ (if m = 0 then u_Tmf 0 i j else if m = 1 then u_Tmf 1 i j else if m = 2 then u_Tmf 2 i j else if m = 3 then u_Tmf 3 i j else if m = 4 then u_Tmf 4 i j else if m = 5 then u_Tmf 5 i j else if m = 6 then u_Tmf 6 i j else if m = 7 then u_Tmf 7 i j else if m = 8 then u_Tmf 8 i j else u_Tmf m i j) = u_Tmf m i j
  generalize u_Tmf = f
  --> f : ℕ → ℕ → ℕ → ℝ
  --> ⊢ (if m = 0 then f 0 i j else if m = 1 then f 1 i j else if m = 2 then f 2 i j else if m = 3 then f 3 i j else if m = 4 then f 4 i j else if m = 5 then f 5 i j else if m = 6 then f 6 i j else if m = 7 then f 7 i j else if m = 8 then f 8 i j else f m i j) = f m i j
  repeat refine ite_eq_iff'.2 ⟨fun h => by rw [h], fun _ => ?_⟩
  --> x✝⁸ : ¬m = 0;  x✝⁷ : ¬m = 1;  x✝⁶ : ¬m = 2;  x✝⁵ : ¬m = 3;  x✝⁴ : ¬m = 4;  x✝³ : ¬m = 5;  x✝² : ¬m = 6
  --> x✝¹ : ¬m = 7;  x✝ : ¬m = 8  ⊢ f m i j = f m i j
  rfl

lemma u_pos (m j) : 0 < u_ex m j := lt_max_of_lt_right (by norm_num)
lemma u_osl (p) : u_os p < 17 := by unfold u_os; /-> ⊢ min (u_osd p) 16 < 17 -/ omega
def u_pf (m j : ℕ) : ℕ → R1 := pf (u_ex m j) (u_zz m j)
def u_e (s j : ℕ) : R1 := u_pf (am s) j s
def u_orb (m a : ℕ) : ℕ → R1 := ∑ j ∈ range (u_nP m), u_C m a j • u_pf m j
def u_o (p : ℕ) : R1 := u_orb (am (u_os p)) (u_ok p) (u_os p)
def u_tf := tf (fun s => u_nX (am s)) (fun s => u_Tm (am s)) u_e
lemma u_ip (s t i j) : ip (u_e s i) (u_e t j) = if s = t then u_S (am s) i j else 0 := by
  refine (ip_pf (u_pos ..) (u_pos ..) ..).trans ?_
  --> ⊢ (if s = t then obS (am s) (u_ex (am s) i) (u_zz (am s) i) (u_ex (am t) j) (u_zz (am t) j) 1 0 else 0) = if s = t then u_S (am s) i j else 0
  split_ifs with h
  --> h : s = t
  --> ⊢ obS (am s) (u_ex (am s) i) (u_zz (am s) i) (u_ex (am t) j) (u_zz (am t) j) 1 0 = u_S (am s) i j
  · rw [h, u_Se]; /-> ⊢ obS (am t) (u_ex (am t) i) (u_zz (am t) i) (u_ex (am t) j) (u_zz (am t) j) 1 0 = u_Sf (am t) i j -/ rfl
  --> h : ¬s = t  ⊢ 0 = 0
  · rfl
lemma u_orb_ap (s a) : u_orb (am s) a s = ∑ j ∈ range (u_nP (am s)), u_C (am s) a j • u_e s j := by rw [u_orb, Finset.sum_apply]; /-> ⊢ ∑ c ∈ range (u_nP (am s)), (u_C (am s) a c • u_pf (am s) c) s = … -/ rfl
section
variable (h : UOrb.Facts)
include h
lemma u_le {s} (hs : s < 17) : u_nP (am s) ≤ u_nG (am s) ∧ u_nG (am s) ≤ u_nX (am s) := h.2.2.1 _ (am_lt hs)
lemma u_orb_n {s a n} (hs : s < 17) (ha : a < u_nO (am s)) (h1 : u_nP (am s) ≤ n) (h2 : n ≤ u_nX (am s)) : ∑ j ∈ range n, u_C (am s) a j • u_e s j = u_orb (am s) a s := by
  rw [u_orb_ap]; /-> ⊢ ∑ j ∈ range n, u_C (am s) a j • u_e s j = ∑ j ∈ range (u_nP (am s)), u_C (am s) a j • u_e s j -/ exact sum_eq_inter h1 fun j a1 a2 => by rw [(h.2.2.2.1 _ (am_lt hs) a ha j (by omega)).resolve_left (by omega), zero_smul]
lemma u_barf : ∀ p < u_nM, u_bar (u_bar p) = p ∧ u_bar p < u_nM ∧ u_os (u_bar p) = 16 - u_os p ∧ u_ok (u_bar p) = u_ok p := h.2.2.2.2.2.2.1
lemma u_Bar : Bar u_nM u_bar := ⟨fun p => if k : p < u_nM then (u_barf h p k).1 else by simp [u_bar, k], fun p k => (u_barf h p k).2.1⟩
lemma u_obar {p} (k : p < u_nM) : u_o (u_bar p) = u_orb (am (u_os p)) (u_ok p) (16 - u_os p) := by
  simp only [u_o, u_barf h p k, am_bar (Nat.le_of_lt_succ (u_osl p))]
lemma u_gram : psd (2*u_nM) fun p q => SpinOrbitals.δ p q - SpinOrbitals.δ (p%2) (q%2) * ip (u_o (q/2)) (u_o (p/2)) := by
  have this (p q) : ip (u_o p) (u_o q) = u_Sg p q := by
    simp only [u_o, u_orb_ap, bil, u_ip, u_Sg, mul_ite_zero, sum_ite_irrel, sum_const_zero]
  have k := h.2.2.2.2.2.2.2.1
  --> k : psd (2 * u_nM) fun p q => ↑(if p = q then 1 else 0) - ↑(if p % 2 = q % 2 then 1 else 0) * u_Sg (q / 2) (p / 2)
  simpa only [this, SpinOrbitals.δ, Nat.cast_ite, Nat.cast_one, Nat.cast_zero] using k
lemma u_reidx (f : ℕ → ℕ → ℝ) : ∑ p ∈ range u_nM, f (u_os p) (u_ok p) = ∑ s ∈ range 17, ∑ a ∈ range (u_nO (am s)), f s a := by
  obtain ⟨-, -, -, -, a, b, -⟩ := h
  --> a : ∀ p < u_nM, u_ok p < u_nO (am (u_os p)) ∧ u_oi (u_os p) (u_ok p) = p
  --> b : ∀ s < 17, ∀ a < u_nO (am s), u_oi s a < u_nM ∧ u_os (u_oi s a) = s ∧ u_ok (u_oi s a) = a
  rw [sum_sigma']
  --> ⊢ ∑ p ∈ range u_nM, f (u_os p) (u_ok p) = ∑ x ∈ (range 17).sigma fun s => range (u_nO (am s)), f x.fst x.snd
  refine sum_nbij' (fun p => ⟨u_os p, u_ok p⟩) (fun x => u_oi x.1 x.2) ?_ ?_ ?_ ?_ ?_ <;> simp +contextual [a, b, u_osl]
theorem u_one (f : R1) (t : Test f.1) : -(0.9^2/2) * (∫ x, f.1 x ^ 2) + u_tf (fun a b => ip f a * ip f b) + S2 u_nM (fun p q => u_hg p q * (ip f (u_o p) * ip f (u_o q))) ≤
    (∫ x, gradSq f.1 x) / 2 - ∫ x, ((nuclei).map fun n => n.1 / ‖x - n.2‖).sum * f.1 x ^ 2 := by
  let y s v := ∑ i ∈ range (u_nX (am s)), u_O (am s) v i * ip f (u_e s i)
  have P (A) (hA : A < 3) : ∑ s ∈ range 17, quad (u_nX (am s)) (u_MA (am s) A) (y s) ≤ QQ (0.9^2/2) (8*0.9-1.2) (u_X A) f.1 f.1 := by
    simp only [y, ip_ap, u_e, u_pf, pf_ap (u_pos _ _)]
    --> ⊢ (∑ x ∈ range 17, quad (u_nX (am x)) (u_MA (am x) A) fun v => ∑ x_1 ∈ range (u_nX (am x)), u_O (am x) v x_1 * ∫ (x_2 : Space), pp x (u_ex (am x) x_1) (u_zz (am x) x_1) 1 0 x_2 * ↑f x_2) ≤ …
    refine piece (by norm_num) (by norm_num) (fun s => u_nX (am s)) (fun s => u_nk (am s)) (fun s => u_ex (am s)) (fun s => u_zz (am s)) (fun s => u_al (am s)) (fun s => u_be (am s)) (fun _ => u_pos _)
      (fun s => u_O (am s)) (fun s => u_U (am s) A) (fun s => u_P (am s) A) (fun s => u_F (am s) A) (fun s => u_Q (am s) A) (fun s => u_N1 (am s) A) (fun s => u_N2 (am s) A) (fun s => u_N3 (am s) A) (fun s => u_MA (am s) A)
      (by decide +kernel) rfl rfl (by intros; rw [u_Fe]; rfl) (by intros; rw [u_Qe]; rfl) (by intros; rw [u_N1e]; rfl) (by intros; rw [u_N2e, u_N2f, u_Se]; rfl) (by intros; rw [u_N3e]; rfl) (fun s hs => ?_) (fun s hs => ?_) t.trial
    --> s : ℕ;  hs : s < 17
    --> ⊢ psd (u_nk (am s)) fun v w => -∑ i ∈ range (u_nX (am s)), u_U (am s) A (u_nX (am s) + v) i * ∑ j ∈ range (u_nX (am s)), u_U (am s) A (u_nX (am s) + w) j * u_Q (am s) A i j - if v = w then 1e-4 else 0
    · have := h.1 A hA _ (am_lt hs); rw [u_V3e] at this; /-> this : psd (u_nk (am s)) fun v w => -∑ i ∈ range (u_nX (am s)), u_U (am s) A (u_nX (am s) + v) i * u_V3f (am s) A w i - if v = w then 1e-4 else 0 -/ exact this
    --> s : ℕ;  hs : s < 17
    --> ⊢ psd (u_nX (am s) + u_nk (am s)) fun v w => ((if w < u_nX (am s) then 2 * u_P (am s) A v w else 0) - if v < u_nX (am s) ∧ w < u_nX (am s) then u_MA (am s) A v w else 0) - ∑ i ∈ range (u_nX (am s)), (u_U (am s) A v i * ∑ j ∈ range (u_nX (am s)), (u_U (am s) A w j * u_N1 (am s) A i j + u_F (am s) A w j * u_N2 (am s) A i j) + u_F (am s) A v i * ∑ j ∈ range (u_nX (am s)), u_F (am s) A w j * u_N3 (am s) A i j)
    · have := h.2.1 A hA _ (am_lt hs); rw [u_V1e, u_V2e] at this; /-> this : psd (u_nX (am s) + u_nk (am s)) fun v w => ((if w < u_nX (am s) then 2 * u_P (am s) A v w else 0) - if v < u_nX (am s) ∧ w < u_nX (am s) then u_MA (am s) A v w else 0) - ∑ i ∈ range (u_nX (am s)), (u_U (am s) A v i * u_V1f (am s) A w i + u_F (am s) A v i * u_V2f (am s) A w i) -/ exact this
  have a : S2 u_nM (fun p q => u_hg p q * (ip f (u_o p) * ip f (u_o q))) = ∑ s ∈ range 17, quad (u_nO (am s)) (u_h (am s)) fun a => ip f (u_orb (am s) a s) := by
    unfold quad; rw [← u_reidx h]; refine sum_congr rfl fun p _ => ?_
    --> p : ℕ;  x✝ : p ∈ range u_nM
    --> ⊢ ∑ q ∈ range u_nM, (fun p q => …) p q = ∑ j ∈ range (u_nO (am (u_os p))), (fun a => (ip f) (u_orb (am (u_os p)) a (u_os p))) (u_ok p) * u_h (am (u_os p)) (u_ok p) j * (fun a => (ip f) (u_orb (am (u_os p)) a (u_os p))) j
    refine (u_reidx h fun s a => (if u_os p = s then u_h (am (u_os p)) (u_ok p) a else 0) * (ip f (u_o p) * ip f (u_orb (am s) a s))).trans ?_
    --> ⊢ ∑ s ∈ range 17, ∑ a ∈ range (u_nO (am s)), (if u_os p = s then u_h (am (u_os p)) (u_ok p) a else 0) * ((ip f) (u_o p) * (ip f) (u_orb (am s) a s)) = …
    simp only [ite_mul, zero_mul, sum_ite_irrel, sum_const_zero, sum_ite_eq, mem_range, u_osl, if_true, u_o]; /-> ⊢ ∑ x ∈ range (u_nO (am (u_os p))), u_h (am (u_os p)) (u_ok p) x * ((ip f) (u_orb (am (u_os p)) (u_ok p) (u_os p)) * (ip f) (u_orb (am (u_os p)) x (u_os p))) = ∑ x ∈ range (u_nO (am (u_os p))), (ip f) (u_orb (am (u_os p)) (u_ok p) (u_os p)) * u_h (am (u_os p)) (u_ok p) x * (ip f) (u_orb (am (u_os p)) x (u_os p)) -/ scr
  have b : u_tf (fun a b => ip f a * ip f b) + S2 u_nM (fun p q => u_hg p q * (ip f (u_o p) * ip f (u_o q))) = ∑ A ∈ range 3, u_Z A / 6 * ∑ s ∈ range 17, quad (u_nX (am s)) (u_MA (am s) A) (y s) := by
    simp only [mul_sum]
    --> ⊢ … = ∑ x ∈ range 3, ∑ i ∈ range 17, u_Z x / 6 * quad (u_nX (am i)) (u_MA (am i) x) (y i)
    rw [a, u_tf, tf, ← sum_add_distrib, sum_comm]; refine sum_congr rfl fun s hs => ?_
    --> s : ℕ;  hs : s ∈ range 17
    --> ⊢ ((S2 (u_nX (am s)) fun i j => u_Tm (am s) i j * ((ip f) (u_e s i) * (ip f) (u_e s j))) + quad (u_nO (am s)) (u_h (am s)) fun a => (ip f) (u_orb (am s) a s)) = ∑ x ∈ range 3, u_Z x / 6 * quad (u_nX (am s)) (u_MA (am s) x) (y s)
    rw [mem_range] at hs
    --> hs : s < 17
    rw [S2q, u_Tme]; unfold u_Tmf; simp only [u_MOe, u_MOf, u_hCe, u_hCf]
    --> ⊢ ((quad (u_nX (am s)) (fun i j => ∑ x ∈ range (u_nX (am s)), u_O (am s) x i * ∑ w ∈ range (u_nX (am s)), u_O (am s) w j * u_MS (am s) x w - ∑ x ∈ range (u_nO (am s)), u_C (am s) x i * ∑ b ∈ range (u_nO (am s)), u_C (am s) b j * u_h (am s) x b) fun i => (ip f) (u_e s i)) + …) = …
    rw [quad_sub, quad_mv, quad_mv, quad_cv (M := u_h _) (y := fun a => ip f (u_orb (am s) a s)), sub_add_cancel, u_MSe]
    --> ⊢ (quad (u_nX (am s)) (u_MSf (am s)) fun v => ∑ i ∈ range (u_nX (am s)), u_O (am s) v i * (ip f) (u_e s i)) = …
    · unfold u_MSf; simp only [quad_sum, quad_mul]; /-> ⊢ (∑ x ∈ range 3, u_Z x / 6 * quad (u_nX (am s)) (u_MA (am s) x) …) = … -/ rfl
    --> ⊢ ∀ i < u_nO (am s), ∑ i_1 ∈ range (u_nX (am s)), u_C (am s) i i_1 * (ip f) (u_e s i_1) = (ip f) (u_orb (am s) i s)
    · intro a ha; rw [← u_orb_n h hs ha ((u_le h hs).1.trans (u_le h hs).2) le_rfl]; /-> a : ℕ;  ha : a < u_nO (am s)  ⊢ ∑ i ∈ range (u_nX (am s)), u_C (am s) a i * (ip f) (u_e s i) = (ip f) (∑ j ∈ range (u_nX (am s)), u_C (am s) a j • u_e s j) -/ simp only [map_sum, map_smul, smul_eq_mul]
  have c : ∫ x, ((nuclei).map fun n => n.1 / ‖x - n.2‖).sum * f.1 x ^ 2 = ∑ A ∈ range 3, u_Z A * Iw (ii (u_X A)) f.1 f.1 := by
    simp only [u_nuc, sum_nucleiOf, Iw, ← integral_const_mul]
    --> ⊢ ∫ (x : Space), (∑ x_1 ∈ range 3, u_Z x_1 / ‖x - !₂[zax u_X x_1 0, zax u_X x_1 1, zax u_X x_1 2]‖) * ↑f x ^ 2 = ∑ A ∈ range 3, ∫ (a : Space), u_Z A * (ii (u_X A) a * (↑f a * ↑f a))
    rw [← integral_finsetSum _ fun A _ => (i_w (w_ii _) f f).const_mul _]; congr 1; ext x; rw [sum_mul]; refine sum_congr rfl fun _ _ => ?_
    --> x : Space;  x✝¹ : ℕ;  x✝ : x✝¹ ∈ range 3
    --> ⊢ u_Z x✝¹ / ‖x - !₂[zax u_X x✝¹ 0, zax u_X x✝¹ 1, zax u_X x✝¹ 2]‖ * ↑f x ^ 2 = u_Z x✝¹ * (ii (u_X x✝¹) x * (↑f x * ↑f x))
    simp only [ii, ax, zax]; norm_num; /-> ⊢ u_Z x✝¹ / ‖x - !₂[0, 0, u_X x✝¹]‖ * ↑f x ^ 2 = u_Z x✝¹ * (‖x - !₂[0, 0, u_X x✝¹]‖⁻¹ * (↑f x * ↑f x)) -/ ring
  have d := sum_le_sum fun A (hA : A ∈ range 3) => mul_le_mul_of_nonneg_left (P A (mem_range.1 hA)) (show 0 ≤ u_Z A / 6 by unfold u_Z; /-> ⊢ 0 ≤ (if A = 0 then 4 else 1) / 6 -/ split_ifs <;> norm_num)
  --> d : ∑ i ∈ range 3, u_Z i / 6 * ∑ s ∈ range 17, quad (u_nX (am s)) (u_MA (am s) i) (y s) ≤ ∑ i ∈ range 3, u_Z i / 6 * QQ (0.9 ^ 2 / 2) (8 * 0.9 - 1.2) (u_X i) ↑f ↑f
  rw [← b] at d; rw [c]
  --> d : ((u_tf fun a b => (ip f) a * (ip f) b) + S2 u_nM fun p q => u_hg p q * ((ip f) (u_o p) * (ip f) (u_o q))) ≤ …
  --> ⊢ … ≤ (∫ (x : Space), gradSq (↑f) x) / 2 - ∑ A ∈ range 3, u_Z A * Iw (ii (u_X A)) ↑f ↑f
  simp only [sum_range_succ, sum_range_zero, QQ_self _ _ _ t.trial, u_Z] at d ⊢
  --> ⊢ … ≤ (∫ (x : Space), gradSq (↑f) x) / 2 - (0 + (if True then 4 else 1) * Iw (ii (u_X 0)) ↑f ↑f + (if 1 = 0 then 4 else 1) * Iw (ii (u_X 1)) ↑f ↑f + (if 2 = 0 then 4 else 1) * Iw (ii (u_X 2)) ↑f ↑f)
  norm_num at d ⊢; linarith
end
end BH
end
end

-- Module UVec
def UVec.Facts : Prop :=
  (∀ «m» : ℕ, «m» < (9 : ℕ) → (∀ «j» : ℕ, «j» < (Numerics.«u_nG» «m») → (((Numerics.«u_mir» «m» «j») < (Numerics.«u_nG» «m»)) ∧ (((Numerics.«u_mir» «m» (Numerics.«u_mir» «m» «j»)) = «j») ∧ ((((Numerics.«u_nP» «m») ≤ «j») ∨ ((Numerics.«u_mir» «m» «j») < (Numerics.«u_nP» … (the rest restates the numerics in Lean)
section
set_option maxHeartbeats 400000
noncomputable section
namespace BH
open QM Finset Numerics
lemma u_rawe : u_raw = u_rawf := by
  funext L i j w e; unfold u_raw
  --> L i j w e : ℕ  ⊢ (long)
  simp only [u_rawt0, u_rawt1, u_rawt2, u_rawt3, u_rawt4, u_rawt5, u_rawt6, u_rawt7, u_rawt8, u_rawt9, u_rawt10]
  generalize u_rawf = f
  --> f : ℕ → ℕ → ℕ → ℕ → ℕ → ℝ
  --> ⊢ (if L = 0 then f 0 i j w e else if L = 1 then f 1 i j w e else if L = 2 then f 2 i j w e else if L = 3 then f 3 i j w e else if L = 4 then f 4 i j w e else if L = 5 then f 5 i j w e else if L = 6 then f 6 i j w e else if L = 7 then f 7 i j w e else if L = 8 then f 8 i j w e else if L = 9 then f 9 i j w e else if L = 10 then f 10 i j w e else f L i j w e) = f L i j w e
  repeat refine ite_eq_iff'.2 ⟨fun h => by rw [h], fun _ => ?_⟩
  --> x✝¹⁰ : ¬L = 0;  x✝⁹ : ¬L = 1;  x✝⁸ : ¬L = 2;  x✝⁷ : ¬L = 3;  x✝⁶ : ¬L = 4;  x✝⁵ : ¬L = 5
  --> x✝⁴ : ¬L = 6;  x✝³ : ¬L = 7;  x✝² : ¬L = 8;  x✝¹ : ¬L = 9;  x✝ : ¬L = 10  ⊢ f L i j w e = f L i j w e
  rfl
lemma u_Te : u_T = u_Tf := by
  funext L o r i j; unfold u_T
  --> L o r i j : ℕ
  --> ⊢ (if L = 0 then u_Tt0 o r i j else if L = 1 then u_Tt1 o r i j else if L = 2 then u_Tt2 o r i j else if L = 3 then u_Tt3 o r i j else if L = 4 then u_Tt4 o r i j else if L = 5 then u_Tt5 o r i j else if L = 6 then u_Tt6 o r i j else if L = 7 then u_Tt7 o r i j else if L = 8 then u_Tt8 o r i j else if L = 9 then u_Tt9 o r i j else if L = 10 then u_Tt10 o r i j else u_Tf L o r i j) = u_Tf L o r i j
  simp only [u_Tt0, u_Tt1, u_Tt2, u_Tt3, u_Tt4, u_Tt5, u_Tt6, u_Tt7, u_Tt8, u_Tt9, u_Tt10]
  --> ⊢ (if L = 0 then u_Tf 0 o r i j else if L = 1 then u_Tf 1 o r i j else if L = 2 then u_Tf 2 o r i j else if L = 3 then u_Tf 3 o r i j else if L = 4 then u_Tf 4 o r i j else if L = 5 then u_Tf 5 o r i j else if L = 6 then u_Tf 6 o r i j else if L = 7 then u_Tf 7 o r i j else if L = 8 then u_Tf 8 o r i j else if L = 9 then u_Tf 9 o r i j else if L = 10 then u_Tf 10 o r i j else u_Tf L o r i j) = u_Tf L o r i j
  generalize u_Tf = f
  --> f : ℕ → ℕ → ℕ → ℕ → ℕ → ℝ
  --> ⊢ (if L = 0 then f 0 o r i j else if L = 1 then f 1 o r i j else if L = 2 then f 2 o r i j else if L = 3 then f 3 o r i j else if L = 4 then f 4 o r i j else if L = 5 then f 5 o r i j else if L = 6 then f 6 o r i j else if L = 7 then f 7 o r i j else if L = 8 then f 8 o r i j else if L = 9 then f 9 o r i j else if L = 10 then f 10 o r i j else f L o r i j) = f L o r i j
  repeat refine ite_eq_iff'.2 ⟨fun h => by rw [h], fun _ => ?_⟩
  --> x✝¹⁰ : ¬L = 0;  x✝⁹ : ¬L = 1;  x✝⁸ : ¬L = 2;  x✝⁷ : ¬L = 3;  x✝⁶ : ¬L = 4;  x✝⁵ : ¬L = 5
  --> x✝⁴ : ¬L = 6;  x✝³ : ¬L = 7;  x✝² : ¬L = 8;  x✝¹ : ¬L = 9;  x✝ : ¬L = 10  ⊢ f L o r i j = f L o r i j
  rfl
lemma u_Cse : u_Cs = u_Csf := by
  funext L o r p k j; unfold u_Cs
  --> L o r p k j : ℕ  ⊢ (long)
  simp only [u_Cst0, u_Cst1, u_Cst2, u_Cst3, u_Cst4, u_Cst5, u_Cst6, u_Cst7, u_Cst8, u_Cst9, u_Cst10]
  generalize u_Csf = f
  --> f : ℕ → ℕ → ℕ → ℕ → ℕ → ℕ → ℝ
  --> ⊢ (if L = 0 then f 0 o r p k j else if L = 1 then f 1 o r p k j else if L = 2 then f 2 o r p k j else if L = 3 then f 3 o r p k j else if L = 4 then f 4 o r p k j else if L = 5 then f 5 o r p k j else if L = 6 then f 6 o r p k j else if L = 7 then f 7 o r p k j else if L = 8 then f 8 o r p k j else if L = 9 then f 9 o r p k j else if L = 10 then f 10 o r p k j else f L o r p k j) = f L o r p k j
  repeat refine ite_eq_iff'.2 ⟨fun h => by rw [h], fun _ => ?_⟩
  --> x✝¹⁰ : ¬L = 0;  x✝⁹ : ¬L = 1;  x✝⁸ : ¬L = 2;  x✝⁷ : ¬L = 3;  x✝⁶ : ¬L = 4;  x✝⁵ : ¬L = 5
  --> x✝⁴ : ¬L = 6;  x✝³ : ¬L = 7;  x✝² : ¬L = 8;  x✝¹ : ¬L = 9;  x✝ : ¬L = 10
  --> ⊢ f L o r p k j = f L o r p k j
  rfl
lemma u_Gve : u_Gv = u_Gvf := by
  funext L g i; unfold u_Gv
  --> L g i : ℕ  ⊢ (if L = 0 then u_Gvt0 g i else u_Gvf L g i) = u_Gvf L g i
  simp only [u_Gvt0]
  --> ⊢ (if L = 0 then u_Gvf 0 g i else u_Gvf L g i) = u_Gvf L g i
  generalize u_Gvf = f
  --> f : ℕ → ℕ → ℕ → ℝ  ⊢ (if L = 0 then f 0 g i else f L g i) = f L g i
  repeat refine ite_eq_iff'.2 ⟨fun h => by rw [h], fun _ => ?_⟩
  --> x✝ : ¬L = 0  ⊢ f L g i = f L g i
  rfl
lemma u_X1e : u_X1 = u_X1f := by
  funext L o r c p k; unfold u_X1
  --> L o r c p k : ℕ  ⊢ (long)
  simp only [u_X1t0, u_X1t1, u_X1t2, u_X1t3, u_X1t4, u_X1t5, u_X1t6, u_X1t7, u_X1t8, u_X1t9, u_X1t10]
  generalize u_X1f = f
  --> f : ℕ → ℕ → ℕ → ℕ → ℕ → ℕ → ℝ
  --> ⊢ (if L = 0 then f 0 o r c p k else if L = 1 then f 1 o r c p k else if L = 2 then f 2 o r c p k else if L = 3 then f 3 o r c p k else if L = 4 then f 4 o r c p k else if L = 5 then f 5 o r c p k else if L = 6 then f 6 o r c p k else if L = 7 then f 7 o r c p k else if L = 8 then f 8 o r c p k else if L = 9 then f 9 o r c p k else if L = 10 then f 10 o r c p k else f L o r c p k) = f L o r c p k
  repeat refine ite_eq_iff'.2 ⟨fun h => by rw [h], fun _ => ?_⟩
  --> x✝¹⁰ : ¬L = 0;  x✝⁹ : ¬L = 1;  x✝⁸ : ¬L = 2;  x✝⁷ : ¬L = 3;  x✝⁶ : ¬L = 4;  x✝⁵ : ¬L = 5
  --> x✝⁴ : ¬L = 6;  x✝³ : ¬L = 7;  x✝² : ¬L = 8;  x✝¹ : ¬L = 9;  x✝ : ¬L = 10
  --> ⊢ f L o r c p k = f L o r c p k
  rfl
lemma u_Y1e : u_Y1 = u_Y1f := by
  funext L o r I c; unfold u_Y1
  --> L o r I c : ℕ
  --> ⊢ (if L = 0 then u_Y1t0 o r I c else if L = 1 then u_Y1t1 o r I c else if L = 2 then u_Y1t2 o r I c else if L = 3 then u_Y1t3 o r I c else if L = 4 then u_Y1t4 o r I c else if L = 5 then u_Y1t5 o r I c else if L = 6 then u_Y1t6 o r I c else if L = 7 then u_Y1t7 o r I c else if L = 8 then u_Y1t8 o r I c else if L = 9 then u_Y1t9 o r I c else if L = 10 then u_Y1t10 o r I c else u_Y1f L o r I c) = u_Y1f L o r I c
  simp only [u_Y1t0, u_Y1t1, u_Y1t2, u_Y1t3, u_Y1t4, u_Y1t5, u_Y1t6, u_Y1t7, u_Y1t8, u_Y1t9, u_Y1t10]
  generalize u_Y1f = f
  --> f : ℕ → ℕ → ℕ → ℕ → ℕ → ℝ
  --> ⊢ (if L = 0 then f 0 o r I c else if L = 1 then f 1 o r I c else if L = 2 then f 2 o r I c else if L = 3 then f 3 o r I c else if L = 4 then f 4 o r I c else if L = 5 then f 5 o r I c else if L = 6 then f 6 o r I c else if L = 7 then f 7 o r I c else if L = 8 then f 8 o r I c else if L = 9 then f 9 o r I c else if L = 10 then f 10 o r I c else f L o r I c) = f L o r I c
  repeat refine ite_eq_iff'.2 ⟨fun h => by rw [h], fun _ => ?_⟩
  --> x✝¹⁰ : ¬L = 0;  x✝⁹ : ¬L = 1;  x✝⁸ : ¬L = 2;  x✝⁷ : ¬L = 3;  x✝⁶ : ¬L = 4;  x✝⁵ : ¬L = 5
  --> x✝⁴ : ¬L = 6;  x✝³ : ¬L = 7;  x✝² : ¬L = 8;  x✝¹ : ¬L = 9;  x✝ : ¬L = 10  ⊢ f L o r I c = f L o r I c
  rfl
lemma u_X2e : u_X2 = u_X2f := …  -- left out, as it's much like another proof
lemma u_Y2e : u_Y2 = u_Y2f := …  -- left out, as it's much like another proof

def u_rp (L i : ℕ) : PP := ⟨u_rs L i 0, u_ra L i 0, u_rz L i 0, u_rs L i 1, u_ra L i 1, u_rz L i 1⟩
def u_xp (s t j k : ℕ) : PP := ⟨s, u_ex (am s) j, u_zz (am s) j, t, u_ex (am t) k, u_zz (am t) k⟩
def u_XV {V} [AddCommGroup V] [Module ℝ V] (L o r I : ℕ) (f : ℕ → V) : V :=
  if I < u_nF L r then (2⁻¹:ℝ) • ∑ k ∈ range (u_nP (am (L + 16 - u_os (u_LP L r I)))), u_C (am (u_os (u_LQ L r I))) (u_ok (u_LQ L r I)) k •
    ∑ j ∈ range (u_nP (am (u_os (u_LP L r I)))), u_Cs L o r (u_LP L r I) k j • f (u_gi L (u_os (u_LP L r I)) j k)
  else if I < u_nT L o r then ∑ s ∈ range 17, ∑ j ∈ range (u_nG (am s)), ∑ k ∈ range (u_nG (am s)), u_Gs (r * 10 + (I - u_nF L r)) s j k • f (u_gi L s j k) else 0
def u_FV (β L o r I : ℕ) : R2 := u_XV L o r I fun i => Ev o r ((u_rp L i).br β)
lemma u_gil (L s j k) : u_gi L s j k < u_nR L := Nat.mod_lt _ (Nat.succ_pos _)
lemma u_map (l : R2 →ₗ[ℝ] ℝ) {L o r I f g} (h : ∀ i < u_nR L, l (f i) = g i) : l (u_XV L o r I f) = u_XV L o r I g := by
  unfold u_XV; split_ifs <;> simp only [map_sum, map_smul, map_zero, h _ (u_gil ..)]
lemma u_Y (L o r I c) : u_Y1 L o r I c = u_XV L o r I (u_T L o r c) ∧ u_Y2 L o r I c = u_XV L o r I (u_Y1 L o r c) := by
  have z (g) (f : ℕ → ℝ) : ∑ i ∈ range (u_nR L), u_Gv L g i * f i = ∑ s ∈ range 17, ∑ j ∈ range (u_nG (am s)), ∑ k ∈ range (u_nG (am s)), u_Gs g s j k * f (u_gi L s j k) := by
    have e (i) : u_Gv L g i = ∑ s ∈ range 17, ∑ j ∈ range (u_nG (am s)), ∑ k ∈ range (u_nG (am s)), if u_gi L s j k = i then u_Gs g s j k else 0 := by
      rw [u_Gve, u_Gvf]; refine sum_congr rfl fun s _ => sum_congr rfl fun j _ => ite_eq_right_iff.2 ?_
      --> s : ℕ;  x✝¹ : s ∈ range 17;  j : ℕ;  x✝ : j ∈ range (u_nG (am s))
      --> ⊢ L = 0 ∧ u_ct i s j = 0 → 0 = ∑ k ∈ range (u_nG (am s)), if u_gi L s j k = i then u_Gs g s j k else 0
      rintro ⟨rfl, h⟩
      --> h : u_ct i s j = 0  ⊢ 0 = ∑ k ∈ range (u_nG (am s)), if u_gi 0 s j k = i then u_Gs g s j k else 0
      exact (sum_eq_zero fun k hk => if_neg (by simpa using sum_eq_zero_iff.1 h k hk)).symm
    simp only [e, sum_mul]
    --> ⊢ ∑ x ∈ range (u_nR L), ∑ x_1 ∈ range 17, ∑ x_2 ∈ range (u_nG (am x_1)), ∑ i ∈ range (u_nG (am x_1)), (if u_gi L x_1 x_2 i = x then u_Gs g x_1 x_2 i else 0) * f x = …
    refine sum_comm.trans (sum_congr rfl fun s _ => sum_comm.trans (sum_congr rfl fun j _ => sum_comm.trans (sum_congr rfl fun k _ => ?_)))
    --> s : ℕ;  x✝² : s ∈ range 17;  j : ℕ;  x✝¹ : j ∈ range (u_nG (am s));  k : ℕ
    --> x✝ : k ∈ range (u_nG (am s))
    --> ⊢ ∑ x ∈ range (u_nR L), (if u_gi L s j k = x then u_Gs g s j k else 0) * f x = u_Gs g s j k * f (u_gi L s j k)
    simp [u_gil]
  constructor
  --> ⊢ u_Y1 L o r I c = u_XV L o r I (u_T L o r c)
  on_goal 1 => rw [u_Y1e, u_Y1f, u_X1e]
  on_goal 2 => rw [u_Y2e, u_Y2f, u_X2e]
  --> ⊢ (if I < u_nF L r then (∑ k ∈ range (u_nP (am (L + 16 - u_os (u_LP L r I)))), u_C (am (u_os (u_LQ L r I))) (u_ok (u_LQ L r I)) k * u_X1f L o r c (u_LP L r I) k) / 2 else if I < u_nT L o r then ∑ i ∈ range (u_nR L), u_Gv L (r * 10 + (I - u_nF L r)) i * u_T L o r c i else 0) = u_XV L o r I (u_T L o r c)
  all_goals
    simp only [z, u_XV, smul_eq_mul, inv_mul_eq_div]
    exact if_congr Iff.rfl (congrArg (· / 2) (sum_congr rfl fun k hk => congrArg _ (if_pos (mem_range.1 hk)))) rfl
lemma u_act {L s j k} (o r β) (h : u_good L s j k = 1) : u_gs L o r s j k • Ev o r ((u_rp L (u_gi L s j k)).br β) = Ev o r ((u_xp s (L+16-s) j k).br β) := by
  refine (Ev_act o r β (u_gw L s j k) (u_gm L s j k) ?_).symm
  obtain ⟨a, b, c, d, e, f⟩ := (Ne.ite_eq_left_iff one_ne_zero).1 h
  --> a : s = u_rs L (u_gi L s j k) (if u_gw L s j k = 0 then 0 else 1)
  --> b : u_ex (am s) j = u_ra L (u_gi L s j k) (if u_gw L s j k = 0 then 0 else 1)
  --> c : u_zz (am s) j = (if u_gm L s j k = 0 then 1 else -1) * u_rz L (u_gi L s j k) (if u_gw L s j k = 0 then 0 else 1)
  --> d : L + 16 - s = u_rs L (u_gi L s j k) (1 - if u_gw L s j k = 0 then 0 else 1)
  --> e : u_ex (am (L + 16 - s)) k = u_ra L (u_gi L s j k) (1 - if u_gw L s j k = 0 then 0 else 1)
  --> f : u_zz (am (L + 16 - s)) k = (if u_gm L s j k = 0 then 1 else -1) * u_rz L (u_gi L s j k) (1 - if u_gw L s j k = 0 then 0 else 1)
  --> ⊢ (long)
  rw [u_xp, PP.mk.injEq]
  by_cases w : u_gw L s j k = 0 <;> simp only [w, if_true, if_false] at a b c d e f ⊢ <;> exact ⟨a, b, c, d, e, f⟩
section
variable (h : UVec.Facts)
include h
lemma u_rok {L i} (hL : L < 11) (hi : i < u_nR L) : (u_rp L i).ok ∧ (u_rp L i).s + (u_rp L i).t = L + 16 := by
  obtain ⟨a, b, c⟩ := h.2.2.2.1 L hL i hi; /-> a : u_rs L i 0 ≤ 16;  b : u_rs L i 1 ≤ 16;  c : u_rs L i 0 + u_rs L i 1 = L + 16 -/ exact ⟨⟨a, b, u_pos .., u_pos ..⟩, c⟩
lemma u_rsum {L i} (hL : L < 11) (hi : i < u_nR L) (β) : ((u_rp L i).br β).s + ((u_rp L i).br β).t = if β = 0 then 16 + L else 16 - L := by
  obtain ⟨⟨a, b, -⟩, c⟩ := u_rok h hL hi; simp only [PP.br, bs]; /-> c : (u_rp L i).s + (u_rp L i).t = L + 16;  a : (u_rp L i).s ≤ 16;  b : (u_rp L i).t ≤ 16  ⊢ ((if β = 0 then (u_rp L i).s else 16 - (u_rp L i).s) + if β = 0 then (u_rp L i).t else 16 - (u_rp L i).t) = if β = 0 then 16 + L else 16 - L -/ split_ifs <;> omega
lemma u_BT {L i j} (β o r) (hL : L < 11) (hi : i < u_nR L) (hj : j < u_nR L) : Br (Ev o r ((u_rp L i).br β)) (Ev o r ((u_rp L j).br β)) = u_T L o r i j := by
  rw [u_Te, u_Tf]
  --> ⊢ (Br (Ev o r (PP.br β (u_rp L i)))) (Ev o r (PP.br β (u_rp L j))) = u_T0 L o r (max i j) (min i j)
  wlog k : j ≤ i generalizing i j
  --> this : ∀ {i j : ℕ}, i < u_nR L → j < u_nR L → j ≤ i → (Br (Ev o r (PP.br β (u_rp L i)))) (Ev o r (PP.br β (u_rp L j))) = u_T0 L o r (max i j) (min i j)
  --> k : ¬j ≤ i
  · rw [max_comm, min_comm, ← this hj hi (by omega)]; /-> ⊢ … = (Br (Ev o r (PP.br β (u_rp L j)))) (Ev o r (PP.br β (u_rp L i))) -/ exact bw_comm ..
  --> k : j ≤ i
  obtain ⟨a, b⟩ := u_rok h hL hi; obtain ⟨c, d⟩ := u_rok h hL hj
  --> a : (u_rp L i).ok;  b : (u_rp L i).s + (u_rp L i).t = L + 16;  c : (u_rp L j).ok
  --> d : (u_rp L j).s + (u_rp L j).t = L + 16
  rw [Br_Ev _ _ _ _ (a.br β) (c.br β), u_rsum h hL hi, u_rsum h hL hj, if_pos ⟨rfl, rfl, rfl⟩, T_br _ _ _ a c (by omega), max_eq_left k, min_eq_right k]
  --> ⊢ PP.T o r (u_rp L i) (u_rp L j) = u_T0 L o r i j
  simp only [u_T0, u_rawe, u_rawf, if_pos k, sgn0, sgn1, one_mul, neg_mul, PP.T, PP.R, PP.sw, PP.mr, u_rp, Nat.reduceSub]
lemma u_BF {L} (β o r I J) (hL : L < 11) : Br (u_FV β L o r I) (u_FV β L o r J) = u_Y2 L o r I J := by
  rw [(u_Y ..).2]; refine u_map (Br.flip _) fun i hi => ?_
  --> i : ℕ;  hi : i < u_nR L  ⊢ (Br.flip (u_FV β L o r J)) (Ev o r (PP.br β (u_rp L i))) = u_Y1 L o r J i
  rw [(u_Y ..).1]; /-> ⊢ (Br.flip (u_FV β L o r J)) (Ev o r (PP.br β (u_rp L i))) = u_XV L o r J (u_T L o r i) -/ exact u_map (Br _) fun j hj => u_BT h β o r hL hi hj
lemma u_B0 {L L' β β' o o' r r'} (I J) (hL : L < 11) (hL' : L' < 11)
    (k : ¬((if β = 0 then 16 + L else 16 - L) = (if β' = 0 then 16 + L' else 16 - L') ∧ sgn o = sgn o' ∧ sgn r = sgn r')) : Br (u_FV β L o r I) (u_FV β' L' o' r' J) = 0 := by
  have z (L o r I) : u_XV L o r I (fun _ => (0:ℝ)) = 0 := by simp [u_XV]
  --> z : ∀ (L o r I : ℕ), (u_XV L o r I fun x => 0) = 0
  refine (u_map (Br.flip _) fun i hi => (u_map (Br _) fun j hj => ?_).trans (z ..)).trans (z ..)
  --> i : ℕ;  hi : i < u_nR L;  j : ℕ;  hj : j < u_nR L'
  --> ⊢ (Br (Ev o r (PP.br β (u_rp L i)))) (Ev o' r' (PP.br β' (u_rp L' j))) = 0
  rw [Br_Ev _ _ _ _ ((u_rok h hL hi).1.br β) ((u_rok h hL' hj).1.br β'), u_rsum h hL hi, u_rsum h hL' hj, if_neg k]
lemma u_xm {s t j k} (β) (hs : s < 17) (ht : t < 17) (hj : j < u_nG (am s)) (hk : k < u_nG (am t)) :
    (u_xp s t (u_mir (am s) j) (u_mir (am t) k)).br β = ((u_xp s t j k).br β).mr := by
  simp only [u_xp, PP.br, PP.mr, (h.1 _ (am_lt hs) j hj).2.2.2, (h.1 _ (am_lt ht) k hk).2.2.2]
lemma u_FP (ho : UOrb.Facts) {L r I p q} (β o) (hL : L < 11) (hr : r < 2) (hI : I < u_nF L r) (ep : u_LP L r I = p) (eq : u_LQ L r I = q) :
    u_FV β L o r I = hp (bs β (u_os p)) (bs β (u_os q)) (u_orb (am (u_os p)) (u_ok p)) (u_orb (am (u_os q)) (u_ok q)) +
      sgn o • hp (bs β (u_os q)) (bs β (u_os p)) (u_orb (am (u_os q)) (u_ok q)) (u_orb (am (u_os p)) (u_ok p)) := by
  have := h.2.2.2.2.1 L hL r hr I hI
  --> this : u_LP L r I < u_nM ∧ u_LQ L r I < u_nM ∧ u_os (u_LP L r I) + u_os (u_LQ L r I) = L + 16 ∧ (u_pr (u_LP L r I) + u_pr (u_LQ L r I)) % 2 = r ∧ ∀ j < u_nP (am (u_os (u_LP L r I))), ∀ k < u_nP (am (u_os (u_LQ L r I))), u_good L (u_os (u_LP L r I)) j k = 1
  rw [ep, eq] at this; obtain ⟨a, b, c, d, e⟩ := this
  --> a : p < u_nM;  b : q < u_nM;  c : u_os p + u_os q = L + 16;  d : (u_pr p + u_pr q) % 2 = r
  --> e : ∀ j < u_nP (am (u_os p)), ∀ k < u_nP (am (u_os q)), u_good L (u_os p) j k = 1
  have t : L + 16 - u_os p = u_os q := by omega
  have l (p) := (u_le ho (u_osl p)).1
  --> l : ∀ (p : ℕ), u_nP (am (u_os p)) ≤ u_nG (am (u_os p))
  have m (p j) (hj : j < u_nP (am (u_os p))) : u_mir (am (u_os p)) j < u_nP (am (u_os p)) ∧ u_mir (am (u_os p)) (u_mir (am (u_os p)) j) = j := by
    obtain ⟨-, a, b, -⟩ := h.1 _ (am_lt (u_osl p)) j (hj.trans_le (l p)); /-> a : u_mir (am (u_os p)) (u_mir (am (u_os p)) j) = j;  b : u_nP (am (u_os p)) ≤ j ∨ u_mir (am (u_os p)) j < u_nP (am (u_os p)) -/ omega
  have := mir_sum o r _ _ _ _ (fun j k => u_C (am (u_os p)) (u_ok p) j * u_C (am (u_os q)) (u_ok q) k) (fun j k => (u_xp (u_os p) (u_os q) j k).br β) (m p) (m q)
    fun j hj k hk => ⟨u_xm h β (u_osl p) (u_osl q) (hj.trans_le (l p)) (hk.trans_le (l q)), by
      --> j : ℕ;  hj : j < u_nP (am (u_os p));  k : ℕ;  hk : k < u_nP (am (u_os q))
      --> ⊢ u_C (am (u_os p)) (u_ok p) (u_mir (am (u_os p)) j) * u_C (am (u_os q)) (u_ok q) (u_mir (am (u_os q)) k) = sgn r * (u_C (am (u_os p)) (u_ok p) j * u_C (am (u_os q)) (u_ok q) k)
      rw [h.2.1 p a j hj, h.2.1 q b k hk]; unfold sgn; /-> ⊢ (if u_pr p % 2 = 0 then 1 else -1) * u_C (am (u_os p)) (u_ok p) j * ((if u_pr q % 2 = 0 then 1 else -1) * u_C (am (u_os q)) (u_ok q) k) = (if r % 2 = 0 then 1 else -1) * … -/ split_ifs <;> first | omega | ring1⟩
  --> this : ∑ i ∈ range (u_nP (am (u_os p))), ∑ j ∈ range (u_nP (am (u_os q))), (u_C (am (u_os p)) (u_ok p) i * u_C (am (u_os q)) (u_ok q) j / 2) • Ev o r (PP.br β (u_xp (u_os p) (u_os q) i j)) = ∑ i ∈ range (u_nP (am (u_os p))), ∑ j ∈ range (u_nP (am (u_os q))), (u_C (am (u_os p)) (u_ok p) i * u_C (am (u_os q)) (u_ok q) j) • ((PP.br β (u_xp (u_os p) (u_os q) i j)).e + sgn o • (PP.br β (u_xp (u_os p) (u_os q) i j)).sw.e)
  refine Eq.trans ?_ (this.trans ?_)
  --> ⊢ u_FV β L o r I = ∑ i ∈ range (u_nP (am (u_os p))), ∑ j ∈ range (u_nP (am (u_os q))), (u_C (am (u_os p)) (u_ok p) i * u_C (am (u_os q)) (u_ok q) j / 2) • Ev o r (PP.br β (u_xp (u_os p) (u_os q) i j))
  · simp only [u_FV, u_XV, if_pos hI, ep, eq, t, smul_sum]; rw [sum_comm]
    --> ⊢ ∑ y ∈ range (u_nP (am (u_os p))), ∑ x ∈ range (u_nP (am (u_os q))), 2⁻¹ • u_C (am (u_os q)) (u_ok q) x • u_Cs L o r p x y • Ev o r (PP.br β (u_rp L (u_gi L (u_os p) y x))) = …
    refine sum_congr rfl fun j hj => sum_congr rfl fun k hk => ?_
    --> j : ℕ;  hj : j ∈ range (u_nP (am (u_os p)));  k : ℕ;  hk : k ∈ range (u_nP (am (u_os q)))
    --> ⊢ 2⁻¹ • u_C (am (u_os q)) (u_ok q) k • u_Cs L o r p k j • Ev o r (PP.br β (u_rp L (u_gi L (u_os p) j k))) = (u_C (am (u_os p)) (u_ok p) j * u_C (am (u_os q)) (u_ok q) k / 2) • Ev o r (PP.br β (u_xp (u_os p) (u_os q) j k))
    have := u_act o r β (e j (mem_range.1 hj) k (mem_range.1 hk))
    --> this : u_gs L o r (u_os p) j k • Ev o r (PP.br β (u_rp L (u_gi L (u_os p) j k))) = Ev o r (PP.br β (u_xp (u_os p) (L + 16 - u_os p) j k))
    rw [t] at this; rw [← this, u_Cse, u_Csf]; /-> this : … = Ev o r (PP.br β (u_xp (u_os p) (u_os q) j k))  ⊢ 2⁻¹ • u_C (am (u_os q)) (u_ok q) k • (u_C (am (u_os p)) (u_ok p) j * u_gs L o r (u_os p) j k) • … = … • u_gs L o r (u_os p) j k • Ev o r (PP.br β (u_rp L (u_gi L (u_os p) j k))) -/ module
  --> ⊢ ∑ i ∈ range (u_nP (am (u_os p))), ∑ j ∈ range (u_nP (am (u_os q))), (u_C (am (u_os p)) (u_ok p) i * u_C (am (u_os q)) (u_ok q) j) • ((PP.br β (u_xp (u_os p) (u_os q) i j)).e + sgn o • (PP.br β (u_xp (u_os p) (u_os q) i j)).sw.e) = …
  · simp only [u_orb, map_sum, map_smul, LinearMap.sum_apply, LinearMap.smul_apply, smul_sum, smul_add, sum_add_distrib, PP.e, PP.br, PP.sw, u_xp, u_pf]
    refine congrArg₂ _ (sum_comm.trans ?_) ?_ <;> refine sum_congr rfl fun _ _ => sum_congr rfl fun _ _ => ?_ <;> module
lemma u_FG (u) {r k} (hr : r < 2) (hk : k < 10) : ip u (u_FV 0 0 0 r (u_nF 0 r + k)) = ∑ s ∈ range 17, S2 (u_nG (am s)) fun i j => u_G (r*10+k) (am s) i j * Us u (u_e s i) (u_e s j) := by
  refine Eq.trans ?_ (refl_sum u u_nG (u_G (r*10+k)) u_pf)
  --> ⊢ … = ∑ s ∈ range 17, S2 (u_nG (am s)) fun i j => u_G (r * 10 + k) (am s) i j * hs u s (u_pf (am s) i) (u_pf (am s) j)
  have g : r*10+k < 20 := by omega
  have d : (r*10+k) / 10 = r := by omega
  rw [u_FV, u_XV, if_neg (by omega), if_pos (by simpa [u_nT] using hk), map_sum, Nat.add_sub_cancel_left]
  --> ⊢ ∑ x ∈ range 17, (ip u) (∑ j ∈ range (u_nG (am x)), ∑ k_1 ∈ range (u_nG (am x)), u_Gs (r * 10 + k) x j k_1 • Ev 0 r (PP.br 0 (u_rp 0 (u_gi 0 x j k_1)))) = …
  refine sum_congr rfl fun s hs' => ?_
  --> s : ℕ;  hs' : s ∈ range 17
  --> ⊢ (ip u) (∑ j ∈ range (u_nG (am s)), ∑ k_1 ∈ range (u_nG (am s)), u_Gs (r * 10 + k) s j k_1 • Ev 0 r (PP.br 0 (u_rp 0 (u_gi 0 s j k_1)))) = …
  rw [mem_range] at hs'
  --> hs' : s < 17
  have ab := am_bar (Nat.le_of_lt_succ hs')
  --> ab : am (16 - s) = am s
  have m (j) (hj : j < u_nG (am s)) := And.imp_right And.left (h.1 _ (am_lt hs') j hj)
  --> m : ∀ j < u_nG (am s), u_mir (am s) j < u_nG (am s) ∧ u_mir (am s) (u_mir (am s) j) = j
  have := mir_sum 0 r _ _ _ _ (u_G (r*10+k) (am s)) (fun j k => (u_xp s (16-s) j k).br 0) m m fun i hi j hj =>
    ⟨by simpa only [ab] using u_xm h (t := 16-s) (k := j) 0 hs' (by omega) hi (by rwa [ab]), by rw [h.2.2.1 _ g _ (am_lt hs') i hi j hj, d]⟩
  --> this : ∑ i ∈ range (u_nG (am s)), ∑ j ∈ range (u_nG (am s)), (u_G (r * 10 + k) (am s) i j / 2) • Ev 0 r (PP.br 0 (u_xp s (16 - s) i j)) = ∑ i ∈ range (u_nG (am s)), ∑ j ∈ range (u_nG (am s)), u_G (r * 10 + k) (am s) i j • ((PP.br 0 (u_xp s (16 - s) i j)).e + sgn 0 • (PP.br 0 (u_xp s (16 - s) i j)).sw.e)
  refine (congrArg _ (Eq.trans (sum_congr rfl fun i hi => sum_congr rfl fun j hj => ?_) this)).trans ?_
  --> i : ℕ;  hi : i ∈ range (u_nG (am s));  j : ℕ;  hj : j ∈ range (u_nG (am s))
  --> ⊢ u_Gs (r * 10 + k) s i j • Ev 0 r (PP.br 0 (u_rp 0 (u_gi 0 s i j))) = (u_G (r * 10 + k) (am s) i j / 2) • Ev 0 r (PP.br 0 (u_xp s (16 - s) i j))
  · rw [u_Gs, d, mul_smul]
    --> ⊢ (u_G (r * 10 + k) (am s) i j / 2) • u_gs 0 0 r s i j • … = …
    rcases h.2.2.2.2.2.1 _ g s hs' i (mem_range.1 hi) j (mem_range.1 hj) with e | e
    --> e : u_G (r * 10 + k) (am s) i j = 0
    · simp only [e, zero_div, zero_smul]
    --> e : u_good 0 s i j = 1
    · rw [u_act _ _ _ e]
  --> ⊢ (ip u) (∑ i ∈ range (u_nG (am s)), ∑ j ∈ range (u_nG (am s)), u_G (r * 10 + k) (am s) i j • ((PP.br 0 (u_xp s (16 - s) i j)).e + sgn 0 • (PP.br 0 (u_xp s (16 - s) i j)).sw.e)) = …
  · simp only [map_sum, map_smul, map_add, smul_eq_mul, S2, hs, sgn0, one_mul, PP.e, PP.br, PP.sw, u_xp, u_pf, bs, if_true, ab]
end
end BH
end
end

-- Module UCor
def UCor.Facts : Prop :=
  (∀ «m» : ℕ, «m» < (9 : ℕ) → (Numerics.psd ((Numerics.«u_nX» «m») + (Numerics.«u_nG» «m»)) fun «i» «j» : ℕ => (if («i» < (Numerics.«u_nX» «m»)) then (if («j» < (Numerics.«u_nX» «m»)) then (Numerics.«u_Tm» «m» «i» «j») else (Numerics.«u_chi» «m» «i» («j» - (Numerics.«u_nX» … (the rest restates the numerics in Lean)
section
set_option maxHeartbeats 400000
noncomputable section
namespace BH
open QM Finset Numerics
lemma u_BCe : u_BC = u_BCf := by
  funext m j i; unfold u_BC
  --> m j i : ℕ
  --> ⊢ (if m = 0 then u_BCt0 j i else if m = 1 then u_BCt1 j i else if m = 2 then u_BCt2 j i else if m = 3 then u_BCt3 j i else if m = 4 then u_BCt4 j i else if m = 5 then u_BCt5 j i else if m = 6 then u_BCt6 j i else if m = 7 then u_BCt7 j i else if m = 8 then u_BCt8 j i else u_BCf m j i) = u_BCf m j i
  simp only [u_BCt0, u_BCt1, u_BCt2, u_BCt3, u_BCt4, u_BCt5, u_BCt6, u_BCt7, u_BCt8]
  --> ⊢ (if m = 0 then u_BCf 0 j i else if m = 1 then u_BCf 1 j i else if m = 2 then u_BCf 2 j i else if m = 3 then u_BCf 3 j i else if m = 4 then u_BCf 4 j i else if m = 5 then u_BCf 5 j i else if m = 6 then u_BCf 6 j i else if m = 7 then u_BCf 7 j i else if m = 8 then u_BCf 8 j i else u_BCf m j i) = u_BCf m j i
  generalize u_BCf = f
  --> f : ℕ → ℕ → ℕ → ℝ
  --> ⊢ (if m = 0 then f 0 j i else if m = 1 then f 1 j i else if m = 2 then f 2 j i else if m = 3 then f 3 j i else if m = 4 then f 4 j i else if m = 5 then f 5 j i else if m = 6 then f 6 j i else if m = 7 then f 7 j i else if m = 8 then f 8 j i else f m j i) = f m j i
  repeat refine ite_eq_iff'.2 ⟨fun h => by rw [h], fun _ => ?_⟩
  --> x✝⁸ : ¬m = 0;  x✝⁷ : ¬m = 1;  x✝⁶ : ¬m = 2;  x✝⁵ : ¬m = 3;  x✝⁴ : ¬m = 4;  x✝³ : ¬m = 5;  x✝² : ¬m = 6
  --> x✝¹ : ¬m = 7;  x✝ : ¬m = 8  ⊢ f m j i = f m j i
  rfl
lemma u_zee : u_ze = u_zef := …  -- left out, as it's much like another proof
lemma u_zSe : u_zS = u_zSf := …  -- left out, as it's much like another proof
lemma u_zTe : u_zT = u_zTf := …  -- left out, as it's much like another proof
lemma u_GBe : u_GB = u_GBf := …  -- left out, as it's much like another proof
lemma u_Gqe : u_Gq = u_Gqf := …  -- left out, as it's much like another proof

def u_bo (s j : ℕ) : R1 := ∑ a ∈ range (u_nO (am s)), u_B (am s) j a • u_orb (am s) a s
def u_χ (s j : ℕ) : R1 := ∑ i ∈ range (u_nX (am s)), u_chi (am s) i j • u_e s i
def u_ζ (g s j : ℕ) : R1 := ∑ i ∈ range (u_nG (am s)), u_ze (am s) g j i • u_e s i
def u_J (u : R2) (g : ℕ) := ∑ s ∈ range 17, ∑ j ∈ range (u_nG (am s)), Us u (u_χ s j) (u_ζ g s j)
lemma u_Jle (h : UCor.Facts) (u : R2) : 3 * ∑ g ∈ range 20, u_J u g ^ 2 ≤ u_tf (fun f g => rdm₁ u.1 0 f.1 g.1) + u_tf fun f g => rdm₁ u.1 1 f.1 g.1 := by
  obtain ⟨r, t, e⟩ := reds u
  --> r t : ↥R1 →ₗ[ℝ] ↥R1
  --> e : ∀ (f g : ↥R1), (ip u) ((tp f) g) = (ip (r f)) g ∧ (ip u) ((tp g) f) = (ip (t f)) g ∧ rdm₁ (↑u) 0 ↑f ↑g = (ip (r f)) (r g) ∧ rdm₁ (↑u) 1 ↑f ↑g = (ip (t f)) (t g)
  have k := Jbound (n := fun s => u_nX (am s)) (k := fun s => u_nG (am s)) (T := fun s => u_Tm (am s)) (C := fun s => u_chi (am s)) (τ := fun s => u_tau (am s))
    (fun s hs => psd_schur (h.1 _ (am_lt hs))) u_e u_ζ (K := 20) (g := 2 * 3) (by norm_num) (psd_congr h.2.1 fun a _ b _ => by
      --> a : ℕ;  x✝¹ : a < 20;  b : ℕ;  x✝ : b < 20
      --> ⊢ (if a = b then 1 / (2 * 3) else 0) - ∑ s ∈ range 17, ∑ i ∈ range (u_nG (am s)), ∑ k ∈ range (u_nG (am s)), u_ze (am s) a i k * u_zT (am s) b i k = (if a = b then 1 / (2 * 3) else 0) - ∑ s ∈ range 17, S2 (u_nG (am s)) fun i j => u_tau (am s) i j * (ip (u_ζ a s i)) (u_ζ b s j)
      refine congrArg₂ _ (by norm_num) ?_
      --> ⊢ ∑ s ∈ range 17, ∑ i ∈ range (u_nG (am s)), ∑ k ∈ range (u_nG (am s)), u_ze (am s) a i k * u_zT (am s) b i k = ∑ s ∈ range 17, S2 (u_nG (am s)) fun i j => u_tau (am s) i j * (ip (u_ζ a s i)) (u_ζ b s j)
      simp only [S2, u_ζ, bil, u_ip, if_true, u_zTe, u_zTf, u_zSe, u_zSf, mul_sum]
      refine sum_congr rfl fun _ _ => sum_congr rfl fun _ _ => sum_comm.trans ?_; /-> x✝² : x✝³ ∈ range 17;  x✝ : x✝¹ ∈ range (u_nG (am x✝³))  ⊢ ∑ y ∈ range (u_nG (am x✝³)), ∑ x ∈ range (u_nG (am x✝³)), ∑ i ∈ range (u_nG (am x✝³)), u_ze (am x✝³) a x✝¹ x * (u_tau (am x✝³) x✝¹ y * (u_ze (am x✝³) b y i * u_S (am x✝³) x i)) = ∑ x ∈ range (u_nG (am x✝³)), ∑ x_1 ∈ range (u_nG (am x✝³)), ∑ i ∈ range (u_nG (am x✝³)), u_tau (am x✝³) x✝¹ x * (u_ze (am x✝³) a x✝¹ x_1 * (u_ze (am x✝³) b x i * u_S (am x✝³) x_1 i)) -/ scr)
  --> k : ∀ (r : ↥R1 →ₗ[ℝ] ↥R1), 2 * 3 * ∑ a ∈ range 20, (∑ s ∈ range 17, ∑ j ∈ range (u_nG (am s)), (ip (r (∑ i ∈ range (u_nX (am s)), u_chi (am s) i j • u_e s i))) (u_ζ a s j)) ^ 2 ≤ tf (fun s => u_nX (am s)) (fun s => u_Tm (am s)) u_e fun f g => (ip (r f)) (r g)
  simp only [fun f g => (e f g).2.2.1, fun f g => (e f g).2.2.2]
  --> ⊢ 3 * ∑ g ∈ range 20, u_J u g ^ 2 ≤ (u_tf fun f g => (ip (r f)) (r g)) + u_tf fun f g => (ip (t f)) (t g)
  refine le_trans ?_ (add_le_add (k r) (k t))
  --> ⊢ 3 * ∑ g ∈ range 20, u_J u g ^ 2 ≤ 2 * 3 * ∑ a ∈ range 20, (∑ s ∈ range 17, ∑ j ∈ range (u_nG (am s)), (ip (r (∑ i ∈ range (u_nX (am s)), u_chi (am s) i j • u_e s i))) (u_ζ a s j)) ^ 2 + 2 * 3 * ∑ a ∈ range 20, (∑ s ∈ range 17, ∑ j ∈ range (u_nG (am s)), (ip (t (∑ i ∈ range (u_nX (am s)), u_chi (am s) i j • u_e s i))) (u_ζ a s j)) ^ 2
  simp only [mul_sum (range 20), ← sum_add_distrib]; refine sum_le_sum fun g _ => ?_
  --> g : ℕ;  x✝ : g ∈ range 20
  --> ⊢ 3 * u_J u g ^ 2 ≤ 2 * 3 * (∑ s ∈ range 17, ∑ j ∈ range (u_nG (am s)), … (u_ζ g s j)) ^ 2 + 2 * 3 * (∑ s ∈ range 17, ∑ j ∈ range (u_nG (am s)), … (u_ζ g s j)) ^ 2
  have this (f g) : Us u f g = ip (r f) g + ip (t f) g := congrArg₂ _ (e f g).1 (e f g).2.1
  simp only [u_J, this, sum_add_distrib]
  --> ⊢ 3 * (∑ x ∈ range 17, ∑ x_1 ∈ range (u_nG (am x)), (ip (r (u_χ x x_1))) (u_ζ g x x_1) + ∑ x ∈ range 17, ∑ x_1 ∈ range (u_nG (am x)), (ip (t (u_χ x x_1))) (u_ζ g x x_1)) ^ 2 ≤ …
  exact (show ∀ a b : ℝ, 3 * (a+b)^2 ≤ 2 * 3 * a^2 + 2 * 3 * b^2 from fun a b => by nlinarith only [sq_nonneg (a-b)]) _ _
lemma u_Jeq (ho : UOrb.Facts) (hv : UVec.Facts) (h : UCor.Facts) (u : R2) {r k} (hr : r < 2) (hk : k < 10) :
    ∑ I ∈ range (u_nF 0 r + 10), u_Jv r k I * ip u (u_FV 0 0 0 r I) = u_J u (r*10+k) := by
  have a : ∑ I ∈ range (u_nF 0 r), u_Jv r k I * ip u (u_FV 0 0 0 r I) = -∑ s ∈ range 17, S2 (u_nO (am s)) fun a b => u_Gq (am s) (r*10+k) a b * Us u (u_orb (am s) a s) (u_orb (am s) b s) := by
    rw [← refl_sum u u_nO (fun m => u_Gq m (r*10+k)) u_orb, sum_congr rfl fun I hI => by rw [u_Jv, if_pos (mem_range.1 hI)]]
    --> ⊢ ∑ I ∈ range (u_nF 0 r), (-∑ s ∈ range 17, ∑ a ∈ range (u_nO (am s)), ∑ b ∈ range (u_nO (am s)), if u_pl s a b = I then u_Gq (am s) (r * 10 + k) a b else 0) * (ip u) (u_FV 0 0 0 r I) = -∑ s ∈ range 17, S2 (u_nO (am s)) fun i j => u_Gq (am s) (r * 10 + k) i j * hs u s (u_orb (am s) i) (u_orb (am s) j)
    simp only [neg_mul, sum_neg_distrib, sum_mul, S2]; refine congrArg _ ?_
    --> ⊢ ∑ x ∈ range (u_nF 0 r), ∑ x_1 ∈ range 17, ∑ x_2 ∈ range (u_nO (am x_1)), ∑ i ∈ range (u_nO (am x_1)), (if u_pl x_1 x_2 i = x then u_Gq (am x_1) (r * 10 + k) x_2 i else 0) * (ip u) (u_FV 0 0 0 r x) = ∑ s ∈ range 17, ∑ x ∈ range (u_nO (am s)), ∑ x_1 ∈ range (u_nO (am s)), u_Gq (am s) (r * 10 + k) x x_1 * hs u s (u_orb (am s) x) (u_orb (am s) x_1)
    refine sum_comm.trans (sum_congr rfl fun s h1 => sum_comm.trans (sum_congr rfl fun a h2 => sum_comm.trans (sum_congr rfl fun b h3 => ?_)))
    --> s : ℕ;  h1 : s ∈ range 17;  a : ℕ;  h2 : a ∈ range (u_nO (am s));  b : ℕ
    --> h3 : b ∈ range (u_nO (am s))
    --> ⊢ ∑ x ∈ range (u_nF 0 r), (if u_pl s a b = x then u_Gq (am s) (r * 10 + k) a b else 0) * (ip u) (u_FV 0 0 0 r x) = u_Gq (am s) (r * 10 + k) a b * hs u s (u_orb (am s) a) (u_orb (am s) b)
    simp only [ite_mul, zero_mul, sum_ite_eq, mem_range] at h1 h2 h3 ⊢
    --> h1 : s < 17;  h2 : a < u_nO (am s);  h3 : b < u_nO (am s)
    --> ⊢ (if u_pl s a b < u_nF 0 r then u_Gq (am s) (r * 10 + k) a b * (ip u) (u_FV 0 0 0 r (u_pl s a b)) else 0) = …
    rcases h.2.2.1 r hr k hk s h1 a h2 b h3 with e | ⟨e, f⟩
    --> e : u_Gq (am s) (r * 10 + k) a b = 0
    · simp only [e, zero_mul, ite_self]
    --> e : u_pl s a b < u_nF 0 r;  f : u_isp (u_LP 0 r (u_pl s a b)) (u_LQ 0 r (u_pl s a b)) s a b = 1
    rw [if_pos e, u_FP hv ho 0 0 (by norm_num) hr e rfl rfl]
    rcases (Ne.ite_eq_left_iff one_ne_zero).1 f with f | f <;>
      simp only [f, bs, if_true, am_bar (Nat.le_of_lt_succ h1), sgn0, one_smul, map_add, hs] <;> ring
  have b : ∑ I ∈ range 10, u_Jv r k (u_nF 0 r + I) * ip u (u_FV 0 0 0 r (u_nF 0 r + I)) = ip u (u_FV 0 0 0 r (u_nF 0 r + k)) := by simp [u_Jv, hk]
  rw [sum_range_add, a, b, u_FG hv u hr hk, neg_add_eq_sub, ← sum_sub_distrib]
  --> ⊢ ∑ x ∈ range 17, ((S2 (u_nG (am x)) fun i j => u_G (r * 10 + k) (am x) i j * ((Us u) (u_e x i)) (u_e x j)) - S2 (u_nO (am x)) fun a b => u_Gq (am x) (r * 10 + k) a b * ((Us u) (u_orb (am x) a x)) (u_orb (am x) b x)) = u_J u (r * 10 + k)
  refine sum_congr rfl fun s h1 => ?_
  --> s : ℕ;  h1 : s ∈ range 17
  --> ⊢ ((S2 (u_nG (am s)) fun i j => u_G (r * 10 + k) (am s) i j * ((Us u) (u_e s i)) (u_e s j)) - S2 (u_nO (am s)) fun a b => u_Gq (am s) (r * 10 + k) a b * ((Us u) (u_orb (am s) a s)) (u_orb (am s) b s)) = ∑ j ∈ range (u_nG (am s)), ((Us u) (u_χ s j)) (u_ζ (r * 10 + k) s j)
  rw [mem_range] at h1
  --> h1 : s < 17
  obtain ⟨l1, l2⟩ := u_le ho h1
  --> l1 : u_nP (am s) ≤ u_nG (am s);  l2 : u_nG (am s) ≤ u_nX (am s)
  have c (j n) (a : u_nP (am s) ≤ n) (b : n ≤ u_nX (am s)) : ∑ i ∈ range n, u_BC (am s) j i • u_e s i = u_bo s j := by
    simp only [u_BCe, u_BCf]; refine (swap_sum _ _ (u_B (am s) j) (u_C (am s)) (u_e s)).trans ?_; /-> ⊢ ∑ a ∈ range (u_nO (am s)), u_B (am s) j a • ∑ i ∈ range n, u_C (am s) a i • u_e s i = u_bo s j -/ exact sum_congr rfl fun _ k => by rw [u_orb_n ho h1 (mem_range.1 k) a b]
  simp only [u_Gqe, u_Gqf, u_GBe, u_GBf]
  --> ⊢ (… - S2 (u_nO (am s)) fun a b => (∑ x ∈ range (u_nG (am s)), u_B (am s) x a * ∑ j ∈ range (u_nG (am s)), u_G (r * 10 + k) (am s) x j * u_B (am s) j b) * …) = …
  rw [← conj_bil]
  --> ⊢ (… - S2 (u_nG (am s)) fun i j => u_G (r * 10 + k) (am s) i j * ((Us u) (∑ a ∈ range (u_nO (am s)), u_B (am s) i a • u_orb (am s) a s)) (∑ a ∈ range (u_nO (am s)), u_B (am s) j a • u_orb (am s) a s)) = …
  refine (diff_bil (Us u) (fun _ _ => add_comm _ _) _ (u_G (r*10+k) (am s)) (fun i j => by rw [u_G, u_G, max_comm, min_comm]) (u_e s) (u_bo s)).trans (sum_congr rfl fun j hj => ?_)
  --> j : ℕ;  hj : j ∈ range (u_nG (am s))
  --> ⊢ ((Us u) (u_e s j - u_bo s j)) (∑ j_1 ∈ range (u_nG (am s)), u_G (r * 10 + k) (am s) j j_1 • (u_e s j_1 + u_bo s j_1)) = …
  refine congrArg₂ (Us u · ·) ?_ ?_
  --> ⊢ u_e s j - u_bo s j = u_χ s j
  · rw [sub_eq_iff_eq_add, ← c j _ (l1.trans l2) le_rfl, u_χ, ← sum_add_distrib]
    --> ⊢ u_e s j = ∑ x ∈ range (u_nX (am s)), (u_chi (am s) x j • u_e s x + u_BC (am s) j x • u_e s x)
    simp only [← add_smul, u_chi, sub_add_cancel]; /-> ⊢ u_e s j = ∑ x ∈ range (u_nX (am s)), (if x = j then 1 else 0) • u_e s x -/ simp [(mem_range.1 hj).trans_le l2]
  --> ⊢ ∑ j_1 ∈ range (u_nG (am s)), u_G (r * 10 + k) (am s) j j_1 • (u_e s j_1 + u_bo s j_1) = u_ζ (r * 10 + k) s j
  · simp only [u_ζ, u_zee, u_zef]; refine Eq.trans ?_ (swap_sum _ _ _ _ (u_e s)).symm; refine sum_congr rfl fun i hi => congrArg _ ?_
    --> i : ℕ;  hi : i ∈ range (u_nG (am s))
    --> ⊢ u_e s i + u_bo s i = ∑ i_1 ∈ range (u_nG (am s)), ((if i_1 = i then 1 else 0) + u_BC (am s) i i_1) • u_e s i_1
    simp only [add_smul, sum_add_distrib, c i _ l1 l2]; /-> ⊢ u_e s i + u_bo s i = ∑ x ∈ range (u_nG (am s)), (if x = i then 1 else 0) • u_e s x + u_bo s i -/ simp [mem_range.1 hi]
end BH
end
end

-- Module ULow
def ULow.Facts : Prop :=
  (∀ «t» : ℕ, «t» < (4 : ℕ) → (∀ «c» : ℕ, «c» < (66 : ℕ) → (Numerics.psd (Numerics.«u_zn» «t» «c») fun «i» «j» : ℕ => (Numerics.«u_Zb» «t» «c» «i» «j»)))) ∧
  (∀ «t» : ℕ, «t» < (2 : ℕ) → (Numerics.psd (Numerics.«u_nM») fun «p» «q» : ℕ => (Numerics.«u_Ys» «t» «p» «q»))) ∧
  … (the rest restates the numerics in Lean)
section
set_option maxHeartbeats 400000
noncomputable section
namespace BH
open QM Finset Numerics SpinOrbitals
lemma u_We : u_W = u_Wf := by
  funext L o r i j; unfold u_W
  --> L o r i j : ℕ
  --> ⊢ (if L = 0 then u_Wt0 o r i j else if L = 1 then u_Wt1 o r i j else if L = 2 then u_Wt2 o r i j else if L = 3 then u_Wt3 o r i j else if L = 4 then u_Wt4 o r i j else if L = 5 then u_Wt5 o r i j else if L = 6 then u_Wt6 o r i j else if L = 7 then u_Wt7 o r i j else if L = 8 then u_Wt8 o r i j else if L = 9 then u_Wt9 o r i j else if L = 10 then u_Wt10 o r i j else u_Wf L o r i j) = u_Wf L o r i j
  simp only [u_Wt0, u_Wt1, u_Wt2, u_Wt3, u_Wt4, u_Wt5, u_Wt6, u_Wt7, u_Wt8, u_Wt9, u_Wt10]
  --> ⊢ (if L = 0 then u_Wf 0 o r i j else if L = 1 then u_Wf 1 o r i j else if L = 2 then u_Wf 2 o r i j else if L = 3 then u_Wf 3 o r i j else if L = 4 then u_Wf 4 o r i j else if L = 5 then u_Wf 5 o r i j else if L = 6 then u_Wf 6 o r i j else if L = 7 then u_Wf 7 o r i j else if L = 8 then u_Wf 8 o r i j else if L = 9 then u_Wf 9 o r i j else if L = 10 then u_Wf 10 o r i j else u_Wf L o r i j) = u_Wf L o r i j
  generalize u_Wf = f
  --> f : ℕ → ℕ → ℕ → ℕ → ℕ → ℝ
  --> ⊢ (if L = 0 then f 0 o r i j else if L = 1 then f 1 o r i j else if L = 2 then f 2 o r i j else if L = 3 then f 3 o r i j else if L = 4 then f 4 o r i j else if L = 5 then f 5 o r i j else if L = 6 then f 6 o r i j else if L = 7 then f 7 o r i j else if L = 8 then f 8 o r i j else if L = 9 then f 9 o r i j else if L = 10 then f 10 o r i j else f L o r i j) = f L o r i j
  repeat refine ite_eq_iff'.2 ⟨fun h => by rw [h], fun _ => ?_⟩
  --> x✝¹⁰ : ¬L = 0;  x✝⁹ : ¬L = 1;  x✝⁸ : ¬L = 2;  x✝⁷ : ¬L = 3;  x✝⁶ : ¬L = 4;  x✝⁵ : ¬L = 5
  --> x✝⁴ : ¬L = 6;  x✝³ : ¬L = 7;  x✝² : ¬L = 8;  x✝¹ : ¬L = 9;  x✝ : ¬L = 10  ⊢ f L o r i j = f L o r i j
  rfl
lemma u_Re : u_R = u_Rf := by
  funext L o r i j; unfold u_R
  --> L o r i j : ℕ
  --> ⊢ (if L = 0 then u_Rt0 o r i j else if L = 1 then u_Rt1 o r i j else if L = 2 then u_Rt2 o r i j else if L = 3 then u_Rt3 o r i j else if L = 4 then u_Rt4 o r i j else if L = 5 then u_Rt5 o r i j else if L = 6 then u_Rt6 o r i j else if L = 7 then u_Rt7 o r i j else if L = 8 then u_Rt8 o r i j else if L = 9 then u_Rt9 o r i j else if L = 10 then u_Rt10 o r i j else u_Rf L o r i j) = u_Rf L o r i j
  simp only [u_Rt0, u_Rt1, u_Rt2, u_Rt3, u_Rt4, u_Rt5, u_Rt6, u_Rt7, u_Rt8, u_Rt9, u_Rt10]
  --> ⊢ (if L = 0 then u_Rf 0 o r i j else if L = 1 then u_Rf 1 o r i j else if L = 2 then u_Rf 2 o r i j else if L = 3 then u_Rf 3 o r i j else if L = 4 then u_Rf 4 o r i j else if L = 5 then u_Rf 5 o r i j else if L = 6 then u_Rf 6 o r i j else if L = 7 then u_Rf 7 o r i j else if L = 8 then u_Rf 8 o r i j else if L = 9 then u_Rf 9 o r i j else if L = 10 then u_Rf 10 o r i j else u_Rf L o r i j) = u_Rf L o r i j
  generalize u_Rf = f
  --> f : ℕ → ℕ → ℕ → ℕ → ℕ → ℝ
  --> ⊢ (if L = 0 then f 0 o r i j else if L = 1 then f 1 o r i j else if L = 2 then f 2 o r i j else if L = 3 then f 3 o r i j else if L = 4 then f 4 o r i j else if L = 5 then f 5 o r i j else if L = 6 then f 6 o r i j else if L = 7 then f 7 o r i j else if L = 8 then f 8 o r i j else if L = 9 then f 9 o r i j else if L = 10 then f 10 o r i j else f L o r i j) = f L o r i j
  repeat refine ite_eq_iff'.2 ⟨fun h => by rw [h], fun _ => ?_⟩
  --> x✝¹⁰ : ¬L = 0;  x✝⁹ : ¬L = 1;  x✝⁸ : ¬L = 2;  x✝⁷ : ¬L = 3;  x✝⁶ : ¬L = 4;  x✝⁵ : ¬L = 5
  --> x✝⁴ : ¬L = 6;  x✝³ : ¬L = 7;  x✝² : ¬L = 8;  x✝¹ : ¬L = 9;  x✝ : ¬L = 10  ⊢ f L o r i j = f L o r i j
  rfl
lemma u_RWe : u_RW = u_RWf := by
  funext L o r j k; unfold u_RW
  --> L o r j k : ℕ
  --> ⊢ (if L = 0 then u_RWt0 o r j k else if L = 1 then u_RWt1 o r j k else if L = 2 then u_RWt2 o r j k else if L = 3 then u_RWt3 o r j k else if L = 4 then u_RWt4 o r j k else if L = 5 then u_RWt5 o r j k else if L = 6 then u_RWt6 o r j k else if L = 7 then u_RWt7 o r j k else if L = 8 then u_RWt8 o r j k else if L = 9 then u_RWt9 o r j k else if L = 10 then u_RWt10 o r j k else u_RWf L o r j k) = u_RWf L o r j k
  simp only [u_RWt0, u_RWt1, u_RWt2, u_RWt3, u_RWt4, u_RWt5, u_RWt6, u_RWt7, u_RWt8, u_RWt9, u_RWt10]
  generalize u_RWf = f
  --> f : ℕ → ℕ → ℕ → ℕ → ℕ → ℝ
  --> ⊢ (if L = 0 then f 0 o r j k else if L = 1 then f 1 o r j k else if L = 2 then f 2 o r j k else if L = 3 then f 3 o r j k else if L = 4 then f 4 o r j k else if L = 5 then f 5 o r j k else if L = 6 then f 6 o r j k else if L = 7 then f 7 o r j k else if L = 8 then f 8 o r j k else if L = 9 then f 9 o r j k else if L = 10 then f 10 o r j k else f L o r j k) = f L o r j k
  repeat refine ite_eq_iff'.2 ⟨fun h => by rw [h], fun _ => ?_⟩
  --> x✝¹⁰ : ¬L = 0;  x✝⁹ : ¬L = 1;  x✝⁸ : ¬L = 2;  x✝⁷ : ¬L = 3;  x✝⁶ : ¬L = 4;  x✝⁵ : ¬L = 5
  --> x✝⁴ : ¬L = 6;  x✝³ : ¬L = 7;  x✝² : ¬L = 8;  x✝¹ : ¬L = 9;  x✝ : ¬L = 10  ⊢ f L o r j k = f L o r j k
  rfl
lemma u_RRe : u_RR = u_RRf := by
  funext L o r i j; unfold u_RR
  --> L o r i j : ℕ
  --> ⊢ (if L = 0 then u_RRt0 o r i j else if L = 1 then u_RRt1 o r i j else if L = 2 then u_RRt2 o r i j else if L = 3 then u_RRt3 o r i j else if L = 4 then u_RRt4 o r i j else if L = 5 then u_RRt5 o r i j else if L = 6 then u_RRt6 o r i j else if L = 7 then u_RRt7 o r i j else if L = 8 then u_RRt8 o r i j else if L = 9 then u_RRt9 o r i j else if L = 10 then u_RRt10 o r i j else u_RRf L o r i j) = u_RRf L o r i j
  simp only [u_RRt0, u_RRt1, u_RRt2, u_RRt3, u_RRt4, u_RRt5, u_RRt6, u_RRt7, u_RRt8, u_RRt9, u_RRt10]
  generalize u_RRf = f
  --> f : ℕ → ℕ → ℕ → ℕ → ℕ → ℝ
  --> ⊢ (if L = 0 then f 0 o r i j else if L = 1 then f 1 o r i j else if L = 2 then f 2 o r i j else if L = 3 then f 3 o r i j else if L = 4 then f 4 o r i j else if L = 5 then f 5 o r i j else if L = 6 then f 6 o r i j else if L = 7 then f 7 o r i j else if L = 8 then f 8 o r i j else if L = 9 then f 9 o r i j else if L = 10 then f 10 o r i j else f L o r i j) = f L o r i j
  repeat refine ite_eq_iff'.2 ⟨fun h => by rw [h], fun _ => ?_⟩
  --> x✝¹⁰ : ¬L = 0;  x✝⁹ : ¬L = 1;  x✝⁸ : ¬L = 2;  x✝⁷ : ¬L = 3;  x✝⁶ : ¬L = 4;  x✝⁵ : ¬L = 5
  --> x✝⁴ : ¬L = 6;  x✝³ : ¬L = 7;  x✝² : ¬L = 8;  x✝¹ : ¬L = 9;  x✝ : ¬L = 10  ⊢ f L o r i j = f L o r i j
  rfl

lemma u_dee : u_de = δ := by ext; simp [u_de, δ]
lemma u_sos (h : ULow.Facts) (g D) (R : Rep u_nM (6:ℕ) g D) : 0 ≤ S4 u_nM (fun p q r s => u_Zs p q r s * D p q r s) / 2 + S2 u_nM (fun p q => u_Z1 p q * g p q) + u_z0 := by
  have k (t) (ht : t < 4) : PK (u_Zk t) := pk_blocks 66 (u_zn t) (u_Zb t) (h.1 t ht) (fun c i j => by rw [u_Zb, u_Zb, max_comm, min_comm])
    (fun x : ℕ × ℕ => u_cl t x.1 x.2) (fun x => u_zp t x.1 x.2) (fun x => u_zw t x.1 x.2) fun x => by
      --> t : ℕ;  ht : t < 4;  x : ℕ × ℕ  ⊢ u_cl t x.1 x.2 < 66
      have := u_osl x.1; have := u_osl x.2; unfold u_cl u_cls; /-> this✝ : u_os x.1 < 17;  this : u_os x.2 < 17  ⊢ (if t < 2 then 2 * (u_os x.1 + (16 - u_os x.2)) + (u_pr x.1 + u_pr x.2) % 2 else 2 * (u_os x.1 + u_os x.2) + (u_pr x.1 + u_pr x.2) % 2) < 66 -/ split_ifs <;> omega
  have := R.sos (Q := u_Zq) (k 0 (by simp)) (k 1 (by simp)) (PosKernel.add (k 2 (by simp)) (k 3 (by simp))) (h.2.1 0 (by simp)) (h.2.1 1 (by simp)) h.2.2.1
  have e : S4 u_nM (fun p q r s => u_Z0 q p s r * D p q r s) = S4 u_nM fun p q r s => u_Z0 p q r s * D p q r s :=
    ((s12 _).trans (s34 _)).trans (S4c fun p q r s => by rw [R.sw])
  simp only [u_Zs, add_mul, S4a, e, add_self_div_two]
  --> ⊢ 0 ≤ ((S4 u_nM fun p q r s => u_Z0 p q r s * D p q r s) + S2 u_nM fun p q => u_Z1 p q * g p q) + u_z0
  simpa only [u_Z0, u_Z1, u_z0, u_trH, u_dee, Nat.cast_ofNat, S2] using this
lemma u_off {p q r s} (h : u_cls p q ≠ u_cls r s) : u_Z0 p q r s = 0 := by
  have := u_osl p; have := u_osl q; have := u_osl r; have := u_osl s
  --> this✝² : u_os p < 17;  this✝¹ : u_os q < 17;  this✝ : u_os r < 17;  this : u_os s < 17
  have k (t p q r s) (h : u_cl t p q ≠ u_cl t r s) : u_Zk t p q r s = 0 := if_neg fun k => h k.1
  unfold u_cls at h
  --> h : 2 * (u_os p + u_os q) + (u_pr p + u_pr q) % 2 ≠ 2 * (u_os r + u_os s) + (u_pr r + u_pr s) % 2
  rw [u_Z0, u_Zq, k, k, k, k, k]
  --> ⊢ 0 - 0 - 2 * 0 + (0 + 0) + u_de q s * (u_Ys 1 p r - u_Ys 0 p r + u_de p r * u_z) = 0
  · by_cases e : q = s
    --> e : q = s
    · subst e
      --> h : 2 * (u_os p + u_os q) + (u_pr p + u_pr q) % 2 ≠ 2 * (u_os r + u_os q) + (u_pr r + u_pr q) % 2
      --> this : u_os q < 17
      --> ⊢ 0 - 0 - 2 * 0 + (0 + 0) + u_de q q * (u_Ys 1 p r - u_Ys 0 p r + u_de p r * u_z) = 0
      have a : ¬(u_os p = u_os r ∧ u_pr p = u_pr r) := by omega
      have b : p ≠ r := by rintro rfl; /-> this : u_os p < 17;  h : 2 * (u_os p + u_os q) + (u_pr p + u_pr q) % 2 ≠ 2 * (u_os p + u_os q) + (u_pr p + u_pr q) % 2;  a : ¬(u_os p = u_os p ∧ u_pr p = u_pr p)  ⊢ False -/ exact h rfl
      simp [u_Ys, a, u_de, b]
    --> e : ¬q = s
    · simp [u_de, e]
  --> ⊢ u_cl 3 p q ≠ u_cl 3 r s
  all_goals simp only [u_cl, u_cls, Nat.reduceLT, if_true, if_false]; omega
lemma u_prb (ho : UOrb.Facts) {p} (k : p < u_nM) : u_pr (u_bar p) = u_pr p := by
  simp only [u_pr, u_barf ho p k, am_bar (Nat.le_of_lt_succ (u_osl p))]
lemma u_clc (p q) : u_cls p q = u_cls q p := by unfold u_cls; /-> ⊢ 2 * (u_os p + u_os q) + (u_pr p + u_pr q) % 2 = 2 * (u_os q + u_os p) + (u_pr q + u_pr p) % 2 -/ omega
lemma u_offw (ho : UOrb.Facts) {p q r s} (a : p < u_nM) (b : q < u_nM) (c : r < u_nM) (d : s < u_nM) (h : u_cls p q ≠ u_cls r s) : u_Zw p q r s = 0 := by
  have k {p q r s} (h : u_cls p q ≠ u_cls r s) : u_Zs p q r s = 0 := by rw [u_Zs, u_off h, u_off (by rwa [u_clc, u_clc s]), add_zero]
  rw [u_Zw, k h, k]; /-> ⊢ (0 + 0) / 2 = 0 -/ · simp
  --> ⊢ u_cls (u_bar p) (u_bar q) ≠ u_cls (u_bar r) (u_bar s)
  have := u_osl p; have := u_osl q; have := u_osl r; have := u_osl s
  --> this✝² : u_os p < 17;  this✝¹ : u_os q < 17;  this✝ : u_os r < 17;  this : u_os s < 17
  simp only [u_cls, u_prb ho, u_barf ho, a, b, c, d] at h ⊢; /-> h : 2 * (u_os p + u_os q) + (u_pr p + u_pr q) % 2 ≠ 2 * (u_os r + u_os s) + (u_pr r + u_pr s) % 2  ⊢ 2 * (16 - u_os p + (16 - u_os q)) + (u_pr p + u_pr q) % 2 ≠ 2 * (16 - u_os r + (16 - u_os s)) + (u_pr r + u_pr s) % 2 -/ omega
lemma u_bbf (ho : UOrb.Facts) (β) {p} (k : p < u_nM) : u_bb β p < u_nM ∧ u_os (u_bb β p) = bs β (u_os p) ∧ u_pr (u_bb β p) = u_pr p ∧ u_ok (u_bb β p) = u_ok p ∧ am (u_os (u_bb β p)) = am (u_os p) := by
  unfold u_bb bs; /-> ⊢ (if β = 0 then p else u_bar p) < u_nM ∧ (u_os (if β = 0 then p else u_bar p) = if β = 0 then u_os p else 16 - u_os p) ∧ u_pr (if β = 0 then p else u_bar p) = u_pr p ∧ u_ok (if β = 0 then p else u_bar p) = u_ok p ∧ am (u_os (if β = 0 then p else u_bar p)) = am (u_os p) -/ split_ifs <;> simp only [k, u_barf ho p k, u_prb ho k, am_bar (Nat.le_of_lt_succ (u_osl p)), and_self]
theorem u_two (ho : UOrb.Facts) (hv : UVec.Facts) (hc : UCor.Facts) (h : ULow.Facts) (u : R2) :
    S4 u_nM (fun p q r s => u_Zs p q r s * Tt u_bar (fun p q r s => ip u (tp (u_o p) (u_o q)) * ip u (tp (u_o r) (u_o s))) p q r s) ≤ (∫ x, 1 / ‖x 0 - x 1‖ * u.1 x ^ 2) + ∑ g ∈ range 20, u_J u g ^ 2 := by
  obtain ⟨-, -, -, -, mu, ps, -⟩ := h
  --> mu : ∀ p < u_nM, ∀ q < u_nM, ∑ L ∈ range 11, ∑ b ∈ range (if L = 0 then 1 else 2), ∑ r ∈ range 2, ∑ i ∈ range (u_nF L r), u_wt L r i * (u_de (u_bP L b r i) p * u_de (u_bQ L b r i) q + u_de (u_bQ L b r i) p * u_de (u_bP L b r i) q) = 1
  --> ps : ∀ o < 2, ∀ r < 2, ∀ L < 11, psd (u_nT L o r) fun i j => u_R L o r i j - u_RR L o r i j
  have B := u_Bar ho
  --> B : Bar u_nM u_bar
  obtain ⟨S, hS⟩ : ∃ S, S = (range 11).sigma fun L => range (if L = 0 then 1 else 2) ×ˢ range 2 := ⟨_, rfl⟩
  have mS {c} (h : c ∈ S) : c.1 < 11 ∧ c.2.2 < 2 ∧ c.2.1 < 2 ∧ (c.1 = 0 → c.2.1 = 0) := by
    simp only [hS, mem_sigma, mem_product, mem_range] at h; /-> h : c.fst < 11 ∧ (c.snd.1 < if c.fst = 0 then 1 else 2) ∧ c.snd.2 < 2 -/ split_ifs at h <;> omega
  let key (c : (_ : ℕ) × ℕ × ℕ) := if c.2.1 = 0 then 16 + c.1 else 16 - c.1
  have inj {c d} (a : c ∈ S) (b : d ∈ S) (e : key c = key d) (f : c.2.2 = d.2.2) : c = d := by
    have := mS a; have := mS b
    --> this✝ : c.fst < 11 ∧ c.snd.2 < 2 ∧ c.snd.1 < 2 ∧ (c.fst = 0 → c.snd.1 = 0)
    --> this : d.fst < 11 ∧ d.snd.2 < 2 ∧ d.snd.1 < 2 ∧ (d.fst = 0 → d.snd.1 = 0)
    have : c.1 = d.1 ∧ c.2.1 = d.2.1 := by simp only [key] at e; /-> e : (if c.snd.1 = 0 then 16 + c.fst else 16 - c.fst) = if d.snd.1 = 0 then 16 + d.fst else 16 - d.fst -/ split_ifs at e <;> omega
    exact Sigma.ext this.1 (heq_of_eq (Prod.ext this.2 f))
  have li {c} (a : c ∈ S) := hv.2.2.2.2.1 _ (mS a).1 _ (mS a).2.1
  --> li : ∀ {c : (_ : ℕ) × ℕ × ℕ}, c ∈ S → ∀ i < u_nF c.fst c.snd.2, u_LP c.fst c.snd.2 i < u_nM ∧ u_LQ c.fst c.snd.2 i < u_nM ∧ u_os (u_LP c.fst c.snd.2 i) + u_os (u_LQ c.fst c.snd.2 i) = c.fst + 16 ∧ (u_pr (u_LP c.fst c.snd.2 i) + u_pr (u_LQ c.fst c.snd.2 i)) % 2 = c.snd.2 ∧ ∀ j < u_nP (am (u_os (u_LP c.fst c.snd.2 i))), ∀ k < u_nP (am (u_os (u_LQ c.fst c.snd.2 i))), u_good c.fst (u_os (u_LP c.fst c.snd.2 i)) j k = 1
  have lt (c) (a : c ∈ S) (i) (hi : i < u_nF c.1 c.2.2) : u_bP c.1 c.2.1 c.2.2 i < u_nM ∧ u_bQ c.1 c.2.1 c.2.2 i < u_nM :=
    ⟨(u_bbf ho _ (li a i hi).1).1, (u_bbf ho _ (li a i hi).2.1).1⟩
  have cl (c) (a : c ∈ S) (i) (hi : i < u_nF c.1 c.2.2) : u_cls (u_bP c.1 c.2.1 c.2.2 i) (u_bQ c.1 c.2.1 c.2.2 i) = 2 * key c + c.2.2 := by
    obtain ⟨p, q, e, f, -⟩ := li a i hi
    --> p : u_LP c.fst c.snd.2 i < u_nM;  q : u_LQ c.fst c.snd.2 i < u_nM
    --> e : u_os (u_LP c.fst c.snd.2 i) + u_os (u_LQ c.fst c.snd.2 i) = c.fst + 16
    --> f : (u_pr (u_LP c.fst c.snd.2 i) + u_pr (u_LQ c.fst c.snd.2 i)) % 2 = c.snd.2
    have := u_osl (u_LP c.1 c.2.2 i); have := u_osl (u_LQ c.1 c.2.2 i)
    --> this✝ : u_os (u_LP c.fst c.snd.2 i) < 17;  this : u_os (u_LQ c.fst c.snd.2 i) < 17
    simp only [u_cls, u_bP, u_bQ, u_bbf ho _ p, u_bbf ho _ q, key, bs]; /-> ⊢ 2 * ((if c.snd.1 = 0 then u_os (u_LP c.fst c.snd.2 i) else 16 - u_os (u_LP c.fst c.snd.2 i)) + if c.snd.1 = 0 then u_os (u_LQ c.fst c.snd.2 i) else 16 - u_os (u_LQ c.fst c.snd.2 i)) + (u_pr (u_LP c.fst c.snd.2 i) + u_pr (u_LQ c.fst c.snd.2 i)) % 2 = (2 * if c.snd.1 = 0 then 16 + c.fst else 16 - c.fst) + c.snd.2 -/ split_ifs <;> omega
  rw [toUc B u_Zs fun p q => ip u (tp (u_o p) (u_o q))]
  --> ⊢ (S4 u_nM fun p q r s => (u_Zs p q r s + u_Zs (u_bar p) (u_bar q) (u_bar r) (u_bar s)) / 2 * (Uc u_bar (fun p q => (ip u) ((tp (u_o p)) (u_o q))) p q * Uc u_bar (fun p q => (ip u) ((tp (u_o p)) (u_o q))) r s)) ≤ …
  refine (dec S (fun c => u_nF c.1 c.2.2) (fun c => u_bP c.1 c.2.1 c.2.2) (fun c => u_bQ c.1 c.2.1 c.2.2) (fun c => u_wt c.1 c.2.2) u_Zw _ lt
    (by simpa only [hS, sum_sigma, sum_product, u_dee] using mu) (fun p q r s => by simp only [u_Zw, u_Zs]; ring) fun c a d b n i hi j hj => ?_).trans_le ?_
  --> c : (_ : ℕ) × ℕ × ℕ;  a : c ∈ S;  d : (_ : ℕ) × ℕ × ℕ;  b : d ∈ S;  n : d ≠ c;  i : ℕ
  --> hi : i < u_nF c.fst c.snd.2;  j : ℕ;  hj : j < u_nF d.fst d.snd.2
  --> ⊢ u_Zw (u_bP c.fst c.snd.1 c.snd.2 i) (u_bQ c.fst c.snd.1 c.snd.2 i) (u_bP d.fst d.snd.1 d.snd.2 j) (u_bQ d.fst d.snd.1 d.snd.2 j) = 0 ∧ u_Zw (u_bP c.fst c.snd.1 c.snd.2 i) (u_bQ c.fst c.snd.1 c.snd.2 i) (u_bQ d.fst d.snd.1 d.snd.2 j) (u_bP d.fst d.snd.1 d.snd.2 j) = 0
  · obtain ⟨p, q⟩ := lt c a i hi; obtain ⟨r, s⟩ := lt d b j hj
    --> p : u_bP c.fst c.snd.1 c.snd.2 i < u_nM;  q : u_bQ c.fst c.snd.1 c.snd.2 i < u_nM
    --> r : u_bP d.fst d.snd.1 d.snd.2 j < u_nM;  s : u_bQ d.fst d.snd.1 d.snd.2 j < u_nM
    have : 2 * key c + c.2.2 ≠ 2 * key d + d.2.2 := fun e => by
      --> e : 2 * key c + c.snd.2 = 2 * key d + d.snd.2  ⊢ False
      have := mS a; have := mS b; /-> this✝ : c.fst < 11 ∧ c.snd.2 < 2 ∧ c.snd.1 < 2 ∧ (c.fst = 0 → c.snd.1 = 0);  this : d.fst < 11 ∧ d.snd.2 < 2 ∧ d.snd.1 < 2 ∧ (d.fst = 0 → d.snd.1 = 0) -/ exact n (inj b a (by omega) (by omega))
    exact ⟨u_offw ho p q r s (by rwa [cl c a i hi, cl d b j hj]), u_offw ho p q s r (by rwa [cl c a i hi, u_clc, cl d b j hj])⟩
  have bz (x : _ × ℕ) (a : x ∈ S ×ˢ range 2) := baz1 (n := u_nT x.1.1 x.2 x.1.2.2) (u_FV x.1.2.1 x.1.1 x.2 x.1.2.2) (fun I => ip u (u_FV x.1.2.1 x.1.1 x.2 x.1.2.2 I))
    (R := u_R x.1.1 x.2 x.1.2.2) (W := u_W x.1.1 x.2 x.1.2.2) (fun i _ j _ => by rw [u_BF hv _ _ _ _ _ (mS (mem_product.1 a).1).1, u_Re]; rfl) (by
      --> x : ((_ : ℕ) × ℕ × ℕ) × ℕ;  a : x ∈ S ×ˢ range 2
      --> ⊢ psd (u_nT x.1.fst x.2 x.1.snd.2) fun i j => u_R x.1.fst x.2 x.1.snd.2 i j - ∑ k ∈ range (u_nT x.1.fst x.2 x.1.snd.2), u_R x.1.fst x.2 x.1.snd.2 i k * ∑ l ∈ range (u_nT x.1.fst x.2 x.1.snd.2), u_R x.1.fst x.2 x.1.snd.2 j l * u_W x.1.fst x.2 x.1.snd.2 k l
      obtain ⟨a, b⟩ := mem_product.1 a
      --> a : x.1 ∈ S;  b : x.2 ∈ range 2
      simpa only [u_RRe, u_RRf, u_RWe, u_RWf] using ps _ (mem_range.1 b) _ (mS a).2.1 _ (mS a).1)
  choose! cf hcf using bz
  --> cf : ((_ : ℕ) × ℕ × ℕ) × ℕ → ℕ → ℝ  ⊢ (long)
  have b2 := baz2 (S ×ˢ range 2) (fun x => ∑ I ∈ range (u_nT x.1.1 x.2 x.1.2.2), cf x I • u_FV x.1.2.1 x.1.1 x.2 x.1.2.2 I) u fun x a y b n => by
    --> x : ((_ : ℕ) × ℕ × ℕ) × ℕ;  a : x ∈ S ×ˢ range 2;  y : ((_ : ℕ) × ℕ × ℕ) × ℕ;  b : y ∈ S ×ˢ range 2
    --> n : x ≠ y
    --> ⊢ (Br (∑ I ∈ range (u_nT x.1.fst x.2 x.1.snd.2), cf x I • u_FV x.1.snd.1 x.1.fst x.2 x.1.snd.2 I)) (∑ I ∈ range (u_nT y.1.fst y.2 y.1.snd.2), cf y I • u_FV y.1.snd.1 y.1.fst y.2 y.1.snd.2 I) = 0
    rw [mem_product, mem_range] at a b
    --> a : x.1 ∈ S ∧ x.2 < 2;  b : y.1 ∈ S ∧ y.2 < 2
    have sg {a b} (_ : a < 2) (_ : b < 2) (h : sgn a = sgn b) : a = b := by
      unfold sgn at h; /-> h : (if a % 2 = 0 then 1 else -1) = if b % 2 = 0 then 1 else -1 -/ split_ifs at h <;> first | omega | norm_num at h
    have this (I J) := u_B0 hv (β := x.1.2.1) (β' := y.1.2.1) I J (mS a.1).1 (mS b.1).1 fun ⟨e, f, g⟩ => n (Prod.ext (inj a.1 b.1 e (sg (mS a.1).2.1 (mS b.1).2.1 g)) (sg a.2 b.2 f))
    --> this : ∀ (I J : ℕ), (Br (u_FV x.1.snd.1 x.1.fst x.2 x.1.snd.2 I)) (u_FV y.1.snd.1 y.1.fst y.2 y.1.snd.2 J) = 0
    simp only [bil, this, mul_zero, sum_const_zero]
  --> b2 : ∑ a ∈ S ×ˢ range 2, (2 * (ip u) (∑ I ∈ range (u_nT a.1.fst a.2 a.1.snd.2), cf a I • u_FV a.1.snd.1 a.1.fst a.2 a.1.snd.2 I) - (Br (∑ I ∈ range (u_nT a.1.fst a.2 a.1.snd.2), cf a I • u_FV a.1.snd.1 a.1.fst a.2 a.1.snd.2 I)) (∑ I ∈ range (u_nT a.1.fst a.2 a.1.snd.2), cf a I • u_FV a.1.snd.1 a.1.fst a.2 a.1.snd.2 I)) ≤ ∫ (x : Config 2), 1 / ‖x 0 - x 1‖ * ↑u x ^ 2
  --> ⊢ (long)
  simp only [map_sum (ip u), map_smul (ip u), smul_eq_mul] at b2
  --> b2 : ∑ x ∈ S ×ˢ range 2, (2 * ∑ x_1 ∈ range (u_nT x.1.fst x.2 x.1.snd.2), cf x x_1 * (ip u) (u_FV x.1.snd.1 x.1.fst x.2 x.1.snd.2 x_1) - (Br (∑ I ∈ range (u_nT x.1.fst x.2 x.1.snd.2), cf x I • u_FV x.1.snd.1 x.1.fst x.2 x.1.snd.2 I)) (∑ I ∈ range (u_nT x.1.fst x.2 x.1.snd.2), cf x I • u_FV x.1.snd.1 x.1.fst x.2 x.1.snd.2 I)) ≤ …
  --> ⊢ (long)
  have b3 := (sum_le_sum hcf).trans b2
  --> b3 : (∑ i ∈ S ×ˢ range 2, quad (u_nT i.1.fst i.2 i.1.snd.2) (u_W i.1.fst i.2 i.1.snd.2) fun I => (ip u) (u_FV i.1.snd.1 i.1.fst i.2 i.1.snd.2 I)) ≤ ∫ (x : Config 2), 1 / ‖x 0 - x 1‖ * ↑u x ^ 2
  --> ⊢ (long)
  have eJ : ∑ g ∈ range 20, u_J u g ^ 2 = ∑ c ∈ S, ∑ o ∈ range 2, if c.1 = 0 ∧ o = 0 then ∑ k ∈ range 10, u_J u (c.2.2*10+k) ^ 2 else 0 := by
    rw [hS, sum_sigma, sum_eq_single_of_mem (s := range 11) 0 (by simp) fun L _ h => by simp [h], sum_range_add _ 10 10]
    --> ⊢ ∑ x ∈ range 10, u_J u x ^ 2 + ∑ x ∈ range 10, u_J u (10 + x) ^ 2 = ∑ s ∈ range (if 0 = 0 then 1 else 2) ×ˢ range 2, ∑ o ∈ range 2, if ⟨0, s⟩.fst = 0 ∧ o = 0 then ∑ k ∈ range 10, u_J u (⟨0, s⟩.snd.2 * 10 + k) ^ 2 else 0
    simp only [sum_product, if_true, sum_range_one, s2]; /-> ⊢ … = ((if True ∧ True then ∑ x ∈ range 10, u_J u (0 * 10 + x) ^ 2 else 0) + if True ∧ 1 = 0 then ∑ x ∈ range 10, u_J u (0 * 10 + x) ^ 2 else 0) + ((if True ∧ True then ∑ x ∈ range 10, u_J u (1 * 10 + x) ^ 2 else 0) + if True ∧ 1 = 0 then ∑ x ∈ range 10, u_J u (1 * 10 + x) ^ 2 else 0) -/ simp
  refine le_trans (le_of_eq ?_) (add_le_add b3 eJ.ge)
  simp only [sum_product, ← sum_add_distrib]
  refine sum_congr rfl fun c a => sum_congr rfl fun o _ => ?_
  --> c : (_ : ℕ) × ℕ × ℕ;  a : c ∈ S;  o : ℕ;  x✝ : o ∈ range 2  ⊢ (long)
  obtain ⟨L, β, r⟩ := c
  --> L β r : ℕ;  a : ⟨L, (β, r)⟩ ∈ S  ⊢ (long)
  obtain ⟨hL, hr, -, hb⟩ := mS a
  --> hL : ⟨L, (β, r)⟩.fst < 11;  hr : ⟨L, (β, r)⟩.snd.2 < 2
  --> hb : ⟨L, (β, r)⟩.fst = 0 → ⟨L, (β, r)⟩.snd.1 = 0  ⊢ (long)
  dsimp only at hL hr hb ⊢
  --> hL : L < 11;  hr : r < 2;  hb : L = 0 → β = 0  ⊢ (long)
  rw [u_We]; unfold u_Wf u_nT; rw [quad_sub, quad_pad]
  refine (show ∀ a b c d : ℝ, a = b → c = d → a = b - c + d by intros; linarith) _ _ _ _ ?_ ?_
  --> ⊢ (quad (u_nF L r) (fun i j => u_wt L r i * u_wt L r j * (u_Zw (u_bP L β r i) (u_bQ L β r i) (u_bP L β r j) (u_bQ L β r j) + sgn o * u_Zw (u_bP L β r i) (u_bQ L β r i) (u_bQ L β r j) (u_bP L β r j)) / 2) fun i => Uc u_bar … (u_bP L β r i) (u_bQ L β r i) + sgn o * Uc u_bar … (u_bQ L β r i) (u_bP L β r i)) = quad (u_nF L r) (u_W0 L o r) fun I => (ip u) (u_FV β L o r I)
  · refine (quad_congr (fun i _ j _ => ?_) _).trans (quad_cv fun i hi => ?_)
    --> i : ℕ;  x✝¹ : i < u_nF L r;  j : ℕ;  x✝ : j < u_nF L r  ⊢ … = u_W0 L o r i j
    · simp only [u_W0, u_bP, u_bQ, u_bb]; split_ifs
      --> h✝ : β = 0
      --> ⊢ u_wt L r i * u_wt L r j * (u_Zw (u_LP L r i) (u_LQ L r i) (u_LP L r j) (u_LQ L r j) + sgn o * u_Zw (u_LP L r i) (u_LQ L r i) (u_LQ L r j) (u_LP L r j)) / 2 = u_wt L r i * u_wt L r j * (u_Zw (u_LP L r i) (u_LQ L r i) (u_LP L r j) (u_LQ L r j) + sgn o * u_Zw (u_LP L r i) (u_LQ L r i) (u_LQ L r j) (u_LP L r j)) / 2
      · rfl
      --> h✝ : ¬β = 0
      --> ⊢ u_wt L r i * u_wt L r j * (u_Zw (u_bar (u_LP L r i)) (u_bar (u_LQ L r i)) (u_bar (u_LP L r j)) (u_bar (u_LQ L r j)) + sgn o * u_Zw (u_bar (u_LP L r i)) (u_bar (u_LQ L r i)) (u_bar (u_LQ L r j)) (u_bar (u_LP L r j))) / 2 = u_wt L r i * u_wt L r j * (u_Zw (u_LP L r i) (u_LQ L r i) (u_LP L r j) (u_LQ L r j) + sgn o * u_Zw (u_LP L r i) (u_LQ L r i) (u_LQ L r j) (u_LP L r j)) / 2
      · simp only [u_Zw, B.inv]; ring
    --> i : ℕ;  hi : i < u_nF L r  ⊢ … = (ip u) (u_FV β L o r i)
    obtain ⟨p, q, -⟩ := li a i hi
    --> p : u_LP ⟨L, (β, r)⟩.fst ⟨L, (β, r)⟩.snd.2 i < u_nM
    --> q : u_LQ ⟨L, (β, r)⟩.fst ⟨L, (β, r)⟩.snd.2 i < u_nM
    have k {p q} (a : p < u_nM) (b : q < u_nM) : Uc u_bar (fun p q => ip u (tp (u_o p) (u_o q))) (u_bb β p) (u_bb β q) = ip u (hp (bs β (u_os p)) (bs β (u_os q)) (u_orb (am (u_os p)) (u_ok p)) (u_orb (am (u_os q)) (u_ok q))) := by
      obtain ⟨a1, a2, -, a3, a4⟩ := u_bbf ho β a; obtain ⟨b1, b2, -, b3, b4⟩ := u_bbf ho β b
      --> a1 : u_bb β p < u_nM;  a2 : u_os (u_bb β p) = bs β (u_os p);  a3 : u_ok (u_bb β p) = u_ok p
      --> a4 : am (u_os (u_bb β p)) = am (u_os p);  b1 : u_bb β q < u_nM;  b2 : u_os (u_bb β q) = bs β (u_os q)
      --> b3 : u_ok (u_bb β q) = u_ok q;  b4 : am (u_os (u_bb β q)) = am (u_os q)
      simp only [Uc, u_obar ho a1, u_obar ho b1]; simp only [u_o, a3, a4, b3, b4]
      simp only [a2, b2, hp_ap, map_add, map_smul, smul_eq_mul]; ring
    rw [u_FP hv ho β o hL hr hi rfl rfl, map_add, map_smul, ← k p q, ← k q p]; /-> ⊢ … = Uc u_bar (fun p q => (ip u) ((tp (u_o p)) (u_o q))) (u_bb β (u_LP ⟨L, (β, r)⟩.fst ⟨L, (β, r)⟩.snd.2 i)) (u_bb β (u_LQ ⟨L, (β, r)⟩.fst ⟨L, (β, r)⟩.snd.2 i)) + sgn o • Uc u_bar (fun p q => (ip u) ((tp (u_o p)) (u_o q))) (u_bb β (u_LQ ⟨L, (β, r)⟩.fst ⟨L, (β, r)⟩.snd.2 i)) (u_bb β (u_LP ⟨L, (β, r)⟩.fst ⟨L, (β, r)⟩.snd.2 i)) -/ rfl
  --> ⊢ (quad (u_nF L r + if L = 0 ∧ o = 0 then 10 else 0) (fun i j => if L = 0 ∧ o = 0 then ∑ k ∈ range 10, u_Jv r k i * u_Jv r k j else 0) fun I => (ip u) (u_FV β L o r I)) = if L = 0 ∧ o = 0 then ∑ k ∈ range 10, u_J u (r * 10 + k) ^ 2 else 0
  · split_ifs with e
    --> e : L = 0 ∧ o = 0  ⊢ (quad (u_nF L r + 10) (fun i j => …) fun I => (ip u) (u_FV β L o r I)) = …
    · obtain ⟨rfl, rfl⟩ := e
      --> a : ⟨0, (β, r)⟩ ∈ S;  hL : 0 < 11;  hb : 0 = 0 → β = 0;  x✝ : 0 ∈ range 2
      --> ⊢ (quad (u_nF 0 r + 10) … fun I => (ip u) (u_FV β 0 0 r I)) = …
      rw [hb rfl, quad_sum]; refine sum_congr rfl fun k hk => ?_
      --> k : ℕ;  hk : k ∈ range 10
      --> ⊢ (quad (u_nF 0 r + 10) (fun i j => u_Jv r k i * u_Jv r k j) fun I => (ip u) (u_FV 0 0 0 r I)) = u_J u (r * 10 + k) ^ 2
      rw [quad_outer, u_Jeq ho hv hc u hr (mem_range.1 hk), sq]
    --> e : ¬(L = 0 ∧ o = 0)  ⊢ (quad (u_nF L r + 0) (fun i j => 0) fun I => (ip u) (u_FV β L o r I)) = 0
    · simp [quad]
theorem u_lower (ho : UOrb.Facts) (hv : UVec.Facts) (hc : UCor.Facts) (h : ULow.Facts) : -15.96357 ≤ (molecule 6 3 nuclei).groundEnergy := by
  refine assemble (N := 6) (up := 3) rfl (by norm_num) ho.2.2.2.2.2.2.2.2.1 (u_Bar ho) u_o (u_gram ho) (u_sos h) h.2.2.2.1 (u_one ho)
    (fun u => ⟨_, u_two ho hv hc h u, by exact_mod_cast u_Jle hc u, fun z => by simp [u_J, Us_ap, z]⟩) ?_
  --> ⊢ -15.96357 ≤ ↑6 * -(0.9 ^ 2 / 2) - u_z0 + nuclearRepulsion nuclei
  rw [u_rep]; /-> ⊢ -15.96357 ≤ ↑6 * -(0.9 ^ 2 / 2) - u_z0 + 8.5 / 2.507 -/ simpa using h.2.2.2.2.2.2.1
end BH
end
end

-- Module VNuc
section
noncomputable section
namespace BH
open QM Finset Numerics Real ECG
lemma v_nuc : beryllium = nucleiOf 1 v_Z (zax v_X) := rfl
lemma v_rep : nuclearRepulsion beryllium = 0 := by
  rw [v_nuc, nuclearRepulsion_nucleiOf]
  simp [sum_range_succ, zax, v_Z, v_X, sqrt_sq_eq_abs] <;> norm_num
end BH
end
end

-- Module VOrb
def VOrb.Facts : Prop :=
  (∀ «A» : ℕ, «A» < (1 : ℕ) → (∀ «m» : ℕ, «m» < (9 : ℕ) → (Numerics.psd (Numerics.«v_nk» «m») fun «v» «w» : ℕ => ((-(∑ «i» ∈ Finset.range (Numerics.«v_nX» «m»), ((Numerics.«v_U» «m» «A» ((Numerics.«v_nX» «m») + «v») «i») * (Numerics.«v_V3» «m» «A» «w» «i»)))) - (if («v» = … (the rest restates the numerics in Lean)
section
set_option maxHeartbeats 400000
noncomputable section
namespace BH
open QM Finset Numerics
lemma v_Pe : v_P = v_Pf := …  -- left out, as it's much like another proof
lemma v_Uoe : v_Uo = v_Uof := …  -- left out, as it's much like another proof
lemma v_Ue : v_U = v_Uf := …  -- left out, as it's much like another proof
lemma v_Fe : v_F = v_Ff := …  -- left out, as it's much like another proof
lemma v_Se : v_S = v_Sf := by
  funext m i j; unfold v_S
  --> m i j : ℕ
  --> ⊢ (if m = 0 then v_St0 i j else if m = 1 then v_St1 i j else if m = 2 then v_St2 i j else if m = 3 then v_St3 i j else if m = 4 then v_St4 i j else if m = 5 then v_St5 i j else if m = 6 then v_St6 i j else if m = 7 then v_St7 i j else if m = 8 then v_St8 i j else v_Sf m i j) = v_Sf m i j
  simp only [v_St0, v_St1, v_St2, v_St3, v_St4, v_St5, v_St6, v_St7, v_St8]
  --> ⊢ (if m = 0 then v_Sf 0 i j else if m = 1 then v_Sf 1 i j else if m = 2 then v_Sf 2 i j else if m = 3 then v_Sf 3 i j else if m = 4 then v_Sf 4 i j else if m = 5 then v_Sf 5 i j else if m = 6 then v_Sf 6 i j else if m = 7 then v_Sf 7 i j else if m = 8 then v_Sf 8 i j else v_Sf m i j) = v_Sf m i j
  generalize v_Sf = f
  --> f : ℕ → ℕ → ℕ → ℝ
  --> ⊢ (if m = 0 then f 0 i j else if m = 1 then f 1 i j else if m = 2 then f 2 i j else if m = 3 then f 3 i j else if m = 4 then f 4 i j else if m = 5 then f 5 i j else if m = 6 then f 6 i j else if m = 7 then f 7 i j else if m = 8 then f 8 i j else f m i j) = f m i j
  repeat refine ite_eq_iff'.2 ⟨fun h => by rw [h], fun _ => ?_⟩
  --> x✝⁸ : ¬m = 0;  x✝⁷ : ¬m = 1;  x✝⁶ : ¬m = 2;  x✝⁵ : ¬m = 3;  x✝⁴ : ¬m = 4;  x✝³ : ¬m = 5;  x✝² : ¬m = 6
  --> x✝¹ : ¬m = 7;  x✝ : ¬m = 8  ⊢ f m i j = f m i j
  rfl
lemma v_Qe : v_Q = v_Qf := …  -- left out, as it's much like another proof
lemma v_N1e : v_N1 = v_N1f := …  -- left out, as it's much like another proof
lemma v_N2e : v_N2 = v_N2f := …  -- left out, as it's much like another proof
lemma v_N3e : v_N3 = v_N3f := …  -- left out, as it's much like another proof
lemma v_V1e : v_V1 = v_V1f := …  -- left out, as it's much like another proof
lemma v_V2e : v_V2 = v_V2f := …  -- left out, as it's much like another proof
lemma v_V3e : v_V3 = v_V3f := …  -- left out, as it's much like another proof
lemma v_MSe : v_MS = v_MSf := by
  funext m v w; unfold v_MS
  --> m v w : ℕ
  --> ⊢ (if m = 0 then v_MSt0 v w else if m = 1 then v_MSt1 v w else if m = 2 then v_MSt2 v w else if m = 3 then v_MSt3 v w else if m = 4 then v_MSt4 v w else if m = 5 then v_MSt5 v w else if m = 6 then v_MSt6 v w else if m = 7 then v_MSt7 v w else if m = 8 then v_MSt8 v w else v_MSf m v w) = v_MSf m v w
  simp only [v_MSt0, v_MSt1, v_MSt2, v_MSt3, v_MSt4, v_MSt5, v_MSt6, v_MSt7, v_MSt8]
  --> ⊢ (if m = 0 then v_MSf 0 v w else if m = 1 then v_MSf 1 v w else if m = 2 then v_MSf 2 v w else if m = 3 then v_MSf 3 v w else if m = 4 then v_MSf 4 v w else if m = 5 then v_MSf 5 v w else if m = 6 then v_MSf 6 v w else if m = 7 then v_MSf 7 v w else if m = 8 then v_MSf 8 v w else v_MSf m v w) = v_MSf m v w
  generalize v_MSf = f
  --> f : ℕ → ℕ → ℕ → ℝ
  --> ⊢ (if m = 0 then f 0 v w else if m = 1 then f 1 v w else if m = 2 then f 2 v w else if m = 3 then f 3 v w else if m = 4 then f 4 v w else if m = 5 then f 5 v w else if m = 6 then f 6 v w else if m = 7 then f 7 v w else if m = 8 then f 8 v w else f m v w) = f m v w
  repeat refine ite_eq_iff'.2 ⟨fun h => by rw [h], fun _ => ?_⟩
  --> x✝⁸ : ¬m = 0;  x✝⁷ : ¬m = 1;  x✝⁶ : ¬m = 2;  x✝⁵ : ¬m = 3;  x✝⁴ : ¬m = 4;  x✝³ : ¬m = 5;  x✝² : ¬m = 6
  --> x✝¹ : ¬m = 7;  x✝ : ¬m = 8  ⊢ f m v w = f m v w
  rfl
lemma v_MOe : v_MO = v_MOf := …  -- left out, as it's much like another proof
lemma v_hCe : v_hC = v_hCf := …  -- left out, as it's much like another proof
lemma v_Tme : v_Tm = v_Tmf := …  -- left out, as it's much like another proof

lemma v_pos (m j) : 0 < v_ex m j := lt_max_of_lt_right (by norm_num)
lemma v_osl (p) : v_os p < 17 := by unfold v_os; /-> ⊢ min (v_osd p) 16 < 17 -/ omega
def v_pf (m j : ℕ) : ℕ → R1 := pf (v_ex m j) (v_zz m j)
def v_e (s j : ℕ) : R1 := v_pf (am s) j s
def v_orb (m a : ℕ) : ℕ → R1 := ∑ j ∈ range (v_nP m), v_C m a j • v_pf m j
def v_o (p : ℕ) : R1 := v_orb (am (v_os p)) (v_ok p) (v_os p)
def v_tf := tf (fun s => v_nX (am s)) (fun s => v_Tm (am s)) v_e
lemma v_ip (s t i j) : ip (v_e s i) (v_e t j) = if s = t then v_S (am s) i j else 0 := by
  refine (ip_pf (v_pos ..) (v_pos ..) ..).trans ?_
  --> ⊢ (if s = t then obS (am s) (v_ex (am s) i) (v_zz (am s) i) (v_ex (am t) j) (v_zz (am t) j) 1 0 else 0) = if s = t then v_S (am s) i j else 0
  split_ifs with h
  --> h : s = t
  --> ⊢ obS (am s) (v_ex (am s) i) (v_zz (am s) i) (v_ex (am t) j) (v_zz (am t) j) 1 0 = v_S (am s) i j
  · rw [h, v_Se]; /-> ⊢ obS (am t) (v_ex (am t) i) (v_zz (am t) i) (v_ex (am t) j) (v_zz (am t) j) 1 0 = v_Sf (am t) i j -/ rfl
  --> h : ¬s = t  ⊢ 0 = 0
  · rfl
lemma v_orb_ap (s a) : v_orb (am s) a s = ∑ j ∈ range (v_nP (am s)), v_C (am s) a j • v_e s j := by rw [v_orb, Finset.sum_apply]; /-> ⊢ ∑ c ∈ range (v_nP (am s)), (v_C (am s) a c • v_pf (am s) c) s = … -/ rfl
section
variable (h : VOrb.Facts)
include h
lemma v_le {s} (hs : s < 17) : v_nP (am s) ≤ v_nG (am s) ∧ v_nG (am s) ≤ v_nX (am s) := h.2.2.1 _ (am_lt hs)
lemma v_orb_n {s a n} (hs : s < 17) (ha : a < v_nO (am s)) (h1 : v_nP (am s) ≤ n) (h2 : n ≤ v_nX (am s)) : ∑ j ∈ range n, v_C (am s) a j • v_e s j = v_orb (am s) a s := by
  rw [v_orb_ap]; /-> ⊢ ∑ j ∈ range n, v_C (am s) a j • v_e s j = ∑ j ∈ range (v_nP (am s)), v_C (am s) a j • v_e s j -/ exact sum_eq_inter h1 fun j a1 a2 => by rw [(h.2.2.2.1 _ (am_lt hs) a ha j (by omega)).resolve_left (by omega), zero_smul]
lemma v_barf : ∀ p < v_nM, v_bar (v_bar p) = p ∧ v_bar p < v_nM ∧ v_os (v_bar p) = 16 - v_os p ∧ v_ok (v_bar p) = v_ok p := h.2.2.2.2.2.2.1
lemma v_Bar : Bar v_nM v_bar := ⟨fun p => if k : p < v_nM then (v_barf h p k).1 else by simp [v_bar, k], fun p k => (v_barf h p k).2.1⟩
lemma v_obar {p} (k : p < v_nM) : v_o (v_bar p) = v_orb (am (v_os p)) (v_ok p) (16 - v_os p) := by
  simp only [v_o, v_barf h p k, am_bar (Nat.le_of_lt_succ (v_osl p))]
lemma v_gram : psd (2*v_nM) fun p q => SpinOrbitals.δ p q - SpinOrbitals.δ (p%2) (q%2) * ip (v_o (q/2)) (v_o (p/2)) := by
  have this (p q) : ip (v_o p) (v_o q) = v_Sg p q := by
    simp only [v_o, v_orb_ap, bil, v_ip, v_Sg, mul_ite_zero, sum_ite_irrel, sum_const_zero]
  have k := h.2.2.2.2.2.2.2.1
  --> k : psd (2 * v_nM) fun p q => ↑(if p = q then 1 else 0) - ↑(if p % 2 = q % 2 then 1 else 0) * v_Sg (q / 2) (p / 2)
  simpa only [this, SpinOrbitals.δ, Nat.cast_ite, Nat.cast_one, Nat.cast_zero] using k
lemma v_reidx (f : ℕ → ℕ → ℝ) : ∑ p ∈ range v_nM, f (v_os p) (v_ok p) = ∑ s ∈ range 17, ∑ a ∈ range (v_nO (am s)), f s a := by
  obtain ⟨-, -, -, -, a, b, -⟩ := h
  --> a : ∀ p < v_nM, v_ok p < v_nO (am (v_os p)) ∧ v_oi (v_os p) (v_ok p) = p
  --> b : ∀ s < 17, ∀ a < v_nO (am s), v_oi s a < v_nM ∧ v_os (v_oi s a) = s ∧ v_ok (v_oi s a) = a
  rw [sum_sigma']
  --> ⊢ ∑ p ∈ range v_nM, f (v_os p) (v_ok p) = ∑ x ∈ (range 17).sigma fun s => range (v_nO (am s)), f x.fst x.snd
  refine sum_nbij' (fun p => ⟨v_os p, v_ok p⟩) (fun x => v_oi x.1 x.2) ?_ ?_ ?_ ?_ ?_ <;> simp +contextual [a, b, v_osl]
theorem v_one (f : R1) (t : Test f.1) : -(0.75^2/2) * (∫ x, f.1 x ^ 2) + v_tf (fun a b => ip f a * ip f b) + S2 v_nM (fun p q => v_hg p q * (ip f (v_o p) * ip f (v_o q))) ≤
    (∫ x, gradSq f.1 x) / 2 - ∫ x, ((beryllium).map fun n => n.1 / ‖x - n.2‖).sum * f.1 x ^ 2 := by
  let y s v := ∑ i ∈ range (v_nX (am s)), v_O (am s) v i * ip f (v_e s i)
  have P (A) (hA : A < 1) : ∑ s ∈ range 17, quad (v_nX (am s)) (v_MA (am s) A) (y s) ≤ QQ (0.75^2/2) (8*0.75-2) (v_X A) f.1 f.1 := by
    simp only [y, ip_ap, v_e, v_pf, pf_ap (v_pos _ _)]
    --> ⊢ (∑ x ∈ range 17, quad (v_nX (am x)) (v_MA (am x) A) fun v => ∑ x_1 ∈ range (v_nX (am x)), v_O (am x) v x_1 * ∫ (x_2 : Space), pp x (v_ex (am x) x_1) (v_zz (am x) x_1) 1 0 x_2 * ↑f x_2) ≤ …
    refine piece (by norm_num) (by norm_num) (fun s => v_nX (am s)) (fun s => v_nk (am s)) (fun s => v_ex (am s)) (fun s => v_zz (am s)) (fun s => v_al (am s)) (fun s => v_be (am s)) (fun _ => v_pos _)
      (fun s => v_O (am s)) (fun s => v_U (am s) A) (fun s => v_P (am s) A) (fun s => v_F (am s) A) (fun s => v_Q (am s) A) (fun s => v_N1 (am s) A) (fun s => v_N2 (am s) A) (fun s => v_N3 (am s) A) (fun s => v_MA (am s) A)
      (by decide +kernel) rfl rfl (by intros; rw [v_Fe]; rfl) (by intros; rw [v_Qe]; rfl) (by intros; rw [v_N1e]; rfl) (by intros; rw [v_N2e, v_N2f, v_Se]; rfl) (by intros; rw [v_N3e]; rfl) (fun s hs => ?_) (fun s hs => ?_) t.trial
    --> s : ℕ;  hs : s < 17
    --> ⊢ psd (v_nk (am s)) fun v w => -∑ i ∈ range (v_nX (am s)), v_U (am s) A (v_nX (am s) + v) i * ∑ j ∈ range (v_nX (am s)), v_U (am s) A (v_nX (am s) + w) j * v_Q (am s) A i j - if v = w then 1e-4 else 0
    · have := h.1 A hA _ (am_lt hs); rw [v_V3e] at this; /-> this : psd (v_nk (am s)) fun v w => -∑ i ∈ range (v_nX (am s)), v_U (am s) A (v_nX (am s) + v) i * v_V3f (am s) A w i - if v = w then 1e-4 else 0 -/ exact this
    --> s : ℕ;  hs : s < 17
    --> ⊢ psd (v_nX (am s) + v_nk (am s)) fun v w => ((if w < v_nX (am s) then 2 * v_P (am s) A v w else 0) - if v < v_nX (am s) ∧ w < v_nX (am s) then v_MA (am s) A v w else 0) - ∑ i ∈ range (v_nX (am s)), (v_U (am s) A v i * ∑ j ∈ range (v_nX (am s)), (v_U (am s) A w j * v_N1 (am s) A i j + v_F (am s) A w j * v_N2 (am s) A i j) + v_F (am s) A v i * ∑ j ∈ range (v_nX (am s)), v_F (am s) A w j * v_N3 (am s) A i j)
    · have := h.2.1 A hA _ (am_lt hs); rw [v_V1e, v_V2e] at this; /-> this : psd (v_nX (am s) + v_nk (am s)) fun v w => ((if w < v_nX (am s) then 2 * v_P (am s) A v w else 0) - if v < v_nX (am s) ∧ w < v_nX (am s) then v_MA (am s) A v w else 0) - ∑ i ∈ range (v_nX (am s)), (v_U (am s) A v i * v_V1f (am s) A w i + v_F (am s) A v i * v_V2f (am s) A w i) -/ exact this
  have a : S2 v_nM (fun p q => v_hg p q * (ip f (v_o p) * ip f (v_o q))) = ∑ s ∈ range 17, quad (v_nO (am s)) (v_h (am s)) fun a => ip f (v_orb (am s) a s) := by
    unfold quad; rw [← v_reidx h]; refine sum_congr rfl fun p _ => ?_
    --> p : ℕ;  x✝ : p ∈ range v_nM
    --> ⊢ ∑ q ∈ range v_nM, (fun p q => …) p q = ∑ j ∈ range (v_nO (am (v_os p))), (fun a => (ip f) (v_orb (am (v_os p)) a (v_os p))) (v_ok p) * v_h (am (v_os p)) (v_ok p) j * (fun a => (ip f) (v_orb (am (v_os p)) a (v_os p))) j
    refine (v_reidx h fun s a => (if v_os p = s then v_h (am (v_os p)) (v_ok p) a else 0) * (ip f (v_o p) * ip f (v_orb (am s) a s))).trans ?_
    --> ⊢ ∑ s ∈ range 17, ∑ a ∈ range (v_nO (am s)), (if v_os p = s then v_h (am (v_os p)) (v_ok p) a else 0) * ((ip f) (v_o p) * (ip f) (v_orb (am s) a s)) = …
    simp only [ite_mul, zero_mul, sum_ite_irrel, sum_const_zero, sum_ite_eq, mem_range, v_osl, if_true, v_o]; /-> ⊢ ∑ x ∈ range (v_nO (am (v_os p))), v_h (am (v_os p)) (v_ok p) x * ((ip f) (v_orb (am (v_os p)) (v_ok p) (v_os p)) * (ip f) (v_orb (am (v_os p)) x (v_os p))) = ∑ x ∈ range (v_nO (am (v_os p))), (ip f) (v_orb (am (v_os p)) (v_ok p) (v_os p)) * v_h (am (v_os p)) (v_ok p) x * (ip f) (v_orb (am (v_os p)) x (v_os p)) -/ scr
  have b : v_tf (fun a b => ip f a * ip f b) + S2 v_nM (fun p q => v_hg p q * (ip f (v_o p) * ip f (v_o q))) = ∑ A ∈ range 1, v_Z A / 4 * ∑ s ∈ range 17, quad (v_nX (am s)) (v_MA (am s) A) (y s) := by
    simp only [mul_sum]
    --> ⊢ … = ∑ x ∈ range 1, ∑ i ∈ range 17, v_Z x / 4 * quad (v_nX (am i)) (v_MA (am i) x) (y i)
    rw [a, v_tf, tf, ← sum_add_distrib, sum_comm]; refine sum_congr rfl fun s hs => ?_
    --> s : ℕ;  hs : s ∈ range 17
    --> ⊢ ((S2 (v_nX (am s)) fun i j => v_Tm (am s) i j * ((ip f) (v_e s i) * (ip f) (v_e s j))) + quad (v_nO (am s)) (v_h (am s)) fun a => (ip f) (v_orb (am s) a s)) = ∑ x ∈ range 1, v_Z x / 4 * quad (v_nX (am s)) (v_MA (am s) x) (y s)
    rw [mem_range] at hs
    --> hs : s < 17
    rw [S2q, v_Tme]; unfold v_Tmf; simp only [v_MOe, v_MOf, v_hCe, v_hCf]
    --> ⊢ ((quad (v_nX (am s)) (fun i j => ∑ x ∈ range (v_nX (am s)), v_O (am s) x i * ∑ w ∈ range (v_nX (am s)), v_O (am s) w j * v_MS (am s) x w - ∑ x ∈ range (v_nO (am s)), v_C (am s) x i * ∑ b ∈ range (v_nO (am s)), v_C (am s) b j * v_h (am s) x b) fun i => (ip f) (v_e s i)) + …) = …
    rw [quad_sub, quad_mv, quad_mv, quad_cv (M := v_h _) (y := fun a => ip f (v_orb (am s) a s)), sub_add_cancel, v_MSe]
    --> ⊢ (quad (v_nX (am s)) (v_MSf (am s)) fun v => ∑ i ∈ range (v_nX (am s)), v_O (am s) v i * (ip f) (v_e s i)) = …
    · unfold v_MSf; simp only [quad_sum, quad_mul]; /-> ⊢ (∑ x ∈ range 1, v_Z x / 4 * quad (v_nX (am s)) (v_MA (am s) x) …) = … -/ rfl
    --> ⊢ ∀ i < v_nO (am s), ∑ i_1 ∈ range (v_nX (am s)), v_C (am s) i i_1 * (ip f) (v_e s i_1) = (ip f) (v_orb (am s) i s)
    · intro a ha; rw [← v_orb_n h hs ha ((v_le h hs).1.trans (v_le h hs).2) le_rfl]; /-> a : ℕ;  ha : a < v_nO (am s)  ⊢ ∑ i ∈ range (v_nX (am s)), v_C (am s) a i * (ip f) (v_e s i) = (ip f) (∑ j ∈ range (v_nX (am s)), v_C (am s) a j • v_e s j) -/ simp only [map_sum, map_smul, smul_eq_mul]
  have c : ∫ x, ((beryllium).map fun n => n.1 / ‖x - n.2‖).sum * f.1 x ^ 2 = ∑ A ∈ range 1, v_Z A * Iw (ii (v_X A)) f.1 f.1 := by
    simp only [v_nuc, sum_nucleiOf, Iw, ← integral_const_mul]
    --> ⊢ ∫ (x : Space), (∑ x_1 ∈ range 1, v_Z x_1 / ‖x - !₂[zax v_X x_1 0, zax v_X x_1 1, zax v_X x_1 2]‖) * ↑f x ^ 2 = ∑ A ∈ range 1, ∫ (a : Space), v_Z A * (ii (v_X A) a * (↑f a * ↑f a))
    rw [← integral_finsetSum _ fun A _ => (i_w (w_ii _) f f).const_mul _]; congr 1; ext x; rw [sum_mul]; refine sum_congr rfl fun _ _ => ?_
    --> x : Space;  x✝¹ : ℕ;  x✝ : x✝¹ ∈ range 1
    --> ⊢ v_Z x✝¹ / ‖x - !₂[zax v_X x✝¹ 0, zax v_X x✝¹ 1, zax v_X x✝¹ 2]‖ * ↑f x ^ 2 = v_Z x✝¹ * (ii (v_X x✝¹) x * (↑f x * ↑f x))
    simp only [ii, ax, zax]; norm_num; /-> ⊢ v_Z x✝¹ / ‖x - !₂[0, 0, v_X x✝¹]‖ * ↑f x ^ 2 = v_Z x✝¹ * (‖x - !₂[0, 0, v_X x✝¹]‖⁻¹ * (↑f x * ↑f x)) -/ ring
  have d := sum_le_sum fun A (hA : A ∈ range 1) => mul_le_mul_of_nonneg_left (P A (mem_range.1 hA)) (show 0 ≤ v_Z A / 4 by unfold v_Z; /-> ⊢ 0 ≤ (if A = 0 then 4 else 1) / 4 -/ split_ifs <;> norm_num)
  --> d : ∑ i ∈ range 1, v_Z i / 4 * ∑ s ∈ range 17, quad (v_nX (am s)) (v_MA (am s) i) (y s) ≤ ∑ i ∈ range 1, v_Z i / 4 * QQ (0.75 ^ 2 / 2) (8 * 0.75 - 2) (v_X i) ↑f ↑f
  rw [← b] at d; rw [c]
  --> d : ((v_tf fun a b => (ip f) a * (ip f) b) + S2 v_nM fun p q => v_hg p q * ((ip f) (v_o p) * (ip f) (v_o q))) ≤ …
  --> ⊢ … ≤ (∫ (x : Space), gradSq (↑f) x) / 2 - ∑ A ∈ range 1, v_Z A * Iw (ii (v_X A)) ↑f ↑f
  simp only [sum_range_succ, sum_range_zero, QQ_self _ _ _ t.trial, v_Z] at d ⊢
  --> d : … ≤ 0 + (if True then 4 else 1) / 4 * (((∫ (x : Space), gradSq (↑f) x) / 2 + 0.75 ^ 2 / 2 * ∫ (x : Space), ↑f x ^ 2) - (8 * 0.75 - 2) * Iw (ii (v_X 0)) ↑f ↑f)
  --> ⊢ … ≤ (∫ (x : Space), gradSq (↑f) x) / 2 - (0 + (if True then 4 else 1) * Iw (ii (v_X 0)) ↑f ↑f)
  norm_num at d ⊢; /-> d : … ≤ ((∫ (x : Space), gradSq (↑f) x) / 2 + 9 / 32 * ∫ (x : Space), ↑f x ^ 2) - 4 * Iw (ii (v_X 0)) ↑f ↑f  ⊢ ((-(9 / 32 * ∫ (x : Space), ↑f x ^ 2) + v_tf fun a b => (ip f) a * (ip f) b) + …) ≤ (∫ (x : Space), gradSq (↑f) x) / 2 - 4 * Iw (ii (v_X 0)) ↑f ↑f -/ linarith
end
end BH
end
end

-- Module VVec
def VVec.Facts : Prop :=
  (∀ «m» : ℕ, «m» < (9 : ℕ) → (∀ «j» : ℕ, «j» < (Numerics.«v_nG» «m») → (((Numerics.«v_mir» «m» «j») < (Numerics.«v_nG» «m»)) ∧ (((Numerics.«v_mir» «m» (Numerics.«v_mir» «m» «j»)) = «j») ∧ ((((Numerics.«v_nP» «m») ≤ «j») ∨ ((Numerics.«v_mir» «m» «j») < (Numerics.«v_nP» … (the rest restates the numerics in Lean)
section
set_option maxHeartbeats 400000
noncomputable section
namespace BH
open QM Finset Numerics
lemma v_rawe : v_raw = v_rawf := by
  funext L i j w e; unfold v_raw
  --> L i j w e : ℕ
  --> ⊢ (if L = 0 then v_rawt0 i j w e else if L = 1 then v_rawt1 i j w e else if L = 2 then v_rawt2 i j w e else if L = 3 then v_rawt3 i j w e else if L = 4 then v_rawt4 i j w e else if L = 5 then v_rawt5 i j w e else if L = 6 then v_rawt6 i j w e else if L = 7 then v_rawt7 i j w e else if L = 8 then v_rawt8 i j w e else v_rawf L i j w e) = v_rawf L i j w e
  simp only [v_rawt0, v_rawt1, v_rawt2, v_rawt3, v_rawt4, v_rawt5, v_rawt6, v_rawt7, v_rawt8]
  --> ⊢ (if L = 0 then v_rawf 0 i j w e else if L = 1 then v_rawf 1 i j w e else if L = 2 then v_rawf 2 i j w e else if L = 3 then v_rawf 3 i j w e else if L = 4 then v_rawf 4 i j w e else if L = 5 then v_rawf 5 i j w e else if L = 6 then v_rawf 6 i j w e else if L = 7 then v_rawf 7 i j w e else if L = 8 then v_rawf 8 i j w e else v_rawf L i j w e) = v_rawf L i j w e
  generalize v_rawf = f
  --> f : ℕ → ℕ → ℕ → ℕ → ℕ → ℝ
  --> ⊢ (if L = 0 then f 0 i j w e else if L = 1 then f 1 i j w e else if L = 2 then f 2 i j w e else if L = 3 then f 3 i j w e else if L = 4 then f 4 i j w e else if L = 5 then f 5 i j w e else if L = 6 then f 6 i j w e else if L = 7 then f 7 i j w e else if L = 8 then f 8 i j w e else f L i j w e) = f L i j w e
  repeat refine ite_eq_iff'.2 ⟨fun h => by rw [h], fun _ => ?_⟩
  --> x✝⁸ : ¬L = 0;  x✝⁷ : ¬L = 1;  x✝⁶ : ¬L = 2;  x✝⁵ : ¬L = 3;  x✝⁴ : ¬L = 4;  x✝³ : ¬L = 5;  x✝² : ¬L = 6
  --> x✝¹ : ¬L = 7;  x✝ : ¬L = 8  ⊢ f L i j w e = f L i j w e
  rfl
lemma v_Te : v_T = v_Tf := by
  funext L o r i j; unfold v_T
  --> L o r i j : ℕ
  --> ⊢ (if L = 0 then v_Tt0 o r i j else if L = 1 then v_Tt1 o r i j else if L = 2 then v_Tt2 o r i j else if L = 3 then v_Tt3 o r i j else if L = 4 then v_Tt4 o r i j else if L = 5 then v_Tt5 o r i j else if L = 6 then v_Tt6 o r i j else if L = 7 then v_Tt7 o r i j else if L = 8 then v_Tt8 o r i j else v_Tf L o r i j) = v_Tf L o r i j
  simp only [v_Tt0, v_Tt1, v_Tt2, v_Tt3, v_Tt4, v_Tt5, v_Tt6, v_Tt7, v_Tt8]
  --> ⊢ (if L = 0 then v_Tf 0 o r i j else if L = 1 then v_Tf 1 o r i j else if L = 2 then v_Tf 2 o r i j else if L = 3 then v_Tf 3 o r i j else if L = 4 then v_Tf 4 o r i j else if L = 5 then v_Tf 5 o r i j else if L = 6 then v_Tf 6 o r i j else if L = 7 then v_Tf 7 o r i j else if L = 8 then v_Tf 8 o r i j else v_Tf L o r i j) = v_Tf L o r i j
  generalize v_Tf = f
  --> f : ℕ → ℕ → ℕ → ℕ → ℕ → ℝ
  --> ⊢ (if L = 0 then f 0 o r i j else if L = 1 then f 1 o r i j else if L = 2 then f 2 o r i j else if L = 3 then f 3 o r i j else if L = 4 then f 4 o r i j else if L = 5 then f 5 o r i j else if L = 6 then f 6 o r i j else if L = 7 then f 7 o r i j else if L = 8 then f 8 o r i j else f L o r i j) = f L o r i j
  repeat refine ite_eq_iff'.2 ⟨fun h => by rw [h], fun _ => ?_⟩
  --> x✝⁸ : ¬L = 0;  x✝⁷ : ¬L = 1;  x✝⁶ : ¬L = 2;  x✝⁵ : ¬L = 3;  x✝⁴ : ¬L = 4;  x✝³ : ¬L = 5;  x✝² : ¬L = 6
  --> x✝¹ : ¬L = 7;  x✝ : ¬L = 8  ⊢ f L o r i j = f L o r i j
  rfl
lemma v_Cse : v_Cs = v_Csf := by
  funext L o r p k j; unfold v_Cs
  --> L o r p k j : ℕ
  --> ⊢ (if L = 0 then v_Cst0 o r p k j else if L = 1 then v_Cst1 o r p k j else if L = 2 then v_Cst2 o r p k j else if L = 3 then v_Cst3 o r p k j else if L = 4 then v_Cst4 o r p k j else if L = 5 then v_Cst5 o r p k j else if L = 6 then v_Cst6 o r p k j else if L = 7 then v_Cst7 o r p k j else if L = 8 then v_Cst8 o r p k j else v_Csf L o r p k j) = v_Csf L o r p k j
  simp only [v_Cst0, v_Cst1, v_Cst2, v_Cst3, v_Cst4, v_Cst5, v_Cst6, v_Cst7, v_Cst8]
  --> ⊢ (if L = 0 then v_Csf 0 o r p k j else if L = 1 then v_Csf 1 o r p k j else if L = 2 then v_Csf 2 o r p k j else if L = 3 then v_Csf 3 o r p k j else if L = 4 then v_Csf 4 o r p k j else if L = 5 then v_Csf 5 o r p k j else if L = 6 then v_Csf 6 o r p k j else if L = 7 then v_Csf 7 o r p k j else if L = 8 then v_Csf 8 o r p k j else v_Csf L o r p k j) = v_Csf L o r p k j
  generalize v_Csf = f
  --> f : ℕ → ℕ → ℕ → ℕ → ℕ → ℕ → ℝ
  --> ⊢ (if L = 0 then f 0 o r p k j else if L = 1 then f 1 o r p k j else if L = 2 then f 2 o r p k j else if L = 3 then f 3 o r p k j else if L = 4 then f 4 o r p k j else if L = 5 then f 5 o r p k j else if L = 6 then f 6 o r p k j else if L = 7 then f 7 o r p k j else if L = 8 then f 8 o r p k j else f L o r p k j) = f L o r p k j
  repeat refine ite_eq_iff'.2 ⟨fun h => by rw [h], fun _ => ?_⟩
  --> x✝⁸ : ¬L = 0;  x✝⁷ : ¬L = 1;  x✝⁶ : ¬L = 2;  x✝⁵ : ¬L = 3;  x✝⁴ : ¬L = 4;  x✝³ : ¬L = 5;  x✝² : ¬L = 6
  --> x✝¹ : ¬L = 7;  x✝ : ¬L = 8  ⊢ f L o r p k j = f L o r p k j
  rfl
lemma v_Gve : v_Gv = v_Gvf := by
  funext L g i; unfold v_Gv
  --> L g i : ℕ  ⊢ (if L = 0 then v_Gvt0 g i else v_Gvf L g i) = v_Gvf L g i
  simp only [v_Gvt0]
  --> ⊢ (if L = 0 then v_Gvf 0 g i else v_Gvf L g i) = v_Gvf L g i
  generalize v_Gvf = f
  --> f : ℕ → ℕ → ℕ → ℝ  ⊢ (if L = 0 then f 0 g i else f L g i) = f L g i
  repeat refine ite_eq_iff'.2 ⟨fun h => by rw [h], fun _ => ?_⟩
  --> x✝ : ¬L = 0  ⊢ f L g i = f L g i
  rfl
lemma v_X1e : v_X1 = v_X1f := by
  funext L o r c p k; unfold v_X1
  --> L o r c p k : ℕ
  --> ⊢ (if L = 0 then v_X1t0 o r c p k else if L = 1 then v_X1t1 o r c p k else if L = 2 then v_X1t2 o r c p k else if L = 3 then v_X1t3 o r c p k else if L = 4 then v_X1t4 o r c p k else if L = 5 then v_X1t5 o r c p k else if L = 6 then v_X1t6 o r c p k else if L = 7 then v_X1t7 o r c p k else if L = 8 then v_X1t8 o r c p k else v_X1f L o r c p k) = v_X1f L o r c p k
  simp only [v_X1t0, v_X1t1, v_X1t2, v_X1t3, v_X1t4, v_X1t5, v_X1t6, v_X1t7, v_X1t8]
  --> ⊢ (if L = 0 then v_X1f 0 o r c p k else if L = 1 then v_X1f 1 o r c p k else if L = 2 then v_X1f 2 o r c p k else if L = 3 then v_X1f 3 o r c p k else if L = 4 then v_X1f 4 o r c p k else if L = 5 then v_X1f 5 o r c p k else if L = 6 then v_X1f 6 o r c p k else if L = 7 then v_X1f 7 o r c p k else if L = 8 then v_X1f 8 o r c p k else v_X1f L o r c p k) = v_X1f L o r c p k
  generalize v_X1f = f
  --> f : ℕ → ℕ → ℕ → ℕ → ℕ → ℕ → ℝ
  --> ⊢ (if L = 0 then f 0 o r c p k else if L = 1 then f 1 o r c p k else if L = 2 then f 2 o r c p k else if L = 3 then f 3 o r c p k else if L = 4 then f 4 o r c p k else if L = 5 then f 5 o r c p k else if L = 6 then f 6 o r c p k else if L = 7 then f 7 o r c p k else if L = 8 then f 8 o r c p k else f L o r c p k) = f L o r c p k
  repeat refine ite_eq_iff'.2 ⟨fun h => by rw [h], fun _ => ?_⟩
  --> x✝⁸ : ¬L = 0;  x✝⁷ : ¬L = 1;  x✝⁶ : ¬L = 2;  x✝⁵ : ¬L = 3;  x✝⁴ : ¬L = 4;  x✝³ : ¬L = 5;  x✝² : ¬L = 6
  --> x✝¹ : ¬L = 7;  x✝ : ¬L = 8  ⊢ f L o r c p k = f L o r c p k
  rfl
lemma v_Y1e : v_Y1 = v_Y1f := by
  funext L o r I c; unfold v_Y1
  --> L o r I c : ℕ
  --> ⊢ (if L = 0 then v_Y1t0 o r I c else if L = 1 then v_Y1t1 o r I c else if L = 2 then v_Y1t2 o r I c else if L = 3 then v_Y1t3 o r I c else if L = 4 then v_Y1t4 o r I c else if L = 5 then v_Y1t5 o r I c else if L = 6 then v_Y1t6 o r I c else if L = 7 then v_Y1t7 o r I c else if L = 8 then v_Y1t8 o r I c else v_Y1f L o r I c) = v_Y1f L o r I c
  simp only [v_Y1t0, v_Y1t1, v_Y1t2, v_Y1t3, v_Y1t4, v_Y1t5, v_Y1t6, v_Y1t7, v_Y1t8]
  --> ⊢ (if L = 0 then v_Y1f 0 o r I c else if L = 1 then v_Y1f 1 o r I c else if L = 2 then v_Y1f 2 o r I c else if L = 3 then v_Y1f 3 o r I c else if L = 4 then v_Y1f 4 o r I c else if L = 5 then v_Y1f 5 o r I c else if L = 6 then v_Y1f 6 o r I c else if L = 7 then v_Y1f 7 o r I c else if L = 8 then v_Y1f 8 o r I c else v_Y1f L o r I c) = v_Y1f L o r I c
  generalize v_Y1f = f
  --> f : ℕ → ℕ → ℕ → ℕ → ℕ → ℝ
  --> ⊢ (if L = 0 then f 0 o r I c else if L = 1 then f 1 o r I c else if L = 2 then f 2 o r I c else if L = 3 then f 3 o r I c else if L = 4 then f 4 o r I c else if L = 5 then f 5 o r I c else if L = 6 then f 6 o r I c else if L = 7 then f 7 o r I c else if L = 8 then f 8 o r I c else f L o r I c) = f L o r I c
  repeat refine ite_eq_iff'.2 ⟨fun h => by rw [h], fun _ => ?_⟩
  --> x✝⁸ : ¬L = 0;  x✝⁷ : ¬L = 1;  x✝⁶ : ¬L = 2;  x✝⁵ : ¬L = 3;  x✝⁴ : ¬L = 4;  x✝³ : ¬L = 5;  x✝² : ¬L = 6
  --> x✝¹ : ¬L = 7;  x✝ : ¬L = 8  ⊢ f L o r I c = f L o r I c
  rfl
lemma v_X2e : v_X2 = v_X2f := …  -- left out, as it's much like another proof
lemma v_Y2e : v_Y2 = v_Y2f := …  -- left out, as it's much like another proof

def v_rp (L i : ℕ) : PP := ⟨v_rs L i 0, v_ra L i 0, v_rz L i 0, v_rs L i 1, v_ra L i 1, v_rz L i 1⟩
def v_xp (s t j k : ℕ) : PP := ⟨s, v_ex (am s) j, v_zz (am s) j, t, v_ex (am t) k, v_zz (am t) k⟩
def v_XV {V} [AddCommGroup V] [Module ℝ V] (L o r I : ℕ) (f : ℕ → V) : V :=
  if I < v_nF L r then (2⁻¹:ℝ) • ∑ k ∈ range (v_nP (am (L + 16 - v_os (v_LP L r I)))), v_C (am (v_os (v_LQ L r I))) (v_ok (v_LQ L r I)) k •
    ∑ j ∈ range (v_nP (am (v_os (v_LP L r I)))), v_Cs L o r (v_LP L r I) k j • f (v_gi L (v_os (v_LP L r I)) j k)
  else if I < v_nT L o r then ∑ s ∈ range 17, ∑ j ∈ range (v_nG (am s)), ∑ k ∈ range (v_nG (am s)), v_Gs (r * 10 + (I - v_nF L r)) s j k • f (v_gi L s j k) else 0
def v_FV (β L o r I : ℕ) : R2 := v_XV L o r I fun i => Ev o r ((v_rp L i).br β)
lemma v_gil (L s j k) : v_gi L s j k < v_nR L := Nat.mod_lt _ (Nat.succ_pos _)
lemma v_map (l : R2 →ₗ[ℝ] ℝ) {L o r I f g} (h : ∀ i < v_nR L, l (f i) = g i) : l (v_XV L o r I f) = v_XV L o r I g := by
  unfold v_XV; split_ifs <;> simp only [map_sum, map_smul, map_zero, h _ (v_gil ..)]
lemma v_Y (L o r I c) : v_Y1 L o r I c = v_XV L o r I (v_T L o r c) ∧ v_Y2 L o r I c = v_XV L o r I (v_Y1 L o r c) := by
  have z (g) (f : ℕ → ℝ) : ∑ i ∈ range (v_nR L), v_Gv L g i * f i = ∑ s ∈ range 17, ∑ j ∈ range (v_nG (am s)), ∑ k ∈ range (v_nG (am s)), v_Gs g s j k * f (v_gi L s j k) := by
    have e (i) : v_Gv L g i = ∑ s ∈ range 17, ∑ j ∈ range (v_nG (am s)), ∑ k ∈ range (v_nG (am s)), if v_gi L s j k = i then v_Gs g s j k else 0 := by
      rw [v_Gve, v_Gvf]; refine sum_congr rfl fun s _ => sum_congr rfl fun j _ => ite_eq_right_iff.2 ?_
      --> s : ℕ;  x✝¹ : s ∈ range 17;  j : ℕ;  x✝ : j ∈ range (v_nG (am s))
      --> ⊢ L = 0 ∧ v_ct i s j = 0 → 0 = ∑ k ∈ range (v_nG (am s)), if v_gi L s j k = i then v_Gs g s j k else 0
      rintro ⟨rfl, h⟩
      --> h : v_ct i s j = 0  ⊢ 0 = ∑ k ∈ range (v_nG (am s)), if v_gi 0 s j k = i then v_Gs g s j k else 0
      exact (sum_eq_zero fun k hk => if_neg (by simpa using sum_eq_zero_iff.1 h k hk)).symm
    simp only [e, sum_mul]
    --> ⊢ ∑ x ∈ range (v_nR L), ∑ x_1 ∈ range 17, ∑ x_2 ∈ range (v_nG (am x_1)), ∑ i ∈ range (v_nG (am x_1)), (if v_gi L x_1 x_2 i = x then v_Gs g x_1 x_2 i else 0) * f x = …
    refine sum_comm.trans (sum_congr rfl fun s _ => sum_comm.trans (sum_congr rfl fun j _ => sum_comm.trans (sum_congr rfl fun k _ => ?_)))
    --> s : ℕ;  x✝² : s ∈ range 17;  j : ℕ;  x✝¹ : j ∈ range (v_nG (am s));  k : ℕ
    --> x✝ : k ∈ range (v_nG (am s))
    --> ⊢ ∑ x ∈ range (v_nR L), (if v_gi L s j k = x then v_Gs g s j k else 0) * f x = v_Gs g s j k * f (v_gi L s j k)
    simp [v_gil]
  constructor
  --> ⊢ v_Y1 L o r I c = v_XV L o r I (v_T L o r c)
  on_goal 1 => rw [v_Y1e, v_Y1f, v_X1e]
  on_goal 2 => rw [v_Y2e, v_Y2f, v_X2e]
  --> ⊢ (if I < v_nF L r then (∑ k ∈ range (v_nP (am (L + 16 - v_os (v_LP L r I)))), v_C (am (v_os (v_LQ L r I))) (v_ok (v_LQ L r I)) k * v_X1f L o r c (v_LP L r I) k) / 2 else if I < v_nT L o r then ∑ i ∈ range (v_nR L), v_Gv L (r * 10 + (I - v_nF L r)) i * v_T L o r c i else 0) = v_XV L o r I (v_T L o r c)
  all_goals
    simp only [z, v_XV, smul_eq_mul, inv_mul_eq_div]
    exact if_congr Iff.rfl (congrArg (· / 2) (sum_congr rfl fun k hk => congrArg _ (if_pos (mem_range.1 hk)))) rfl
lemma v_act {L s j k} (o r β) (h : v_good L s j k = 1) : v_gs L o r s j k • Ev o r ((v_rp L (v_gi L s j k)).br β) = Ev o r ((v_xp s (L+16-s) j k).br β) := by
  refine (Ev_act o r β (v_gw L s j k) (v_gm L s j k) ?_).symm
  obtain ⟨a, b, c, d, e, f⟩ := (Ne.ite_eq_left_iff one_ne_zero).1 h
  --> a : s = v_rs L (v_gi L s j k) (if v_gw L s j k = 0 then 0 else 1)
  --> b : v_ex (am s) j = v_ra L (v_gi L s j k) (if v_gw L s j k = 0 then 0 else 1)
  --> c : v_zz (am s) j = (if v_gm L s j k = 0 then 1 else -1) * v_rz L (v_gi L s j k) (if v_gw L s j k = 0 then 0 else 1)
  --> d : L + 16 - s = v_rs L (v_gi L s j k) (1 - if v_gw L s j k = 0 then 0 else 1)
  --> e : v_ex (am (L + 16 - s)) k = v_ra L (v_gi L s j k) (1 - if v_gw L s j k = 0 then 0 else 1)
  --> f : v_zz (am (L + 16 - s)) k = (if v_gm L s j k = 0 then 1 else -1) * v_rz L (v_gi L s j k) (1 - if v_gw L s j k = 0 then 0 else 1)
  --> ⊢ (long)
  rw [v_xp, PP.mk.injEq]
  by_cases w : v_gw L s j k = 0 <;> simp only [w, if_true, if_false] at a b c d e f ⊢ <;> exact ⟨a, b, c, d, e, f⟩
section
variable (h : VVec.Facts)
include h
lemma v_rok {L i} (hL : L < 9) (hi : i < v_nR L) : (v_rp L i).ok ∧ (v_rp L i).s + (v_rp L i).t = L + 16 := by
  obtain ⟨a, b, c⟩ := h.2.2.2.1 L hL i hi; /-> a : v_rs L i 0 ≤ 16;  b : v_rs L i 1 ≤ 16;  c : v_rs L i 0 + v_rs L i 1 = L + 16 -/ exact ⟨⟨a, b, v_pos .., v_pos ..⟩, c⟩
lemma v_rsum {L i} (hL : L < 9) (hi : i < v_nR L) (β) : ((v_rp L i).br β).s + ((v_rp L i).br β).t = if β = 0 then 16 + L else 16 - L := by
  obtain ⟨⟨a, b, -⟩, c⟩ := v_rok h hL hi; simp only [PP.br, bs]; /-> c : (v_rp L i).s + (v_rp L i).t = L + 16;  a : (v_rp L i).s ≤ 16;  b : (v_rp L i).t ≤ 16  ⊢ ((if β = 0 then (v_rp L i).s else 16 - (v_rp L i).s) + if β = 0 then (v_rp L i).t else 16 - (v_rp L i).t) = if β = 0 then 16 + L else 16 - L -/ split_ifs <;> omega
lemma v_BT {L i j} (β o r) (hL : L < 9) (hi : i < v_nR L) (hj : j < v_nR L) : Br (Ev o r ((v_rp L i).br β)) (Ev o r ((v_rp L j).br β)) = v_T L o r i j := by
  rw [v_Te, v_Tf]
  --> ⊢ (Br (Ev o r (PP.br β (v_rp L i)))) (Ev o r (PP.br β (v_rp L j))) = v_T0 L o r (max i j) (min i j)
  wlog k : j ≤ i generalizing i j
  --> this : ∀ {i j : ℕ}, i < v_nR L → j < v_nR L → j ≤ i → (Br (Ev o r (PP.br β (v_rp L i)))) (Ev o r (PP.br β (v_rp L j))) = v_T0 L o r (max i j) (min i j)
  --> k : ¬j ≤ i
  · rw [max_comm, min_comm, ← this hj hi (by omega)]; /-> ⊢ … = (Br (Ev o r (PP.br β (v_rp L j)))) (Ev o r (PP.br β (v_rp L i))) -/ exact bw_comm ..
  --> k : j ≤ i
  obtain ⟨a, b⟩ := v_rok h hL hi; obtain ⟨c, d⟩ := v_rok h hL hj
  --> a : (v_rp L i).ok;  b : (v_rp L i).s + (v_rp L i).t = L + 16;  c : (v_rp L j).ok
  --> d : (v_rp L j).s + (v_rp L j).t = L + 16
  rw [Br_Ev _ _ _ _ (a.br β) (c.br β), v_rsum h hL hi, v_rsum h hL hj, if_pos ⟨rfl, rfl, rfl⟩, T_br _ _ _ a c (by omega), max_eq_left k, min_eq_right k]
  --> ⊢ PP.T o r (v_rp L i) (v_rp L j) = v_T0 L o r i j
  simp only [v_T0, v_rawe, v_rawf, if_pos k, sgn0, sgn1, one_mul, neg_mul, PP.T, PP.R, PP.sw, PP.mr, v_rp, Nat.reduceSub]
lemma v_BF {L} (β o r I J) (hL : L < 9) : Br (v_FV β L o r I) (v_FV β L o r J) = v_Y2 L o r I J := by
  rw [(v_Y ..).2]; refine v_map (Br.flip _) fun i hi => ?_
  --> i : ℕ;  hi : i < v_nR L  ⊢ (Br.flip (v_FV β L o r J)) (Ev o r (PP.br β (v_rp L i))) = v_Y1 L o r J i
  rw [(v_Y ..).1]; /-> ⊢ (Br.flip (v_FV β L o r J)) (Ev o r (PP.br β (v_rp L i))) = v_XV L o r J (v_T L o r i) -/ exact v_map (Br _) fun j hj => v_BT h β o r hL hi hj
lemma v_B0 {L L' β β' o o' r r'} (I J) (hL : L < 9) (hL' : L' < 9)
    (k : ¬((if β = 0 then 16 + L else 16 - L) = (if β' = 0 then 16 + L' else 16 - L') ∧ sgn o = sgn o' ∧ sgn r = sgn r')) : Br (v_FV β L o r I) (v_FV β' L' o' r' J) = 0 := by
  have z (L o r I) : v_XV L o r I (fun _ => (0:ℝ)) = 0 := by simp [v_XV]
  --> z : ∀ (L o r I : ℕ), (v_XV L o r I fun x => 0) = 0
  refine (v_map (Br.flip _) fun i hi => (v_map (Br _) fun j hj => ?_).trans (z ..)).trans (z ..)
  --> i : ℕ;  hi : i < v_nR L;  j : ℕ;  hj : j < v_nR L'
  --> ⊢ (Br (Ev o r (PP.br β (v_rp L i)))) (Ev o' r' (PP.br β' (v_rp L' j))) = 0
  rw [Br_Ev _ _ _ _ ((v_rok h hL hi).1.br β) ((v_rok h hL' hj).1.br β'), v_rsum h hL hi, v_rsum h hL' hj, if_neg k]
lemma v_xm {s t j k} (β) (hs : s < 17) (ht : t < 17) (hj : j < v_nG (am s)) (hk : k < v_nG (am t)) :
    (v_xp s t (v_mir (am s) j) (v_mir (am t) k)).br β = ((v_xp s t j k).br β).mr := by
  simp only [v_xp, PP.br, PP.mr, (h.1 _ (am_lt hs) j hj).2.2.2, (h.1 _ (am_lt ht) k hk).2.2.2]
lemma v_FP (ho : VOrb.Facts) {L r I p q} (β o) (hL : L < 9) (hr : r < 2) (hI : I < v_nF L r) (ep : v_LP L r I = p) (eq : v_LQ L r I = q) :
    v_FV β L o r I = hp (bs β (v_os p)) (bs β (v_os q)) (v_orb (am (v_os p)) (v_ok p)) (v_orb (am (v_os q)) (v_ok q)) +
      sgn o • hp (bs β (v_os q)) (bs β (v_os p)) (v_orb (am (v_os q)) (v_ok q)) (v_orb (am (v_os p)) (v_ok p)) := by
  have := h.2.2.2.2.1 L hL r hr I hI
  --> this : v_LP L r I < v_nM ∧ v_LQ L r I < v_nM ∧ v_os (v_LP L r I) + v_os (v_LQ L r I) = L + 16 ∧ (v_pr (v_LP L r I) + v_pr (v_LQ L r I)) % 2 = r ∧ ∀ j < v_nP (am (v_os (v_LP L r I))), ∀ k < v_nP (am (v_os (v_LQ L r I))), v_good L (v_os (v_LP L r I)) j k = 1
  rw [ep, eq] at this; obtain ⟨a, b, c, d, e⟩ := this
  --> a : p < v_nM;  b : q < v_nM;  c : v_os p + v_os q = L + 16;  d : (v_pr p + v_pr q) % 2 = r
  --> e : ∀ j < v_nP (am (v_os p)), ∀ k < v_nP (am (v_os q)), v_good L (v_os p) j k = 1
  have t : L + 16 - v_os p = v_os q := by omega
  have l (p) := (v_le ho (v_osl p)).1
  --> l : ∀ (p : ℕ), v_nP (am (v_os p)) ≤ v_nG (am (v_os p))
  have m (p j) (hj : j < v_nP (am (v_os p))) : v_mir (am (v_os p)) j < v_nP (am (v_os p)) ∧ v_mir (am (v_os p)) (v_mir (am (v_os p)) j) = j := by
    obtain ⟨-, a, b, -⟩ := h.1 _ (am_lt (v_osl p)) j (hj.trans_le (l p)); /-> a : v_mir (am (v_os p)) (v_mir (am (v_os p)) j) = j;  b : v_nP (am (v_os p)) ≤ j ∨ v_mir (am (v_os p)) j < v_nP (am (v_os p)) -/ omega
  have := mir_sum o r _ _ _ _ (fun j k => v_C (am (v_os p)) (v_ok p) j * v_C (am (v_os q)) (v_ok q) k) (fun j k => (v_xp (v_os p) (v_os q) j k).br β) (m p) (m q)
    fun j hj k hk => ⟨v_xm h β (v_osl p) (v_osl q) (hj.trans_le (l p)) (hk.trans_le (l q)), by
      --> j : ℕ;  hj : j < v_nP (am (v_os p));  k : ℕ;  hk : k < v_nP (am (v_os q))
      --> ⊢ v_C (am (v_os p)) (v_ok p) (v_mir (am (v_os p)) j) * v_C (am (v_os q)) (v_ok q) (v_mir (am (v_os q)) k) = sgn r * (v_C (am (v_os p)) (v_ok p) j * v_C (am (v_os q)) (v_ok q) k)
      rw [h.2.1 p a j hj, h.2.1 q b k hk]; unfold sgn; /-> ⊢ (if v_pr p % 2 = 0 then 1 else -1) * v_C (am (v_os p)) (v_ok p) j * ((if v_pr q % 2 = 0 then 1 else -1) * v_C (am (v_os q)) (v_ok q) k) = (if r % 2 = 0 then 1 else -1) * … -/ split_ifs <;> first | omega | ring1⟩
  --> this : ∑ i ∈ range (v_nP (am (v_os p))), ∑ j ∈ range (v_nP (am (v_os q))), (v_C (am (v_os p)) (v_ok p) i * v_C (am (v_os q)) (v_ok q) j / 2) • Ev o r (PP.br β (v_xp (v_os p) (v_os q) i j)) = ∑ i ∈ range (v_nP (am (v_os p))), ∑ j ∈ range (v_nP (am (v_os q))), (v_C (am (v_os p)) (v_ok p) i * v_C (am (v_os q)) (v_ok q) j) • ((PP.br β (v_xp (v_os p) (v_os q) i j)).e + sgn o • (PP.br β (v_xp (v_os p) (v_os q) i j)).sw.e)
  refine Eq.trans ?_ (this.trans ?_)
  --> ⊢ v_FV β L o r I = ∑ i ∈ range (v_nP (am (v_os p))), ∑ j ∈ range (v_nP (am (v_os q))), (v_C (am (v_os p)) (v_ok p) i * v_C (am (v_os q)) (v_ok q) j / 2) • Ev o r (PP.br β (v_xp (v_os p) (v_os q) i j))
  · simp only [v_FV, v_XV, if_pos hI, ep, eq, t, smul_sum]; rw [sum_comm]
    --> ⊢ ∑ y ∈ range (v_nP (am (v_os p))), ∑ x ∈ range (v_nP (am (v_os q))), 2⁻¹ • v_C (am (v_os q)) (v_ok q) x • v_Cs L o r p x y • Ev o r (PP.br β (v_rp L (v_gi L (v_os p) y x))) = …
    refine sum_congr rfl fun j hj => sum_congr rfl fun k hk => ?_
    --> j : ℕ;  hj : j ∈ range (v_nP (am (v_os p)));  k : ℕ;  hk : k ∈ range (v_nP (am (v_os q)))
    --> ⊢ 2⁻¹ • v_C (am (v_os q)) (v_ok q) k • v_Cs L o r p k j • Ev o r (PP.br β (v_rp L (v_gi L (v_os p) j k))) = (v_C (am (v_os p)) (v_ok p) j * v_C (am (v_os q)) (v_ok q) k / 2) • Ev o r (PP.br β (v_xp (v_os p) (v_os q) j k))
    have := v_act o r β (e j (mem_range.1 hj) k (mem_range.1 hk))
    --> this : v_gs L o r (v_os p) j k • Ev o r (PP.br β (v_rp L (v_gi L (v_os p) j k))) = Ev o r (PP.br β (v_xp (v_os p) (L + 16 - v_os p) j k))
    rw [t] at this; rw [← this, v_Cse, v_Csf]; /-> this : … = Ev o r (PP.br β (v_xp (v_os p) (v_os q) j k))  ⊢ 2⁻¹ • v_C (am (v_os q)) (v_ok q) k • (v_C (am (v_os p)) (v_ok p) j * v_gs L o r (v_os p) j k) • … = … • v_gs L o r (v_os p) j k • Ev o r (PP.br β (v_rp L (v_gi L (v_os p) j k))) -/ module
  --> ⊢ ∑ i ∈ range (v_nP (am (v_os p))), ∑ j ∈ range (v_nP (am (v_os q))), (v_C (am (v_os p)) (v_ok p) i * v_C (am (v_os q)) (v_ok q) j) • ((PP.br β (v_xp (v_os p) (v_os q) i j)).e + sgn o • (PP.br β (v_xp (v_os p) (v_os q) i j)).sw.e) = …
  · simp only [v_orb, map_sum, map_smul, LinearMap.sum_apply, LinearMap.smul_apply, smul_sum, smul_add, sum_add_distrib, PP.e, PP.br, PP.sw, v_xp, v_pf]
    refine congrArg₂ _ (sum_comm.trans ?_) ?_ <;> refine sum_congr rfl fun _ _ => sum_congr rfl fun _ _ => ?_ <;> module
lemma v_FG (u) {r k} (hr : r < 2) (hk : k < 10) : ip u (v_FV 0 0 0 r (v_nF 0 r + k)) = ∑ s ∈ range 17, S2 (v_nG (am s)) fun i j => v_G (r*10+k) (am s) i j * Us u (v_e s i) (v_e s j) := by
  refine Eq.trans ?_ (refl_sum u v_nG (v_G (r*10+k)) v_pf)
  --> ⊢ … = ∑ s ∈ range 17, S2 (v_nG (am s)) fun i j => v_G (r * 10 + k) (am s) i j * hs u s (v_pf (am s) i) (v_pf (am s) j)
  have g : r*10+k < 20 := by omega
  have d : (r*10+k) / 10 = r := by omega
  rw [v_FV, v_XV, if_neg (by omega), if_pos (by simpa [v_nT] using hk), map_sum, Nat.add_sub_cancel_left]
  --> ⊢ ∑ x ∈ range 17, (ip u) (∑ j ∈ range (v_nG (am x)), ∑ k_1 ∈ range (v_nG (am x)), v_Gs (r * 10 + k) x j k_1 • Ev 0 r (PP.br 0 (v_rp 0 (v_gi 0 x j k_1)))) = …
  refine sum_congr rfl fun s hs' => ?_
  --> s : ℕ;  hs' : s ∈ range 17
  --> ⊢ (ip u) (∑ j ∈ range (v_nG (am s)), ∑ k_1 ∈ range (v_nG (am s)), v_Gs (r * 10 + k) s j k_1 • Ev 0 r (PP.br 0 (v_rp 0 (v_gi 0 s j k_1)))) = …
  rw [mem_range] at hs'
  --> hs' : s < 17
  have ab := am_bar (Nat.le_of_lt_succ hs')
  --> ab : am (16 - s) = am s
  have m (j) (hj : j < v_nG (am s)) := And.imp_right And.left (h.1 _ (am_lt hs') j hj)
  --> m : ∀ j < v_nG (am s), v_mir (am s) j < v_nG (am s) ∧ v_mir (am s) (v_mir (am s) j) = j
  have := mir_sum 0 r _ _ _ _ (v_G (r*10+k) (am s)) (fun j k => (v_xp s (16-s) j k).br 0) m m fun i hi j hj =>
    ⟨by simpa only [ab] using v_xm h (t := 16-s) (k := j) 0 hs' (by omega) hi (by rwa [ab]), by rw [h.2.2.1 _ g _ (am_lt hs') i hi j hj, d]⟩
  --> this : ∑ i ∈ range (v_nG (am s)), ∑ j ∈ range (v_nG (am s)), (v_G (r * 10 + k) (am s) i j / 2) • Ev 0 r (PP.br 0 (v_xp s (16 - s) i j)) = ∑ i ∈ range (v_nG (am s)), ∑ j ∈ range (v_nG (am s)), v_G (r * 10 + k) (am s) i j • ((PP.br 0 (v_xp s (16 - s) i j)).e + sgn 0 • (PP.br 0 (v_xp s (16 - s) i j)).sw.e)
  refine (congrArg _ (Eq.trans (sum_congr rfl fun i hi => sum_congr rfl fun j hj => ?_) this)).trans ?_
  --> i : ℕ;  hi : i ∈ range (v_nG (am s));  j : ℕ;  hj : j ∈ range (v_nG (am s))
  --> ⊢ v_Gs (r * 10 + k) s i j • Ev 0 r (PP.br 0 (v_rp 0 (v_gi 0 s i j))) = (v_G (r * 10 + k) (am s) i j / 2) • Ev 0 r (PP.br 0 (v_xp s (16 - s) i j))
  · rw [v_Gs, d, mul_smul]
    --> ⊢ (v_G (r * 10 + k) (am s) i j / 2) • v_gs 0 0 r s i j • … = …
    rcases h.2.2.2.2.2.1 _ g s hs' i (mem_range.1 hi) j (mem_range.1 hj) with e | e
    --> e : v_G (r * 10 + k) (am s) i j = 0
    · simp only [e, zero_div, zero_smul]
    --> e : v_good 0 s i j = 1
    · rw [v_act _ _ _ e]
  --> ⊢ (ip u) (∑ i ∈ range (v_nG (am s)), ∑ j ∈ range (v_nG (am s)), v_G (r * 10 + k) (am s) i j • ((PP.br 0 (v_xp s (16 - s) i j)).e + sgn 0 • (PP.br 0 (v_xp s (16 - s) i j)).sw.e)) = …
  · simp only [map_sum, map_smul, map_add, smul_eq_mul, S2, hs, sgn0, one_mul, PP.e, PP.br, PP.sw, v_xp, v_pf, bs, if_true, ab]
end
end BH
end
end

-- Module VCor
def VCor.Facts : Prop :=
  (∀ «m» : ℕ, «m» < (9 : ℕ) → (Numerics.psd ((Numerics.«v_nX» «m») + (Numerics.«v_nG» «m»)) fun «i» «j» : ℕ => (if («i» < (Numerics.«v_nX» «m»)) then (if («j» < (Numerics.«v_nX» «m»)) then (Numerics.«v_Tm» «m» «i» «j») else (Numerics.«v_chi» «m» «i» («j» - (Numerics.«v_nX» … (the rest restates the numerics in Lean)
section
set_option maxHeartbeats 400000
noncomputable section
namespace BH
open QM Finset Numerics
lemma v_BCe : v_BC = v_BCf := …  -- left out, as it's much like another proof
lemma v_zee : v_ze = v_zef := …  -- left out, as it's much like another proof
lemma v_zSe : v_zS = v_zSf := …  -- left out, as it's much like another proof
lemma v_zTe : v_zT = v_zTf := …  -- left out, as it's much like another proof
lemma v_GBe : v_GB = v_GBf := …  -- left out, as it's much like another proof
lemma v_Gqe : v_Gq = v_Gqf := …  -- left out, as it's much like another proof

def v_bo (s j : ℕ) : R1 := ∑ a ∈ range (v_nO (am s)), v_B (am s) j a • v_orb (am s) a s
def v_χ (s j : ℕ) : R1 := ∑ i ∈ range (v_nX (am s)), v_chi (am s) i j • v_e s i
def v_ζ (g s j : ℕ) : R1 := ∑ i ∈ range (v_nG (am s)), v_ze (am s) g j i • v_e s i
def v_J (u : R2) (g : ℕ) := ∑ s ∈ range 17, ∑ j ∈ range (v_nG (am s)), Us u (v_χ s j) (v_ζ g s j)
lemma v_Jle (h : VCor.Facts) (u : R2) : 2 * ∑ g ∈ range 20, v_J u g ^ 2 ≤ v_tf (fun f g => rdm₁ u.1 0 f.1 g.1) + v_tf fun f g => rdm₁ u.1 1 f.1 g.1 := by
  obtain ⟨r, t, e⟩ := reds u
  --> r t : ↥R1 →ₗ[ℝ] ↥R1
  --> e : ∀ (f g : ↥R1), (ip u) ((tp f) g) = (ip (r f)) g ∧ (ip u) ((tp g) f) = (ip (t f)) g ∧ rdm₁ (↑u) 0 ↑f ↑g = (ip (r f)) (r g) ∧ rdm₁ (↑u) 1 ↑f ↑g = (ip (t f)) (t g)
  have k := Jbound (n := fun s => v_nX (am s)) (k := fun s => v_nG (am s)) (T := fun s => v_Tm (am s)) (C := fun s => v_chi (am s)) (τ := fun s => v_tau (am s))
    (fun s hs => psd_schur (h.1 _ (am_lt hs))) v_e v_ζ (K := 20) (g := 2 * 2) (by norm_num) (psd_congr h.2.1 fun a _ b _ => by
      --> a : ℕ;  x✝¹ : a < 20;  b : ℕ;  x✝ : b < 20
      --> ⊢ (if a = b then 1 / (2 * 2) else 0) - ∑ s ∈ range 17, ∑ i ∈ range (v_nG (am s)), ∑ k ∈ range (v_nG (am s)), v_ze (am s) a i k * v_zT (am s) b i k = (if a = b then 1 / (2 * 2) else 0) - ∑ s ∈ range 17, S2 (v_nG (am s)) fun i j => v_tau (am s) i j * (ip (v_ζ a s i)) (v_ζ b s j)
      refine congrArg₂ _ (by norm_num) ?_
      --> ⊢ ∑ s ∈ range 17, ∑ i ∈ range (v_nG (am s)), ∑ k ∈ range (v_nG (am s)), v_ze (am s) a i k * v_zT (am s) b i k = ∑ s ∈ range 17, S2 (v_nG (am s)) fun i j => v_tau (am s) i j * (ip (v_ζ a s i)) (v_ζ b s j)
      simp only [S2, v_ζ, bil, v_ip, if_true, v_zTe, v_zTf, v_zSe, v_zSf, mul_sum]
      refine sum_congr rfl fun _ _ => sum_congr rfl fun _ _ => sum_comm.trans ?_; /-> x✝² : x✝³ ∈ range 17;  x✝ : x✝¹ ∈ range (v_nG (am x✝³))  ⊢ ∑ y ∈ range (v_nG (am x✝³)), ∑ x ∈ range (v_nG (am x✝³)), ∑ i ∈ range (v_nG (am x✝³)), v_ze (am x✝³) a x✝¹ x * (v_tau (am x✝³) x✝¹ y * (v_ze (am x✝³) b y i * v_S (am x✝³) x i)) = ∑ x ∈ range (v_nG (am x✝³)), ∑ x_1 ∈ range (v_nG (am x✝³)), ∑ i ∈ range (v_nG (am x✝³)), v_tau (am x✝³) x✝¹ x * (v_ze (am x✝³) a x✝¹ x_1 * (v_ze (am x✝³) b x i * v_S (am x✝³) x_1 i)) -/ scr)
  --> k : ∀ (r : ↥R1 →ₗ[ℝ] ↥R1), 2 * 2 * ∑ a ∈ range 20, (∑ s ∈ range 17, ∑ j ∈ range (v_nG (am s)), (ip (r (∑ i ∈ range (v_nX (am s)), v_chi (am s) i j • v_e s i))) (v_ζ a s j)) ^ 2 ≤ tf (fun s => v_nX (am s)) (fun s => v_Tm (am s)) v_e fun f g => (ip (r f)) (r g)
  simp only [fun f g => (e f g).2.2.1, fun f g => (e f g).2.2.2]
  --> ⊢ 2 * ∑ g ∈ range 20, v_J u g ^ 2 ≤ (v_tf fun f g => (ip (r f)) (r g)) + v_tf fun f g => (ip (t f)) (t g)
  refine le_trans ?_ (add_le_add (k r) (k t))
  --> ⊢ 2 * ∑ g ∈ range 20, v_J u g ^ 2 ≤ 2 * 2 * ∑ a ∈ range 20, (∑ s ∈ range 17, ∑ j ∈ range (v_nG (am s)), (ip (r (∑ i ∈ range (v_nX (am s)), v_chi (am s) i j • v_e s i))) (v_ζ a s j)) ^ 2 + 2 * 2 * ∑ a ∈ range 20, (∑ s ∈ range 17, ∑ j ∈ range (v_nG (am s)), (ip (t (∑ i ∈ range (v_nX (am s)), v_chi (am s) i j • v_e s i))) (v_ζ a s j)) ^ 2
  simp only [mul_sum (range 20), ← sum_add_distrib]; refine sum_le_sum fun g _ => ?_
  --> g : ℕ;  x✝ : g ∈ range 20
  --> ⊢ 2 * v_J u g ^ 2 ≤ 2 * 2 * (∑ s ∈ range 17, ∑ j ∈ range (v_nG (am s)), … (v_ζ g s j)) ^ 2 + 2 * 2 * (∑ s ∈ range 17, ∑ j ∈ range (v_nG (am s)), … (v_ζ g s j)) ^ 2
  have this (f g) : Us u f g = ip (r f) g + ip (t f) g := congrArg₂ _ (e f g).1 (e f g).2.1
  simp only [v_J, this, sum_add_distrib]
  --> ⊢ 2 * (∑ x ∈ range 17, ∑ x_1 ∈ range (v_nG (am x)), (ip (r (v_χ x x_1))) (v_ζ g x x_1) + ∑ x ∈ range 17, ∑ x_1 ∈ range (v_nG (am x)), (ip (t (v_χ x x_1))) (v_ζ g x x_1)) ^ 2 ≤ …
  exact (show ∀ a b : ℝ, 2 * (a+b)^2 ≤ 2 * 2 * a^2 + 2 * 2 * b^2 from fun a b => by nlinarith only [sq_nonneg (a-b)]) _ _
lemma v_Jeq (ho : VOrb.Facts) (hv : VVec.Facts) (h : VCor.Facts) (u : R2) {r k} (hr : r < 2) (hk : k < 10) :
    ∑ I ∈ range (v_nF 0 r + 10), v_Jv r k I * ip u (v_FV 0 0 0 r I) = v_J u (r*10+k) := by
  have a : ∑ I ∈ range (v_nF 0 r), v_Jv r k I * ip u (v_FV 0 0 0 r I) = -∑ s ∈ range 17, S2 (v_nO (am s)) fun a b => v_Gq (am s) (r*10+k) a b * Us u (v_orb (am s) a s) (v_orb (am s) b s) := by
    rw [← refl_sum u v_nO (fun m => v_Gq m (r*10+k)) v_orb, sum_congr rfl fun I hI => by rw [v_Jv, if_pos (mem_range.1 hI)]]
    --> ⊢ ∑ I ∈ range (v_nF 0 r), (-∑ s ∈ range 17, ∑ a ∈ range (v_nO (am s)), ∑ b ∈ range (v_nO (am s)), if v_pl s a b = I then v_Gq (am s) (r * 10 + k) a b else 0) * (ip u) (v_FV 0 0 0 r I) = -∑ s ∈ range 17, S2 (v_nO (am s)) fun i j => v_Gq (am s) (r * 10 + k) i j * hs u s (v_orb (am s) i) (v_orb (am s) j)
    simp only [neg_mul, sum_neg_distrib, sum_mul, S2]; refine congrArg _ ?_
    --> ⊢ ∑ x ∈ range (v_nF 0 r), ∑ x_1 ∈ range 17, ∑ x_2 ∈ range (v_nO (am x_1)), ∑ i ∈ range (v_nO (am x_1)), (if v_pl x_1 x_2 i = x then v_Gq (am x_1) (r * 10 + k) x_2 i else 0) * (ip u) (v_FV 0 0 0 r x) = ∑ s ∈ range 17, ∑ x ∈ range (v_nO (am s)), ∑ x_1 ∈ range (v_nO (am s)), v_Gq (am s) (r * 10 + k) x x_1 * hs u s (v_orb (am s) x) (v_orb (am s) x_1)
    refine sum_comm.trans (sum_congr rfl fun s h1 => sum_comm.trans (sum_congr rfl fun a h2 => sum_comm.trans (sum_congr rfl fun b h3 => ?_)))
    --> s : ℕ;  h1 : s ∈ range 17;  a : ℕ;  h2 : a ∈ range (v_nO (am s));  b : ℕ
    --> h3 : b ∈ range (v_nO (am s))
    --> ⊢ ∑ x ∈ range (v_nF 0 r), (if v_pl s a b = x then v_Gq (am s) (r * 10 + k) a b else 0) * (ip u) (v_FV 0 0 0 r x) = v_Gq (am s) (r * 10 + k) a b * hs u s (v_orb (am s) a) (v_orb (am s) b)
    simp only [ite_mul, zero_mul, sum_ite_eq, mem_range] at h1 h2 h3 ⊢
    --> h1 : s < 17;  h2 : a < v_nO (am s);  h3 : b < v_nO (am s)
    --> ⊢ (if v_pl s a b < v_nF 0 r then v_Gq (am s) (r * 10 + k) a b * (ip u) (v_FV 0 0 0 r (v_pl s a b)) else 0) = …
    rcases h.2.2.1 r hr k hk s h1 a h2 b h3 with e | ⟨e, f⟩
    --> e : v_Gq (am s) (r * 10 + k) a b = 0
    · simp only [e, zero_mul, ite_self]
    --> e : v_pl s a b < v_nF 0 r;  f : v_isp (v_LP 0 r (v_pl s a b)) (v_LQ 0 r (v_pl s a b)) s a b = 1
    rw [if_pos e, v_FP hv ho 0 0 (by norm_num) hr e rfl rfl]
    rcases (Ne.ite_eq_left_iff one_ne_zero).1 f with f | f <;>
      simp only [f, bs, if_true, am_bar (Nat.le_of_lt_succ h1), sgn0, one_smul, map_add, hs] <;> ring
  have b : ∑ I ∈ range 10, v_Jv r k (v_nF 0 r + I) * ip u (v_FV 0 0 0 r (v_nF 0 r + I)) = ip u (v_FV 0 0 0 r (v_nF 0 r + k)) := by simp [v_Jv, hk]
  rw [sum_range_add, a, b, v_FG hv u hr hk, neg_add_eq_sub, ← sum_sub_distrib]
  --> ⊢ ∑ x ∈ range 17, ((S2 (v_nG (am x)) fun i j => v_G (r * 10 + k) (am x) i j * ((Us u) (v_e x i)) (v_e x j)) - S2 (v_nO (am x)) fun a b => v_Gq (am x) (r * 10 + k) a b * ((Us u) (v_orb (am x) a x)) (v_orb (am x) b x)) = v_J u (r * 10 + k)
  refine sum_congr rfl fun s h1 => ?_
  --> s : ℕ;  h1 : s ∈ range 17
  --> ⊢ ((S2 (v_nG (am s)) fun i j => v_G (r * 10 + k) (am s) i j * ((Us u) (v_e s i)) (v_e s j)) - S2 (v_nO (am s)) fun a b => v_Gq (am s) (r * 10 + k) a b * ((Us u) (v_orb (am s) a s)) (v_orb (am s) b s)) = ∑ j ∈ range (v_nG (am s)), ((Us u) (v_χ s j)) (v_ζ (r * 10 + k) s j)
  rw [mem_range] at h1
  --> h1 : s < 17
  obtain ⟨l1, l2⟩ := v_le ho h1
  --> l1 : v_nP (am s) ≤ v_nG (am s);  l2 : v_nG (am s) ≤ v_nX (am s)
  have c (j n) (a : v_nP (am s) ≤ n) (b : n ≤ v_nX (am s)) : ∑ i ∈ range n, v_BC (am s) j i • v_e s i = v_bo s j := by
    simp only [v_BCe, v_BCf]; refine (swap_sum _ _ (v_B (am s) j) (v_C (am s)) (v_e s)).trans ?_; /-> ⊢ ∑ a ∈ range (v_nO (am s)), v_B (am s) j a • ∑ i ∈ range n, v_C (am s) a i • v_e s i = v_bo s j -/ exact sum_congr rfl fun _ k => by rw [v_orb_n ho h1 (mem_range.1 k) a b]
  simp only [v_Gqe, v_Gqf, v_GBe, v_GBf]
  --> ⊢ (… - S2 (v_nO (am s)) fun a b => (∑ x ∈ range (v_nG (am s)), v_B (am s) x a * ∑ j ∈ range (v_nG (am s)), v_G (r * 10 + k) (am s) x j * v_B (am s) j b) * …) = …
  rw [← conj_bil]
  --> ⊢ (… - S2 (v_nG (am s)) fun i j => v_G (r * 10 + k) (am s) i j * ((Us u) (∑ a ∈ range (v_nO (am s)), v_B (am s) i a • v_orb (am s) a s)) (∑ a ∈ range (v_nO (am s)), v_B (am s) j a • v_orb (am s) a s)) = …
  refine (diff_bil (Us u) (fun _ _ => add_comm _ _) _ (v_G (r*10+k) (am s)) (fun i j => by rw [v_G, v_G, max_comm, min_comm]) (v_e s) (v_bo s)).trans (sum_congr rfl fun j hj => ?_)
  --> j : ℕ;  hj : j ∈ range (v_nG (am s))
  --> ⊢ ((Us u) (v_e s j - v_bo s j)) (∑ j_1 ∈ range (v_nG (am s)), v_G (r * 10 + k) (am s) j j_1 • (v_e s j_1 + v_bo s j_1)) = …
  refine congrArg₂ (Us u · ·) ?_ ?_
  --> ⊢ v_e s j - v_bo s j = v_χ s j
  · rw [sub_eq_iff_eq_add, ← c j _ (l1.trans l2) le_rfl, v_χ, ← sum_add_distrib]
    --> ⊢ v_e s j = ∑ x ∈ range (v_nX (am s)), (v_chi (am s) x j • v_e s x + v_BC (am s) j x • v_e s x)
    simp only [← add_smul, v_chi, sub_add_cancel]; /-> ⊢ v_e s j = ∑ x ∈ range (v_nX (am s)), (if x = j then 1 else 0) • v_e s x -/ simp [(mem_range.1 hj).trans_le l2]
  --> ⊢ ∑ j_1 ∈ range (v_nG (am s)), v_G (r * 10 + k) (am s) j j_1 • (v_e s j_1 + v_bo s j_1) = v_ζ (r * 10 + k) s j
  · simp only [v_ζ, v_zee, v_zef]; refine Eq.trans ?_ (swap_sum _ _ _ _ (v_e s)).symm; refine sum_congr rfl fun i hi => congrArg _ ?_
    --> i : ℕ;  hi : i ∈ range (v_nG (am s))
    --> ⊢ v_e s i + v_bo s i = ∑ i_1 ∈ range (v_nG (am s)), ((if i_1 = i then 1 else 0) + v_BC (am s) i i_1) • v_e s i_1
    simp only [add_smul, sum_add_distrib, c i _ l1 l2]; /-> ⊢ v_e s i + v_bo s i = ∑ x ∈ range (v_nG (am s)), (if x = i then 1 else 0) • v_e s x + v_bo s i -/ simp [mem_range.1 hi]
end BH
end
end

-- Module VLow
def VLow.Facts : Prop :=
  (∀ «t» : ℕ, «t» < (4 : ℕ) → (∀ «c» : ℕ, «c» < (66 : ℕ) → (Numerics.psd (Numerics.«v_zn» «t» «c») fun «i» «j» : ℕ => (Numerics.«v_Zb» «t» «c» «i» «j»)))) ∧
  (∀ «t» : ℕ, «t» < (2 : ℕ) → (Numerics.psd (Numerics.«v_nM») fun «p» «q» : ℕ => (Numerics.«v_Ys» «t» «p» «q»))) ∧
  … (the rest restates the numerics in Lean)
section
set_option maxHeartbeats 400000
noncomputable section
namespace BH
open QM Finset Numerics SpinOrbitals
lemma v_We : v_W = v_Wf := by
  funext L o r i j; unfold v_W
  --> L o r i j : ℕ
  --> ⊢ (if L = 0 then v_Wt0 o r i j else if L = 1 then v_Wt1 o r i j else if L = 2 then v_Wt2 o r i j else if L = 3 then v_Wt3 o r i j else if L = 4 then v_Wt4 o r i j else if L = 5 then v_Wt5 o r i j else if L = 6 then v_Wt6 o r i j else if L = 7 then v_Wt7 o r i j else if L = 8 then v_Wt8 o r i j else v_Wf L o r i j) = v_Wf L o r i j
  simp only [v_Wt0, v_Wt1, v_Wt2, v_Wt3, v_Wt4, v_Wt5, v_Wt6, v_Wt7, v_Wt8]
  --> ⊢ (if L = 0 then v_Wf 0 o r i j else if L = 1 then v_Wf 1 o r i j else if L = 2 then v_Wf 2 o r i j else if L = 3 then v_Wf 3 o r i j else if L = 4 then v_Wf 4 o r i j else if L = 5 then v_Wf 5 o r i j else if L = 6 then v_Wf 6 o r i j else if L = 7 then v_Wf 7 o r i j else if L = 8 then v_Wf 8 o r i j else v_Wf L o r i j) = v_Wf L o r i j
  generalize v_Wf = f
  --> f : ℕ → ℕ → ℕ → ℕ → ℕ → ℝ
  --> ⊢ (if L = 0 then f 0 o r i j else if L = 1 then f 1 o r i j else if L = 2 then f 2 o r i j else if L = 3 then f 3 o r i j else if L = 4 then f 4 o r i j else if L = 5 then f 5 o r i j else if L = 6 then f 6 o r i j else if L = 7 then f 7 o r i j else if L = 8 then f 8 o r i j else f L o r i j) = f L o r i j
  repeat refine ite_eq_iff'.2 ⟨fun h => by rw [h], fun _ => ?_⟩
  --> x✝⁸ : ¬L = 0;  x✝⁷ : ¬L = 1;  x✝⁶ : ¬L = 2;  x✝⁵ : ¬L = 3;  x✝⁴ : ¬L = 4;  x✝³ : ¬L = 5;  x✝² : ¬L = 6
  --> x✝¹ : ¬L = 7;  x✝ : ¬L = 8  ⊢ f L o r i j = f L o r i j
  rfl
lemma v_Re : v_R = v_Rf := by
  funext L o r i j; unfold v_R
  --> L o r i j : ℕ
  --> ⊢ (if L = 0 then v_Rt0 o r i j else if L = 1 then v_Rt1 o r i j else if L = 2 then v_Rt2 o r i j else if L = 3 then v_Rt3 o r i j else if L = 4 then v_Rt4 o r i j else if L = 5 then v_Rt5 o r i j else if L = 6 then v_Rt6 o r i j else if L = 7 then v_Rt7 o r i j else if L = 8 then v_Rt8 o r i j else v_Rf L o r i j) = v_Rf L o r i j
  simp only [v_Rt0, v_Rt1, v_Rt2, v_Rt3, v_Rt4, v_Rt5, v_Rt6, v_Rt7, v_Rt8]
  --> ⊢ (if L = 0 then v_Rf 0 o r i j else if L = 1 then v_Rf 1 o r i j else if L = 2 then v_Rf 2 o r i j else if L = 3 then v_Rf 3 o r i j else if L = 4 then v_Rf 4 o r i j else if L = 5 then v_Rf 5 o r i j else if L = 6 then v_Rf 6 o r i j else if L = 7 then v_Rf 7 o r i j else if L = 8 then v_Rf 8 o r i j else v_Rf L o r i j) = v_Rf L o r i j
  generalize v_Rf = f
  --> f : ℕ → ℕ → ℕ → ℕ → ℕ → ℝ
  --> ⊢ (if L = 0 then f 0 o r i j else if L = 1 then f 1 o r i j else if L = 2 then f 2 o r i j else if L = 3 then f 3 o r i j else if L = 4 then f 4 o r i j else if L = 5 then f 5 o r i j else if L = 6 then f 6 o r i j else if L = 7 then f 7 o r i j else if L = 8 then f 8 o r i j else f L o r i j) = f L o r i j
  repeat refine ite_eq_iff'.2 ⟨fun h => by rw [h], fun _ => ?_⟩
  --> x✝⁸ : ¬L = 0;  x✝⁷ : ¬L = 1;  x✝⁶ : ¬L = 2;  x✝⁵ : ¬L = 3;  x✝⁴ : ¬L = 4;  x✝³ : ¬L = 5;  x✝² : ¬L = 6
  --> x✝¹ : ¬L = 7;  x✝ : ¬L = 8  ⊢ f L o r i j = f L o r i j
  rfl
lemma v_RWe : v_RW = v_RWf := by
  funext L o r j k; unfold v_RW
  --> L o r j k : ℕ
  --> ⊢ (if L = 0 then v_RWt0 o r j k else if L = 1 then v_RWt1 o r j k else if L = 2 then v_RWt2 o r j k else if L = 3 then v_RWt3 o r j k else if L = 4 then v_RWt4 o r j k else if L = 5 then v_RWt5 o r j k else if L = 6 then v_RWt6 o r j k else if L = 7 then v_RWt7 o r j k else if L = 8 then v_RWt8 o r j k else v_RWf L o r j k) = v_RWf L o r j k
  simp only [v_RWt0, v_RWt1, v_RWt2, v_RWt3, v_RWt4, v_RWt5, v_RWt6, v_RWt7, v_RWt8]
  --> ⊢ (if L = 0 then v_RWf 0 o r j k else if L = 1 then v_RWf 1 o r j k else if L = 2 then v_RWf 2 o r j k else if L = 3 then v_RWf 3 o r j k else if L = 4 then v_RWf 4 o r j k else if L = 5 then v_RWf 5 o r j k else if L = 6 then v_RWf 6 o r j k else if L = 7 then v_RWf 7 o r j k else if L = 8 then v_RWf 8 o r j k else v_RWf L o r j k) = v_RWf L o r j k
  generalize v_RWf = f
  --> f : ℕ → ℕ → ℕ → ℕ → ℕ → ℝ
  --> ⊢ (if L = 0 then f 0 o r j k else if L = 1 then f 1 o r j k else if L = 2 then f 2 o r j k else if L = 3 then f 3 o r j k else if L = 4 then f 4 o r j k else if L = 5 then f 5 o r j k else if L = 6 then f 6 o r j k else if L = 7 then f 7 o r j k else if L = 8 then f 8 o r j k else f L o r j k) = f L o r j k
  repeat refine ite_eq_iff'.2 ⟨fun h => by rw [h], fun _ => ?_⟩
  --> x✝⁸ : ¬L = 0;  x✝⁷ : ¬L = 1;  x✝⁶ : ¬L = 2;  x✝⁵ : ¬L = 3;  x✝⁴ : ¬L = 4;  x✝³ : ¬L = 5;  x✝² : ¬L = 6
  --> x✝¹ : ¬L = 7;  x✝ : ¬L = 8  ⊢ f L o r j k = f L o r j k
  rfl
lemma v_RRe : v_RR = v_RRf := by
  funext L o r i j; unfold v_RR
  --> L o r i j : ℕ
  --> ⊢ (if L = 0 then v_RRt0 o r i j else if L = 1 then v_RRt1 o r i j else if L = 2 then v_RRt2 o r i j else if L = 3 then v_RRt3 o r i j else if L = 4 then v_RRt4 o r i j else if L = 5 then v_RRt5 o r i j else if L = 6 then v_RRt6 o r i j else if L = 7 then v_RRt7 o r i j else if L = 8 then v_RRt8 o r i j else v_RRf L o r i j) = v_RRf L o r i j
  simp only [v_RRt0, v_RRt1, v_RRt2, v_RRt3, v_RRt4, v_RRt5, v_RRt6, v_RRt7, v_RRt8]
  --> ⊢ (if L = 0 then v_RRf 0 o r i j else if L = 1 then v_RRf 1 o r i j else if L = 2 then v_RRf 2 o r i j else if L = 3 then v_RRf 3 o r i j else if L = 4 then v_RRf 4 o r i j else if L = 5 then v_RRf 5 o r i j else if L = 6 then v_RRf 6 o r i j else if L = 7 then v_RRf 7 o r i j else if L = 8 then v_RRf 8 o r i j else v_RRf L o r i j) = v_RRf L o r i j
  generalize v_RRf = f
  --> f : ℕ → ℕ → ℕ → ℕ → ℕ → ℝ
  --> ⊢ (if L = 0 then f 0 o r i j else if L = 1 then f 1 o r i j else if L = 2 then f 2 o r i j else if L = 3 then f 3 o r i j else if L = 4 then f 4 o r i j else if L = 5 then f 5 o r i j else if L = 6 then f 6 o r i j else if L = 7 then f 7 o r i j else if L = 8 then f 8 o r i j else f L o r i j) = f L o r i j
  repeat refine ite_eq_iff'.2 ⟨fun h => by rw [h], fun _ => ?_⟩
  --> x✝⁸ : ¬L = 0;  x✝⁷ : ¬L = 1;  x✝⁶ : ¬L = 2;  x✝⁵ : ¬L = 3;  x✝⁴ : ¬L = 4;  x✝³ : ¬L = 5;  x✝² : ¬L = 6
  --> x✝¹ : ¬L = 7;  x✝ : ¬L = 8  ⊢ f L o r i j = f L o r i j
  rfl

lemma v_dee : v_de = δ := by ext; simp [v_de, δ]
lemma v_sos (h : VLow.Facts) (g D) (R : Rep v_nM (4:ℕ) g D) : 0 ≤ S4 v_nM (fun p q r s => v_Zs p q r s * D p q r s) / 2 + S2 v_nM (fun p q => v_Z1 p q * g p q) + v_z0 := by
  have k (t) (ht : t < 4) : PK (v_Zk t) := pk_blocks 66 (v_zn t) (v_Zb t) (h.1 t ht) (fun c i j => by rw [v_Zb, v_Zb, max_comm, min_comm])
    (fun x : ℕ × ℕ => v_cl t x.1 x.2) (fun x => v_zp t x.1 x.2) (fun x => v_zw t x.1 x.2) fun x => by
      --> t : ℕ;  ht : t < 4;  x : ℕ × ℕ  ⊢ v_cl t x.1 x.2 < 66
      have := v_osl x.1; have := v_osl x.2; unfold v_cl v_cls; /-> this✝ : v_os x.1 < 17;  this : v_os x.2 < 17  ⊢ (if t < 2 then 2 * (v_os x.1 + (16 - v_os x.2)) + (v_pr x.1 + v_pr x.2) % 2 else 2 * (v_os x.1 + v_os x.2) + (v_pr x.1 + v_pr x.2) % 2) < 66 -/ split_ifs <;> omega
  have := R.sos (Q := v_Zq) (k 0 (by simp)) (k 1 (by simp)) (PosKernel.add (k 2 (by simp)) (k 3 (by simp))) (h.2.1 0 (by simp)) (h.2.1 1 (by simp)) h.2.2.1
  have e : S4 v_nM (fun p q r s => v_Z0 q p s r * D p q r s) = S4 v_nM fun p q r s => v_Z0 p q r s * D p q r s :=
    ((s12 _).trans (s34 _)).trans (S4c fun p q r s => by rw [R.sw])
  simp only [v_Zs, add_mul, S4a, e, add_self_div_two]
  --> ⊢ 0 ≤ ((S4 v_nM fun p q r s => v_Z0 p q r s * D p q r s) + S2 v_nM fun p q => v_Z1 p q * g p q) + v_z0
  simpa only [v_Z0, v_Z1, v_z0, v_trH, v_dee, Nat.cast_ofNat, S2] using this
lemma v_off {p q r s} (h : v_cls p q ≠ v_cls r s) : v_Z0 p q r s = 0 := by
  have := v_osl p; have := v_osl q; have := v_osl r; have := v_osl s
  --> this✝² : v_os p < 17;  this✝¹ : v_os q < 17;  this✝ : v_os r < 17;  this : v_os s < 17
  have k (t p q r s) (h : v_cl t p q ≠ v_cl t r s) : v_Zk t p q r s = 0 := if_neg fun k => h k.1
  unfold v_cls at h
  --> h : 2 * (v_os p + v_os q) + (v_pr p + v_pr q) % 2 ≠ 2 * (v_os r + v_os s) + (v_pr r + v_pr s) % 2
  rw [v_Z0, v_Zq, k, k, k, k, k]
  --> ⊢ 0 - 0 - 2 * 0 + (0 + 0) + v_de q s * (v_Ys 1 p r - v_Ys 0 p r + v_de p r * v_z) = 0
  · by_cases e : q = s
    --> e : q = s
    · subst e
      --> h : 2 * (v_os p + v_os q) + (v_pr p + v_pr q) % 2 ≠ 2 * (v_os r + v_os q) + (v_pr r + v_pr q) % 2
      --> this : v_os q < 17
      --> ⊢ 0 - 0 - 2 * 0 + (0 + 0) + v_de q q * (v_Ys 1 p r - v_Ys 0 p r + v_de p r * v_z) = 0
      have a : ¬(v_os p = v_os r ∧ v_pr p = v_pr r) := by omega
      have b : p ≠ r := by rintro rfl; /-> this : v_os p < 17;  h : 2 * (v_os p + v_os q) + (v_pr p + v_pr q) % 2 ≠ 2 * (v_os p + v_os q) + (v_pr p + v_pr q) % 2;  a : ¬(v_os p = v_os p ∧ v_pr p = v_pr p)  ⊢ False -/ exact h rfl
      simp [v_Ys, a, v_de, b]
    --> e : ¬q = s
    · simp [v_de, e]
  --> ⊢ v_cl 3 p q ≠ v_cl 3 r s
  all_goals simp only [v_cl, v_cls, Nat.reduceLT, if_true, if_false]; omega
lemma v_prb (ho : VOrb.Facts) {p} (k : p < v_nM) : v_pr (v_bar p) = v_pr p := by
  simp only [v_pr, v_barf ho p k, am_bar (Nat.le_of_lt_succ (v_osl p))]
lemma v_clc (p q) : v_cls p q = v_cls q p := by unfold v_cls; /-> ⊢ 2 * (v_os p + v_os q) + (v_pr p + v_pr q) % 2 = 2 * (v_os q + v_os p) + (v_pr q + v_pr p) % 2 -/ omega
lemma v_offw (ho : VOrb.Facts) {p q r s} (a : p < v_nM) (b : q < v_nM) (c : r < v_nM) (d : s < v_nM) (h : v_cls p q ≠ v_cls r s) : v_Zw p q r s = 0 := by
  have k {p q r s} (h : v_cls p q ≠ v_cls r s) : v_Zs p q r s = 0 := by rw [v_Zs, v_off h, v_off (by rwa [v_clc, v_clc s]), add_zero]
  rw [v_Zw, k h, k]; · simp
  --> ⊢ v_cls (v_bar p) (v_bar q) ≠ v_cls (v_bar r) (v_bar s)
  have := v_osl p; have := v_osl q; have := v_osl r; have := v_osl s
  --> this✝² : v_os p < 17;  this✝¹ : v_os q < 17;  this✝ : v_os r < 17;  this : v_os s < 17
  simp only [v_cls, v_prb ho, v_barf ho, a, b, c, d] at h ⊢; /-> h : 2 * (v_os p + v_os q) + (v_pr p + v_pr q) % 2 ≠ 2 * (v_os r + v_os s) + (v_pr r + v_pr s) % 2  ⊢ 2 * (16 - v_os p + (16 - v_os q)) + (v_pr p + v_pr q) % 2 ≠ 2 * (16 - v_os r + (16 - v_os s)) + (v_pr r + v_pr s) % 2 -/ omega
lemma v_bbf (ho : VOrb.Facts) (β) {p} (k : p < v_nM) : v_bb β p < v_nM ∧ v_os (v_bb β p) = bs β (v_os p) ∧ v_pr (v_bb β p) = v_pr p ∧ v_ok (v_bb β p) = v_ok p ∧ am (v_os (v_bb β p)) = am (v_os p) := by
  unfold v_bb bs; /-> ⊢ (if β = 0 then p else v_bar p) < v_nM ∧ (v_os (if β = 0 then p else v_bar p) = if β = 0 then v_os p else 16 - v_os p) ∧ v_pr (if β = 0 then p else v_bar p) = v_pr p ∧ v_ok (if β = 0 then p else v_bar p) = v_ok p ∧ am (v_os (if β = 0 then p else v_bar p)) = am (v_os p) -/ split_ifs <;> simp only [k, v_barf ho p k, v_prb ho k, am_bar (Nat.le_of_lt_succ (v_osl p)), and_self]
theorem v_two (ho : VOrb.Facts) (hv : VVec.Facts) (hc : VCor.Facts) (h : VLow.Facts) (u : R2) :
    S4 v_nM (fun p q r s => v_Zs p q r s * Tt v_bar (fun p q r s => ip u (tp (v_o p) (v_o q)) * ip u (tp (v_o r) (v_o s))) p q r s) ≤ (∫ x, 1 / ‖x 0 - x 1‖ * u.1 x ^ 2) + ∑ g ∈ range 20, v_J u g ^ 2 := by
  obtain ⟨-, -, -, -, mu, ps, -⟩ := h
  --> mu : ∀ p < v_nM, ∀ q < v_nM, ∑ L ∈ range 9, ∑ b ∈ range (if L = 0 then 1 else 2), ∑ r ∈ range 2, ∑ i ∈ range (v_nF L r), v_wt L r i * (v_de (v_bP L b r i) p * v_de (v_bQ L b r i) q + v_de (v_bQ L b r i) p * v_de (v_bP L b r i) q) = 1
  --> ps : ∀ o < 2, ∀ r < 2, ∀ L < 9, psd (v_nT L o r) fun i j => v_R L o r i j - v_RR L o r i j
  have B := v_Bar ho
  --> B : Bar v_nM v_bar
  obtain ⟨S, hS⟩ : ∃ S, S = (range 9).sigma fun L => range (if L = 0 then 1 else 2) ×ˢ range 2 := ⟨_, rfl⟩
  have mS {c} (h : c ∈ S) : c.1 < 9 ∧ c.2.2 < 2 ∧ c.2.1 < 2 ∧ (c.1 = 0 → c.2.1 = 0) := by
    simp only [hS, mem_sigma, mem_product, mem_range] at h; /-> h : c.fst < 9 ∧ (c.snd.1 < if c.fst = 0 then 1 else 2) ∧ c.snd.2 < 2 -/ split_ifs at h <;> omega
  let key (c : (_ : ℕ) × ℕ × ℕ) := if c.2.1 = 0 then 16 + c.1 else 16 - c.1
  have inj {c d} (a : c ∈ S) (b : d ∈ S) (e : key c = key d) (f : c.2.2 = d.2.2) : c = d := by
    have := mS a; have := mS b
    --> this✝ : c.fst < 9 ∧ c.snd.2 < 2 ∧ c.snd.1 < 2 ∧ (c.fst = 0 → c.snd.1 = 0)
    --> this : d.fst < 9 ∧ d.snd.2 < 2 ∧ d.snd.1 < 2 ∧ (d.fst = 0 → d.snd.1 = 0)
    have : c.1 = d.1 ∧ c.2.1 = d.2.1 := by simp only [key] at e; split_ifs at e <;> omega
    exact Sigma.ext this.1 (heq_of_eq (Prod.ext this.2 f))
  have li {c} (a : c ∈ S) := hv.2.2.2.2.1 _ (mS a).1 _ (mS a).2.1
  --> li : ∀ {c : (_ : ℕ) × ℕ × ℕ}, c ∈ S → ∀ i < v_nF c.fst c.snd.2, v_LP c.fst c.snd.2 i < v_nM ∧ v_LQ c.fst c.snd.2 i < v_nM ∧ v_os (v_LP c.fst c.snd.2 i) + v_os (v_LQ c.fst c.snd.2 i) = c.fst + 16 ∧ (v_pr (v_LP c.fst c.snd.2 i) + v_pr (v_LQ c.fst c.snd.2 i)) % 2 = c.snd.2 ∧ ∀ j < v_nP (am (v_os (v_LP c.fst c.snd.2 i))), ∀ k < v_nP (am (v_os (v_LQ c.fst c.snd.2 i))), v_good c.fst (v_os (v_LP c.fst c.snd.2 i)) j k = 1
  have lt (c) (a : c ∈ S) (i) (hi : i < v_nF c.1 c.2.2) : v_bP c.1 c.2.1 c.2.2 i < v_nM ∧ v_bQ c.1 c.2.1 c.2.2 i < v_nM :=
    ⟨(v_bbf ho _ (li a i hi).1).1, (v_bbf ho _ (li a i hi).2.1).1⟩
  have cl (c) (a : c ∈ S) (i) (hi : i < v_nF c.1 c.2.2) : v_cls (v_bP c.1 c.2.1 c.2.2 i) (v_bQ c.1 c.2.1 c.2.2 i) = 2 * key c + c.2.2 := by
    obtain ⟨p, q, e, f, -⟩ := li a i hi
    --> p : v_LP c.fst c.snd.2 i < v_nM;  q : v_LQ c.fst c.snd.2 i < v_nM
    --> e : v_os (v_LP c.fst c.snd.2 i) + v_os (v_LQ c.fst c.snd.2 i) = c.fst + 16
    --> f : (v_pr (v_LP c.fst c.snd.2 i) + v_pr (v_LQ c.fst c.snd.2 i)) % 2 = c.snd.2
    have := v_osl (v_LP c.1 c.2.2 i); have := v_osl (v_LQ c.1 c.2.2 i)
    --> this✝ : v_os (v_LP c.fst c.snd.2 i) < 17;  this : v_os (v_LQ c.fst c.snd.2 i) < 17
    simp only [v_cls, v_bP, v_bQ, v_bbf ho _ p, v_bbf ho _ q, key, bs]; /-> ⊢ 2 * ((if c.snd.1 = 0 then v_os (v_LP c.fst c.snd.2 i) else 16 - v_os (v_LP c.fst c.snd.2 i)) + if c.snd.1 = 0 then v_os (v_LQ c.fst c.snd.2 i) else 16 - v_os (v_LQ c.fst c.snd.2 i)) + (v_pr (v_LP c.fst c.snd.2 i) + v_pr (v_LQ c.fst c.snd.2 i)) % 2 = (2 * if c.snd.1 = 0 then 16 + c.fst else 16 - c.fst) + c.snd.2 -/ split_ifs <;> omega
  rw [toUc B v_Zs fun p q => ip u (tp (v_o p) (v_o q))]
  --> ⊢ (S4 v_nM fun p q r s => (v_Zs p q r s + v_Zs (v_bar p) (v_bar q) (v_bar r) (v_bar s)) / 2 * (Uc v_bar (fun p q => (ip u) ((tp (v_o p)) (v_o q))) p q * Uc v_bar (fun p q => (ip u) ((tp (v_o p)) (v_o q))) r s)) ≤ …
  refine (dec S (fun c => v_nF c.1 c.2.2) (fun c => v_bP c.1 c.2.1 c.2.2) (fun c => v_bQ c.1 c.2.1 c.2.2) (fun c => v_wt c.1 c.2.2) v_Zw _ lt
    (by simpa only [hS, sum_sigma, sum_product, v_dee] using mu) (fun p q r s => by simp only [v_Zw, v_Zs]; ring) fun c a d b n i hi j hj => ?_).trans_le ?_
  --> c : (_ : ℕ) × ℕ × ℕ;  a : c ∈ S;  d : (_ : ℕ) × ℕ × ℕ;  b : d ∈ S;  n : d ≠ c;  i : ℕ
  --> hi : i < v_nF c.fst c.snd.2;  j : ℕ;  hj : j < v_nF d.fst d.snd.2
  --> ⊢ v_Zw (v_bP c.fst c.snd.1 c.snd.2 i) (v_bQ c.fst c.snd.1 c.snd.2 i) (v_bP d.fst d.snd.1 d.snd.2 j) (v_bQ d.fst d.snd.1 d.snd.2 j) = 0 ∧ v_Zw (v_bP c.fst c.snd.1 c.snd.2 i) (v_bQ c.fst c.snd.1 c.snd.2 i) (v_bQ d.fst d.snd.1 d.snd.2 j) (v_bP d.fst d.snd.1 d.snd.2 j) = 0
  · obtain ⟨p, q⟩ := lt c a i hi; obtain ⟨r, s⟩ := lt d b j hj
    --> p : v_bP c.fst c.snd.1 c.snd.2 i < v_nM;  q : v_bQ c.fst c.snd.1 c.snd.2 i < v_nM
    --> r : v_bP d.fst d.snd.1 d.snd.2 j < v_nM;  s : v_bQ d.fst d.snd.1 d.snd.2 j < v_nM
    have : 2 * key c + c.2.2 ≠ 2 * key d + d.2.2 := fun e => by
      --> e : 2 * key c + c.snd.2 = 2 * key d + d.snd.2  ⊢ False
      have := mS a; have := mS b; /-> this✝ : c.fst < 9 ∧ c.snd.2 < 2 ∧ c.snd.1 < 2 ∧ (c.fst = 0 → c.snd.1 = 0);  this : d.fst < 9 ∧ d.snd.2 < 2 ∧ d.snd.1 < 2 ∧ (d.fst = 0 → d.snd.1 = 0) -/ exact n (inj b a (by omega) (by omega))
    exact ⟨v_offw ho p q r s (by rwa [cl c a i hi, cl d b j hj]), v_offw ho p q s r (by rwa [cl c a i hi, v_clc, cl d b j hj])⟩
  have bz (x : _ × ℕ) (a : x ∈ S ×ˢ range 2) := baz1 (n := v_nT x.1.1 x.2 x.1.2.2) (v_FV x.1.2.1 x.1.1 x.2 x.1.2.2) (fun I => ip u (v_FV x.1.2.1 x.1.1 x.2 x.1.2.2 I))
    (R := v_R x.1.1 x.2 x.1.2.2) (W := v_W x.1.1 x.2 x.1.2.2) (fun i _ j _ => by rw [v_BF hv _ _ _ _ _ (mS (mem_product.1 a).1).1, v_Re]; rfl) (by
      --> x : ((_ : ℕ) × ℕ × ℕ) × ℕ;  a : x ∈ S ×ˢ range 2
      --> ⊢ psd (v_nT x.1.fst x.2 x.1.snd.2) fun i j => v_R x.1.fst x.2 x.1.snd.2 i j - ∑ k ∈ range (v_nT x.1.fst x.2 x.1.snd.2), v_R x.1.fst x.2 x.1.snd.2 i k * ∑ l ∈ range (v_nT x.1.fst x.2 x.1.snd.2), v_R x.1.fst x.2 x.1.snd.2 j l * v_W x.1.fst x.2 x.1.snd.2 k l
      obtain ⟨a, b⟩ := mem_product.1 a
      --> a : x.1 ∈ S;  b : x.2 ∈ range 2
      simpa only [v_RRe, v_RRf, v_RWe, v_RWf] using ps _ (mem_range.1 b) _ (mS a).2.1 _ (mS a).1)
  choose! cf hcf using bz
  --> cf : ((_ : ℕ) × ℕ × ℕ) × ℕ → ℕ → ℝ  ⊢ (long)
  have b2 := baz2 (S ×ˢ range 2) (fun x => ∑ I ∈ range (v_nT x.1.1 x.2 x.1.2.2), cf x I • v_FV x.1.2.1 x.1.1 x.2 x.1.2.2 I) u fun x a y b n => by
    --> x : ((_ : ℕ) × ℕ × ℕ) × ℕ;  a : x ∈ S ×ˢ range 2;  y : ((_ : ℕ) × ℕ × ℕ) × ℕ;  b : y ∈ S ×ˢ range 2
    --> n : x ≠ y
    --> ⊢ (Br (∑ I ∈ range (v_nT x.1.fst x.2 x.1.snd.2), cf x I • v_FV x.1.snd.1 x.1.fst x.2 x.1.snd.2 I)) (∑ I ∈ range (v_nT y.1.fst y.2 y.1.snd.2), cf y I • v_FV y.1.snd.1 y.1.fst y.2 y.1.snd.2 I) = 0
    rw [mem_product, mem_range] at a b
    --> a : x.1 ∈ S ∧ x.2 < 2;  b : y.1 ∈ S ∧ y.2 < 2
    have sg {a b} (_ : a < 2) (_ : b < 2) (h : sgn a = sgn b) : a = b := by
      unfold sgn at h; split_ifs at h <;> first | omega | norm_num at h
    have this (I J) := v_B0 hv (β := x.1.2.1) (β' := y.1.2.1) I J (mS a.1).1 (mS b.1).1 fun ⟨e, f, g⟩ => n (Prod.ext (inj a.1 b.1 e (sg (mS a.1).2.1 (mS b.1).2.1 g)) (sg a.2 b.2 f))
    --> this : ∀ (I J : ℕ), (Br (v_FV x.1.snd.1 x.1.fst x.2 x.1.snd.2 I)) (v_FV y.1.snd.1 y.1.fst y.2 y.1.snd.2 J) = 0
    simp only [bil, this, mul_zero, sum_const_zero]
  --> b2 : ∑ a ∈ S ×ˢ range 2, (2 * (ip u) (∑ I ∈ range (v_nT a.1.fst a.2 a.1.snd.2), cf a I • v_FV a.1.snd.1 a.1.fst a.2 a.1.snd.2 I) - (Br (∑ I ∈ range (v_nT a.1.fst a.2 a.1.snd.2), cf a I • v_FV a.1.snd.1 a.1.fst a.2 a.1.snd.2 I)) (∑ I ∈ range (v_nT a.1.fst a.2 a.1.snd.2), cf a I • v_FV a.1.snd.1 a.1.fst a.2 a.1.snd.2 I)) ≤ ∫ (x : Config 2), 1 / ‖x 0 - x 1‖ * ↑u x ^ 2
  --> ⊢ (long)
  simp only [map_sum (ip u), map_smul (ip u), smul_eq_mul] at b2
  --> b2 : ∑ x ∈ S ×ˢ range 2, (2 * ∑ x_1 ∈ range (v_nT x.1.fst x.2 x.1.snd.2), cf x x_1 * (ip u) (v_FV x.1.snd.1 x.1.fst x.2 x.1.snd.2 x_1) - (Br (∑ I ∈ range (v_nT x.1.fst x.2 x.1.snd.2), cf x I • v_FV x.1.snd.1 x.1.fst x.2 x.1.snd.2 I)) (∑ I ∈ range (v_nT x.1.fst x.2 x.1.snd.2), cf x I • v_FV x.1.snd.1 x.1.fst x.2 x.1.snd.2 I)) ≤ …
  --> ⊢ (long)
  have b3 := (sum_le_sum hcf).trans b2
  --> b3 : (∑ i ∈ S ×ˢ range 2, quad (v_nT i.1.fst i.2 i.1.snd.2) (v_W i.1.fst i.2 i.1.snd.2) fun I => (ip u) (v_FV i.1.snd.1 i.1.fst i.2 i.1.snd.2 I)) ≤ ∫ (x : Config 2), 1 / ‖x 0 - x 1‖ * ↑u x ^ 2
  --> ⊢ (long)
  have eJ : ∑ g ∈ range 20, v_J u g ^ 2 = ∑ c ∈ S, ∑ o ∈ range 2, if c.1 = 0 ∧ o = 0 then ∑ k ∈ range 10, v_J u (c.2.2*10+k) ^ 2 else 0 := by
    rw [hS, sum_sigma, sum_eq_single_of_mem (s := range 9) 0 (by simp) fun L _ h => by simp [h], sum_range_add _ 10 10]
    --> ⊢ ∑ x ∈ range 10, v_J u x ^ 2 + ∑ x ∈ range 10, v_J u (10 + x) ^ 2 = ∑ s ∈ range (if 0 = 0 then 1 else 2) ×ˢ range 2, ∑ o ∈ range 2, if ⟨0, s⟩.fst = 0 ∧ o = 0 then ∑ k ∈ range 10, v_J u (⟨0, s⟩.snd.2 * 10 + k) ^ 2 else 0
    simp only [sum_product, if_true, sum_range_one, s2]; /-> ⊢ … = ((if True ∧ True then ∑ x ∈ range 10, v_J u (0 * 10 + x) ^ 2 else 0) + if True ∧ 1 = 0 then ∑ x ∈ range 10, v_J u (0 * 10 + x) ^ 2 else 0) + ((if True ∧ True then ∑ x ∈ range 10, v_J u (1 * 10 + x) ^ 2 else 0) + if True ∧ 1 = 0 then ∑ x ∈ range 10, v_J u (1 * 10 + x) ^ 2 else 0) -/ simp
  refine le_trans (le_of_eq ?_) (add_le_add b3 eJ.ge)
  simp only [sum_product, ← sum_add_distrib]
  refine sum_congr rfl fun c a => sum_congr rfl fun o _ => ?_
  --> c : (_ : ℕ) × ℕ × ℕ;  a : c ∈ S;  o : ℕ;  x✝ : o ∈ range 2  ⊢ (long)
  obtain ⟨L, β, r⟩ := c
  --> L β r : ℕ;  a : ⟨L, (β, r)⟩ ∈ S  ⊢ (long)
  obtain ⟨hL, hr, -, hb⟩ := mS a
  --> hL : ⟨L, (β, r)⟩.fst < 9;  hr : ⟨L, (β, r)⟩.snd.2 < 2
  --> hb : ⟨L, (β, r)⟩.fst = 0 → ⟨L, (β, r)⟩.snd.1 = 0  ⊢ (long)
  dsimp only at hL hr hb ⊢
  --> hL : L < 9;  hr : r < 2;  hb : L = 0 → β = 0  ⊢ (long)
  rw [v_We]; unfold v_Wf v_nT; rw [quad_sub, quad_pad]
  refine (show ∀ a b c d : ℝ, a = b → c = d → a = b - c + d by intros; linarith) _ _ _ _ ?_ ?_
  --> ⊢ (quad (v_nF L r) (fun i j => v_wt L r i * v_wt L r j * (v_Zw (v_bP L β r i) (v_bQ L β r i) (v_bP L β r j) (v_bQ L β r j) + sgn o * v_Zw (v_bP L β r i) (v_bQ L β r i) (v_bQ L β r j) (v_bP L β r j)) / 2) fun i => Uc v_bar … (v_bP L β r i) (v_bQ L β r i) + sgn o * Uc v_bar … (v_bQ L β r i) (v_bP L β r i)) = quad (v_nF L r) (v_W0 L o r) fun I => (ip u) (v_FV β L o r I)
  · refine (quad_congr (fun i _ j _ => ?_) _).trans (quad_cv fun i hi => ?_)
    --> i : ℕ;  x✝¹ : i < v_nF L r;  j : ℕ;  x✝ : j < v_nF L r  ⊢ … = v_W0 L o r i j
    · simp only [v_W0, v_bP, v_bQ, v_bb]; split_ifs
      --> h✝ : β = 0
      --> ⊢ v_wt L r i * v_wt L r j * (v_Zw (v_LP L r i) (v_LQ L r i) (v_LP L r j) (v_LQ L r j) + sgn o * v_Zw (v_LP L r i) (v_LQ L r i) (v_LQ L r j) (v_LP L r j)) / 2 = v_wt L r i * v_wt L r j * (v_Zw (v_LP L r i) (v_LQ L r i) (v_LP L r j) (v_LQ L r j) + sgn o * v_Zw (v_LP L r i) (v_LQ L r i) (v_LQ L r j) (v_LP L r j)) / 2
      · rfl
      --> h✝ : ¬β = 0
      --> ⊢ v_wt L r i * v_wt L r j * (v_Zw (v_bar (v_LP L r i)) (v_bar (v_LQ L r i)) (v_bar (v_LP L r j)) (v_bar (v_LQ L r j)) + sgn o * v_Zw (v_bar (v_LP L r i)) (v_bar (v_LQ L r i)) (v_bar (v_LQ L r j)) (v_bar (v_LP L r j))) / 2 = v_wt L r i * v_wt L r j * (v_Zw (v_LP L r i) (v_LQ L r i) (v_LP L r j) (v_LQ L r j) + sgn o * v_Zw (v_LP L r i) (v_LQ L r i) (v_LQ L r j) (v_LP L r j)) / 2
      · simp only [v_Zw, B.inv]; ring
    --> i : ℕ;  hi : i < v_nF L r  ⊢ … = (ip u) (v_FV β L o r i)
    obtain ⟨p, q, -⟩ := li a i hi
    --> p : v_LP ⟨L, (β, r)⟩.fst ⟨L, (β, r)⟩.snd.2 i < v_nM
    --> q : v_LQ ⟨L, (β, r)⟩.fst ⟨L, (β, r)⟩.snd.2 i < v_nM
    have k {p q} (a : p < v_nM) (b : q < v_nM) : Uc v_bar (fun p q => ip u (tp (v_o p) (v_o q))) (v_bb β p) (v_bb β q) = ip u (hp (bs β (v_os p)) (bs β (v_os q)) (v_orb (am (v_os p)) (v_ok p)) (v_orb (am (v_os q)) (v_ok q))) := by
      obtain ⟨a1, a2, -, a3, a4⟩ := v_bbf ho β a; obtain ⟨b1, b2, -, b3, b4⟩ := v_bbf ho β b
      --> a1 : v_bb β p < v_nM;  a2 : v_os (v_bb β p) = bs β (v_os p);  a3 : v_ok (v_bb β p) = v_ok p
      --> a4 : am (v_os (v_bb β p)) = am (v_os p);  b1 : v_bb β q < v_nM;  b2 : v_os (v_bb β q) = bs β (v_os q)
      --> b3 : v_ok (v_bb β q) = v_ok q;  b4 : am (v_os (v_bb β q)) = am (v_os q)
      simp only [Uc, v_obar ho a1, v_obar ho b1]; simp only [v_o, a3, a4, b3, b4]
      simp only [a2, b2, hp_ap, map_add, map_smul, smul_eq_mul]; ring
    rw [v_FP hv ho β o hL hr hi rfl rfl, map_add, map_smul, ← k p q, ← k q p]; /-> ⊢ … = Uc v_bar (fun p q => (ip u) ((tp (v_o p)) (v_o q))) (v_bb β (v_LP ⟨L, (β, r)⟩.fst ⟨L, (β, r)⟩.snd.2 i)) (v_bb β (v_LQ ⟨L, (β, r)⟩.fst ⟨L, (β, r)⟩.snd.2 i)) + sgn o • Uc v_bar (fun p q => (ip u) ((tp (v_o p)) (v_o q))) (v_bb β (v_LQ ⟨L, (β, r)⟩.fst ⟨L, (β, r)⟩.snd.2 i)) (v_bb β (v_LP ⟨L, (β, r)⟩.fst ⟨L, (β, r)⟩.snd.2 i)) -/ rfl
  --> ⊢ (quad (v_nF L r + if L = 0 ∧ o = 0 then 10 else 0) (fun i j => if L = 0 ∧ o = 0 then ∑ k ∈ range 10, v_Jv r k i * v_Jv r k j else 0) fun I => (ip u) (v_FV β L o r I)) = if L = 0 ∧ o = 0 then ∑ k ∈ range 10, v_J u (r * 10 + k) ^ 2 else 0
  · split_ifs with e
    --> e : L = 0 ∧ o = 0  ⊢ (quad (v_nF L r + 10) (fun i j => …) fun I => (ip u) (v_FV β L o r I)) = …
    · obtain ⟨rfl, rfl⟩ := e
      --> a : ⟨0, (β, r)⟩ ∈ S;  hL : 0 < 9;  hb : 0 = 0 → β = 0;  x✝ : 0 ∈ range 2
      --> ⊢ (quad (v_nF 0 r + 10) … fun I => (ip u) (v_FV β 0 0 r I)) = …
      rw [hb rfl, quad_sum]; refine sum_congr rfl fun k hk => ?_
      --> k : ℕ;  hk : k ∈ range 10
      --> ⊢ (quad (v_nF 0 r + 10) (fun i j => v_Jv r k i * v_Jv r k j) fun I => (ip u) (v_FV 0 0 0 r I)) = v_J u (r * 10 + k) ^ 2
      rw [quad_outer, v_Jeq ho hv hc u hr (mem_range.1 hk), sq]
    --> e : ¬(L = 0 ∧ o = 0)  ⊢ (quad (v_nF L r + 0) (fun i j => 0) fun I => (ip u) (v_FV β L o r I)) = 0
    · simp [quad]
theorem v_lower (ho : VOrb.Facts) (hv : VVec.Facts) (hc : VCor.Facts) (h : VLow.Facts) : -14.69085 ≤ (molecule 4 2 beryllium).groundEnergy := by
  refine assemble (N := 4) (up := 2) rfl (by norm_num) ho.2.2.2.2.2.2.2.2.1 (v_Bar ho) v_o (v_gram ho) (v_sos h) h.2.2.2.1 (v_one ho)
    (fun u => ⟨_, v_two ho hv hc h u, by exact_mod_cast v_Jle hc u, fun z => by simp [v_J, Us_ap, z]⟩) ?_
  --> ⊢ -14.69085 ≤ ↑4 * -(0.75 ^ 2 / 2) - v_z0 + nuclearRepulsion beryllium
  rw [v_rep]; /-> ⊢ -14.69085 ≤ ↑4 * -(0.75 ^ 2 / 2) - v_z0 + 0 -/ simpa using h.2.2.2.2.2.2.1
end BH
end
end

-- Module UEcg
def UEcg.Facts : Prop :=
  (∀ «k» : ℕ, «k» < (Numerics.«u_K») → (∀ «i» : ℕ, «i» < (6 : ℕ) → (∀ «j» : ℕ, «j» < (6 : ℕ) → ((Numerics.«u_A» «k» «i» «j») = (Numerics.«u_A» «k» «j» «i»))))) ∧
  (∀ «k» : ℕ, «k» < (Numerics.«u_K») → (Numerics.psd (6 : ℕ) fun «i» «j» : ℕ => ((Numerics.«u_A» «k» «i» «j») - (if («i» = «j») then (0.000001 : ℝ) else (0 : ℝ))))) ∧
  (((∑ «k» ∈ Finset.range (Numerics.«u_K»), ((Numerics.«u_c» «k») * (((Numerics.«u_c» «k») * (Numerics.«u_M» «k» «k»)) + ((2 : ℝ) * (∑ «j» ∈ Finset.range «k», ((Numerics.«u_c» «j») * (Numerics.«u_M» «k» «j»)))))))) < (0 : ℝ)) ∧
  True
section
noncomputable section
namespace BH
open QM Finset Numerics Real ECG
theorem u_upper (h : UEcg.Facts) : (molecule 6 3 nuclei).groundEnergy < -15.895794 := by
  obtain ⟨h1, h2, h3, -⟩ := h
  --> h1 : ∀ k < u_K, ∀ i < 6, ∀ j < 6, u_A k i j = u_A k j i
  --> h2 : ∀ k < u_K, psd 6 fun i j => u_A k i j - if i = j then 1e-6 else 0
  --> h3 : ∑ k ∈ range u_K, u_c k * (u_c k * u_M k k + 2 * ∑ j ∈ range k, u_c j * u_M k j) < 0
  have P (k) (hk : k < u_K) : (square 6 (u_A k)).PosDef := posDef_square (by norm_num) (h1 k hk) (h2 k hk)
  refine upper_gen 3 _ _ (Equiv.addRight 3) (by decide) (by decide) (by simp [qm_perms, qm_choices]) (fun x => ?_) u_K
    (fun k => gauss (square 6 (u_A k)) (points 6 (zax (u_s k)))) (fun k hk => trial_gauss (P k hk) _) u_c u_M (fun k hk j hj => ?_) h3
  --> x : Fin 6 → Space  ⊢ (molecule 6 3 nuclei).potential (-x) = (molecule 6 3 nuclei).potential x
  · have e (y : Space) (z : ℝ) : ‖-y - !₂[0,0,z]‖ = ‖y - !₂[0,0,-z]‖ := by
      rw [← norm_neg]; congr 1; ext i; /-> i : Fin 3  ⊢ (-(-y - !₂[0, 0, z])).ofLp i = (y - !₂[0, 0, -z]).ofLp i -/ fin_cases i <;> simp [add_comm]
    refine congrArg (· + _) (sum_congr rfl fun i _ => congrArg₂ _ (by simp only [Pi.neg_apply, neg_sub_neg, norm_sub_rev]) ?_)
    --> i : Fin 6;  x✝ : i ∈ univ
    --> ⊢ (List.map (fun n => n.1 / ‖(-x) i - n.2‖) nuclei).sum = (List.map (fun n => n.1 / ‖x i - n.2‖) nuclei).sum
    simp only [nuclei, List.map, List.sum_cons, Pi.neg_apply, e, neg_neg, neg_zero] <;> ring
  --> k : ℕ;  hk : k < u_K;  j : ℕ;  hj : j < u_K
  --> ⊢ u_M k j = ∑ p ∈ range (qm_perms 6 3), qm_perm_sign 6 3 p * ∑ m ∈ range 2, ∑ f ∈ range 2, BF (molecule 6 3 nuclei) (-15.895794) (gauss (square 6 (u_A k)) (points 6 (zax (u_s k)))) fun x => gauss (square 6 (u_A j)) (points 6 (zax (u_s j))) ((-1) ^ m • x ∘ ⇑(Equiv.symm (spinPerm 6 3 p * Equiv.addRight 3 ^ f)))
  refine sum_congr rfl fun p _ => congrArg _ ?_
  --> p : ℕ;  x✝ : p ∈ range (qm_perms 6 3)  ⊢ ∑ f ∈ range 2, u_el k j p f = …
  rw [sum_comm]; refine sum_congr rfl fun f hf => ?_
  --> f : ℕ;  hf : f ∈ range 2
  --> ⊢ u_el k j p f = ∑ x ∈ range 2, BF (molecule 6 3 nuclei) (-15.895794) … fun x_1 => gauss (square 6 (u_A j)) (points 6 (zax (u_s j))) ((-1) ^ x • x_1 ∘ …)
  unfold u_el
  refine sum_congr rfl fun g _ => ?_
  --> g : ℕ;  x✝ : g ∈ range 2  ⊢ (long)
  obtain ⟨a, b⟩ := permute_tables (P j hj) (σ := spinPerm 6 3 p * Equiv.addRight 3 ^ f) (q := u_q p f) (fun i => by
    --> i : Fin 6  ⊢ ↑((spinPerm 6 3 p * Equiv.addRight 3 ^ f) i) = u_q p f ↑i
    rw [Equiv.Perm.mul_apply, spinPerm_val, u_q]; refine congrArg _ ?_; revert i f; decide) (zax fun i => (-1)^g * u_s j i)
  --> a : (square 6 fun i j_1 => u_A j (u_q p f i) (u_q p f j_1)).PosDef
  --> b : ∀ (x : Fin 6 → Space), gauss (square 6 (u_A j)) (points 6 (zax fun i => (-1) ^ g * u_s j i)) (x ∘ ⇑(Equiv.symm (spinPerm 6 3 p * Equiv.addRight 3 ^ f))) = gauss (square 6 fun i j_1 => u_A j (u_q p f i) (u_q p f j_1)) (points 6 fun i => zax (fun i => (-1) ^ g * u_s j i) (u_q p f i)) x
  --> ⊢ (long)
  conv_rhs => simp only [gauss_sg, b]
  rw [u_nuc]
  refine Eq.trans ?_ (BF_gauss 3 3 u_Z u_X _ (P k hk) a (u_s k) (fun i => (-1)^g * u_s j (u_q p f i)) _ _ _ rfl rfl rfl).symm
  rw [← u_nuc, u_rep]
  conv_rhs => simp only [prod_range_succ, prod_range_zero]
  rfl
end BH
end
end

-- Module VEcg
def VEcg.Facts : Prop :=
  (∀ «k» : ℕ, «k» < (Numerics.«v_K») → (∀ «i» : ℕ, «i» < (4 : ℕ) → (∀ «j» : ℕ, «j» < (4 : ℕ) → ((Numerics.«v_A» «k» «i» «j») = (Numerics.«v_A» «k» «j» «i»))))) ∧
  (∀ «k» : ℕ, «k» < (Numerics.«v_K») → (Numerics.psd (4 : ℕ) fun «i» «j» : ℕ => ((Numerics.«v_A» «k» «i» «j») - (if («i» = «j») then (0.000001 : ℝ) else (0 : ℝ))))) ∧
  (((∑ «k» ∈ Finset.range (Numerics.«v_K»), ((Numerics.«v_c» «k») * (((Numerics.«v_c» «k») * (Numerics.«v_M» «k» «k»)) + ((2 : ℝ) * (∑ «j» ∈ Finset.range «k», ((Numerics.«v_c» «j») * (Numerics.«v_M» «k» «j»)))))))) < (0 : ℝ)) ∧
  True
section
noncomputable section
namespace BH
open QM Finset Numerics Real ECG
theorem v_upper (h : VEcg.Facts) : (molecule 4 2 beryllium).groundEnergy < -14.667033 := by
  obtain ⟨h1, h2, h3, -⟩ := h
  --> h1 : ∀ k < v_K, ∀ i < 4, ∀ j < 4, v_A k i j = v_A k j i
  --> h2 : ∀ k < v_K, psd 4 fun i j => v_A k i j - if i = j then 1e-6 else 0
  --> h3 : ∑ k ∈ range v_K, v_c k * (v_c k * v_M k k + 2 * ∑ j ∈ range k, v_c j * v_M k j) < 0
  have P (k) (hk : k < v_K) : (square 4 (v_A k)).PosDef := posDef_square (by norm_num) (h1 k hk) (h2 k hk)
  refine upper_gen 2 _ _ (Equiv.addRight 2) (by decide) (by decide) (by simp [qm_perms, qm_choices]) (fun x => ?_) v_K
    (fun k => gauss (square 4 (v_A k)) (points 4 (zax (v_s k)))) (fun k hk => trial_gauss (P k hk) _) v_c v_M (fun k hk j hj => ?_) h3
  --> x : Fin 4 → Space  ⊢ (molecule 4 2 beryllium).potential (-x) = (molecule 4 2 beryllium).potential x
  · have e (y : Space) (z : ℝ) : ‖-y - !₂[0,0,z]‖ = ‖y - !₂[0,0,-z]‖ := by
      rw [← norm_neg]; congr 1; ext i; fin_cases i <;> simp [add_comm]
    refine congrArg (· + _) (sum_congr rfl fun i _ => congrArg₂ _ (by simp only [Pi.neg_apply, neg_sub_neg, norm_sub_rev]) ?_)
    --> i : Fin 4;  x✝ : i ∈ univ
    --> ⊢ (List.map (fun n => n.1 / ‖(-x) i - n.2‖) beryllium).sum = (List.map (fun n => n.1 / ‖x i - n.2‖) beryllium).sum
    simp only [beryllium, List.map, List.sum_cons, Pi.neg_apply, e, neg_neg, neg_zero] <;> ring
  --> k : ℕ;  hk : k < v_K;  j : ℕ;  hj : j < v_K
  --> ⊢ v_M k j = ∑ p ∈ range (qm_perms 4 2), qm_perm_sign 4 2 p * ∑ m ∈ range 2, ∑ f ∈ range 2, BF (molecule 4 2 beryllium) (-14.667033) (gauss (square 4 (v_A k)) (points 4 (zax (v_s k)))) fun x => gauss (square 4 (v_A j)) (points 4 (zax (v_s j))) ((-1) ^ m • x ∘ ⇑(Equiv.symm (spinPerm 4 2 p * Equiv.addRight 2 ^ f)))
  refine sum_congr rfl fun p _ => congrArg _ ?_
  --> p : ℕ;  x✝ : p ∈ range (qm_perms 4 2)  ⊢ ∑ f ∈ range 2, v_el k j p f = …
  rw [sum_comm]; refine sum_congr rfl fun f hf => ?_
  --> f : ℕ;  hf : f ∈ range 2
  --> ⊢ v_el k j p f = ∑ x ∈ range 2, BF (molecule 4 2 beryllium) (-14.667033) … fun x_1 => gauss (square 4 (v_A j)) (points 4 (zax (v_s j))) ((-1) ^ x • x_1 ∘ …)
  unfold v_el
  refine sum_congr rfl fun g _ => ?_
  --> g : ℕ;  x✝ : g ∈ range 2  ⊢ (long)
  obtain ⟨a, b⟩ := permute_tables (P j hj) (σ := spinPerm 4 2 p * Equiv.addRight 2 ^ f) (q := v_q p f) (fun i => by
    --> i : Fin 4  ⊢ ↑((spinPerm 4 2 p * Equiv.addRight 2 ^ f) i) = v_q p f ↑i
    rw [Equiv.Perm.mul_apply, spinPerm_val, v_q]; refine congrArg _ ?_; revert i f; decide) (zax fun i => (-1)^g * v_s j i)
  --> a : (square 4 fun i j_1 => v_A j (v_q p f i) (v_q p f j_1)).PosDef
  --> b : ∀ (x : Fin 4 → Space), gauss (square 4 (v_A j)) (points 4 (zax fun i => (-1) ^ g * v_s j i)) (x ∘ ⇑(Equiv.symm (spinPerm 4 2 p * Equiv.addRight 2 ^ f))) = gauss (square 4 fun i j_1 => v_A j (v_q p f i) (v_q p f j_1)) (points 4 fun i => zax (fun i => (-1) ^ g * v_s j i) (v_q p f i)) x
  --> ⊢ (long)
  conv_rhs => simp only [gauss_sg, b]
  rw [v_nuc]
  refine Eq.trans ?_ (BF_gauss 2 1 v_Z v_X _ (P k hk) a (v_s k) (fun i => (-1)^g * v_s j (v_q p f i)) _ _ _ rfl rfl rfl).symm
  rw [← v_nuc, v_rep]
  conv_rhs => simp only [prod_range_succ, prod_range_zero]
  rfl
end BH
end
end

-- Module Hyd
def Hyd.Facts : Prop :=
  ((∑ «i» ∈ Finset.range (20 : ℕ), (∑ «j» ∈ Finset.range (20 : ℕ), (((Numerics.«h_c» «i») * (Numerics.«h_m» (Numerics.«h_a» «i») (Numerics.«h_a» «j»))) * (Numerics.«h_c» «j»)))) < (0 : ℝ)) ∧
  True
section
noncomputable section
namespace BH
open QM Finset Numerics Real ECG
theorem hyd_up (h : Hyd.Facts) : (molecule 1 1 hydrogen).groundEnergy < -0.4999999 := by
  have R := regular_molecule 1 1 hydrogen
  --> R : Regular (molecule 1 1 hydrogen)
  have F : IsForm Trial (BF (molecule 1 1 hydrogen) (-0.4999999)) := (isL2Form_form R.weight).shift _
  have P (k) : (square 1 fun _ _ => h_a k).PosDef := by
    convert Matrix.PosDef.diagonal (d := fun _ : Fin 1 => h_a k) (fun _ => by unfold h_a; /-> x✝ : Fin 1  ⊢ 0 < 35e-3 * 2.1 ^ k -/ positivity)
    --> ⊢ (square 1 fun x x_1 => h_a k) = Matrix.diagonal fun x => h_a k
    ext i j; /-> i j : Fin 1  ⊢ square 1 (fun x x_1 => h_a k) i j = Matrix.diagonal (fun x => h_a k) i j -/ simp [square, Subsingleton.elim i j]
  --> P : ∀ (k : ℕ), (square 1 fun x x_1 => h_a k).PosDef
  have t (k) := trial_gauss (P k) (points 1 (zax fun _ => 0))
  --> t : ∀ (k : ℕ), Trial (gauss (square 1 fun x x_1 => h_a k) (points 1 (zax fun x => 0)))
  refine R.groundEnergy_lt ((smoothable_pauli 1).admits (F.1.sum (s := range 20) (fun k _ => t k) h_c) fun i j a => (a (Subsingleton.elim _ _)).elim) ?_
  --> ⊢ (molecule 1 1 hydrogen).energy (∑ a ∈ range 20, h_c a • gauss (square 1 fun x x_1 => h_a a) (points 1 (zax fun x => 0))) < -0.4999999 * ∫ (x : Config 1), (∑ a ∈ range 20, h_c a • gauss (square 1 fun x x_1 => h_a a) (points 1 (zax fun x => 0))) x ^ 2
  rw [← sub_neg, ← form_self]; simp only [sq]
  --> ⊢ form (molecule 1 1 hydrogen) … … - -0.4999999 * ∫ (x : Config 1), (∑ a ∈ range 20, h_c a • gauss (square 1 fun x x_1 => h_a a) (points 1 (zax fun x => 0))) x * (∑ a ∈ range 20, h_c a • gauss (square 1 fun x x_1 => h_a a) (points 1 (zax fun x => 0))) x < 0
  refine lt_of_eq_of_lt ((F.expand (fun k _ => t k) h_c h_c).trans ?_) h.1
  --> ⊢ ∑ i ∈ range 20, ∑ j ∈ range 20, h_c i * BF (molecule 1 1 hydrogen) (-0.4999999) (gauss (square 1 fun x x_1 => h_a i) (points 1 (zax fun x => 0))) (gauss (square 1 fun x x_1 => h_a j) (points 1 (zax fun x => 0))) * h_c j = ∑ i ∈ range 20, ∑ j ∈ range 20, h_c i * h_m (h_a i) (h_a j) * h_c j
  refine sum_congr rfl fun _ _ => sum_congr rfl fun _ _ => ?_; congr 2
  --> x✝³ : ℕ;  x✝² : x✝³ ∈ range 20;  x✝¹ : ℕ;  x✝ : x✝¹ ∈ range 20
  --> ⊢ BF (molecule 1 1 hydrogen) (-0.4999999) (gauss (square 1 fun x x_1 => h_a x✝³) (points 1 (zax fun x => 0))) (gauss (square 1 fun x x_1 => h_a x✝¹) (points 1 (zax fun x => 0))) = h_m (h_a x✝³) (h_a x✝¹)
  refine (BF_gauss 1 1 (fun _ => 1) (fun _ => 0) _ (P _) (P _) _ _ _ _ _ rfl rfl rfl).trans ?_
  simp [h_m, nuclearRepulsion_nucleiOf, eliminate, qm_eliminate, sub_eq_add_neg]
end BH
end
end

-- Module Main
theorem Facts.UOrb (h : _root_.Facts) : UOrb.Facts := …  -- left out, as it's much like another proof
theorem Facts.UVec (h : _root_.Facts) : UVec.Facts := …  -- left out, as it's much like another proof
theorem Facts.UCor (h : _root_.Facts) : UCor.Facts := …  -- left out, as it's much like another proof
theorem Facts.ULow (h : _root_.Facts) : ULow.Facts :=
  ⟨h.2.2.2.2.2.2.2.2.2.2.2.2.2.2.2.2.2.2.1, h.2.2.2.2.2.2.2.2.2.2.2.2.2.2.2.2.2.2.2.1, h.2.2.2.2.2.2.2.2.2.2.2.2.2.2.2.2.2.2.2.2.1, h.2.2.2.2.2.2.2.2.2.2.2.2.2.2.2.2.2.2.2.2.2.1, h.2.2.2.2.2.2.2.2.2.2.2.2.2.2.2.2.2.2.2.2.2.2.1, h.2.2.2.2.2.2.2.2.2.2.2.2.2.2.2.2.2.2.2.2.2.2.2.1, h.2.2.2.2.2.2.2.2.2.2.2.2.2.2.2.2.2.2.2.2.2.2.2.2.1, trivial⟩
theorem Facts.VOrb (h : _root_.Facts) : VOrb.Facts :=
  ⟨h.2.2.2.2.2.2.2.2.2.2.2.2.2.2.2.2.2.2.2.2.2.2.2.2.2.1, h.2.2.2.2.2.2.2.2.2.2.2.2.2.2.2.2.2.2.2.2.2.2.2.2.2.2.1, h.2.2.2.2.2.2.2.2.2.2.2.2.2.2.2.2.2.2.2.2.2.2.2.2.2.2.2.1, h.2.2.2.2.2.2.2.2.2.2.2.2.2.2.2.2.2.2.2.2.2.2.2.2.2.2.2.2.1, h.2.2.2.2.2.2.2.2.2.2.2.2.2.2.2.2.2.2.2.2.2.2.2.2.2.2.2.2.2.1, h.2.2.2.2.2.2.2.2.2.2.2.2.2.2.2.2.2.2.2.2.2.2.2.2.2.2.2.2.2.2.1, h.2.2.2.2.2.2.2.2.2.2.2.2.2.2.2.2.2.2.2.2.2.2.2.2.2.2.2.2.2.2.2.1, h.2.2.2.2.2.2.2.2.2.2.2.2.2.2.2.2.2.2.2.2.2.2.2.2.2.2.2.2.2.2.2.2.1, h.2.2.2.2.2.2.2.2.2.2.2.2.2.2.2.2.2.2.2.2.2.2.2.2.2.2.2.2.2.2.2.2.2.1, trivial⟩
theorem Facts.VVec (h : _root_.Facts) : VVec.Facts :=
  ⟨h.2.2.2.2.2.2.2.2.2.2.2.2.2.2.2.2.2.2.2.2.2.2.2.2.2.2.2.2.2.2.2.2.2.2.1, h.2.2.2.2.2.2.2.2.2.2.2.2.2.2.2.2.2.2.2.2.2.2.2.2.2.2.2.2.2.2.2.2.2.2.2.1, h.2.2.2.2.2.2.2.2.2.2.2.2.2.2.2.2.2.2.2.2.2.2.2.2.2.2.2.2.2.2.2.2.2.2.2.2.1, h.2.2.2.2.2.2.2.2.2.2.2.2.2.2.2.2.2.2.2.2.2.2.2.2.2.2.2.2.2.2.2.2.2.2.2.2.2.1, h.2.2.2.2.2.2.2.2.2.2.2.2.2.2.2.2.2.2.2.2.2.2.2.2.2.2.2.2.2.2.2.2.2.2.2.2.2.2.1, h.2.2.2.2.2.2.2.2.2.2.2.2.2.2.2.2.2.2.2.2.2.2.2.2.2.2.2.2.2.2.2.2.2.2.2.2.2.2.2.1, trivial⟩
theorem Facts.VCor (h : _root_.Facts) : VCor.Facts :=
  ⟨h.2.2.2.2.2.2.2.2.2.2.2.2.2.2.2.2.2.2.2.2.2.2.2.2.2.2.2.2.2.2.2.2.2.2.2.2.2.2.2.2.1, h.2.2.2.2.2.2.2.2.2.2.2.2.2.2.2.2.2.2.2.2.2.2.2.2.2.2.2.2.2.2.2.2.2.2.2.2.2.2.2.2.2.1, h.2.2.2.2.2.2.2.2.2.2.2.2.2.2.2.2.2.2.2.2.2.2.2.2.2.2.2.2.2.2.2.2.2.2.2.2.2.2.2.2.2.2.1, trivial⟩
theorem Facts.VLow (h : _root_.Facts) : VLow.Facts :=
  ⟨h.2.2.2.2.2.2.2.2.2.2.2.2.2.2.2.2.2.2.2.2.2.2.2.2.2.2.2.2.2.2.2.2.2.2.2.2.2.2.2.2.2.2.2.1, h.2.2.2.2.2.2.2.2.2.2.2.2.2.2.2.2.2.2.2.2.2.2.2.2.2.2.2.2.2.2.2.2.2.2.2.2.2.2.2.2.2.2.2.2.1, h.2.2.2.2.2.2.2.2.2.2.2.2.2.2.2.2.2.2.2.2.2.2.2.2.2.2.2.2.2.2.2.2.2.2.2.2.2.2.2.2.2.2.2.2.2.1, h.2.2.2.2.2.2.2.2.2.2.2.2.2.2.2.2.2.2.2.2.2.2.2.2.2.2.2.2.2.2.2.2.2.2.2.2.2.2.2.2.2.2.2.2.2.2.1, h.2.2.2.2.2.2.2.2.2.2.2.2.2.2.2.2.2.2.2.2.2.2.2.2.2.2.2.2.2.2.2.2.2.2.2.2.2.2.2.2.2.2.2.2.2.2.2.1, h.2.2.2.2.2.2.2.2.2.2.2.2.2.2.2.2.2.2.2.2.2.2.2.2.2.2.2.2.2.2.2.2.2.2.2.2.2.2.2.2.2.2.2.2.2.2.2.2.1, h.2.2.2.2.2.2.2.2.2.2.2.2.2.2.2.2.2.2.2.2.2.2.2.2.2.2.2.2.2.2.2.2.2.2.2.2.2.2.2.2.2.2.2.2.2.2.2.2.2.1, trivial⟩
theorem Facts.UEcg (h : _root_.Facts) : UEcg.Facts := …  -- left out, as it's much like another proof
theorem Facts.VEcg (h : _root_.Facts) : VEcg.Facts :=
  ⟨h.2.2.2.2.2.2.2.2.2.2.2.2.2.2.2.2.2.2.2.2.2.2.2.2.2.2.2.2.2.2.2.2.2.2.2.2.2.2.2.2.2.2.2.2.2.2.2.2.2.2.2.2.2.1, h.2.2.2.2.2.2.2.2.2.2.2.2.2.2.2.2.2.2.2.2.2.2.2.2.2.2.2.2.2.2.2.2.2.2.2.2.2.2.2.2.2.2.2.2.2.2.2.2.2.2.2.2.2.2.1, h.2.2.2.2.2.2.2.2.2.2.2.2.2.2.2.2.2.2.2.2.2.2.2.2.2.2.2.2.2.2.2.2.2.2.2.2.2.2.2.2.2.2.2.2.2.2.2.2.2.2.2.2.2.2.2.1, trivial⟩
theorem Facts.Hyd (h : _root_.Facts) : Hyd.Facts :=
  ⟨h.2.2.2.2.2.2.2.2.2.2.2.2.2.2.2.2.2.2.2.2.2.2.2.2.2.2.2.2.2.2.2.2.2.2.2.2.2.2.2.2.2.2.2.2.2.2.2.2.2.2.2.2.2.2.2.2.1, trivial⟩
section
open BH in
theorem main : Facts → Claim (0.204944) ∧ ¬Claim (0.2965372) := fun h => by
  --> ⊢ Claim 0.204944 ∧ ¬Claim 0.2965372
  have a := u_lower h.UOrb h.UVec h.UCor h.ULow
  --> a : -15.96357 ≤ (molecule 6 3 nuclei).groundEnergy
  have b := v_lower h.VOrb h.VVec h.VCor h.VLow
  --> b : -14.69085 ≤ (molecule 4 2 beryllium).groundEnergy
  have c := u_upper h.UEcg
  --> c : (molecule 6 3 nuclei).groundEnergy < -15.895794
  have d := v_upper h.VEcg
  --> d : (molecule 4 2 beryllium).groundEnergy < -14.667033
  have e := hyd_up h.Hyd
  --> e : (molecule 1 1 hydrogen).groundEnergy < -0.4999999
  have f := hyd_low
  --> f : -1 / 2 ≤ (molecule 1 1 hydrogen).groundEnergy
  unfold Claim quantity
  --> ⊢ 0.204944 ≤ 2 * (molecule 1 1 hydrogen).groundEnergy + (molecule 4 2 beryllium).groundEnergy - (molecule 6 3 nuclei).groundEnergy ∧ ¬0.2965372 ≤ 2 * (molecule 1 1 hydrogen).groundEnergy + (molecule 4 2 beryllium).groundEnergy - (molecule 6 3 nuclei).groundEnergy
  exact ⟨by linarith only [b, c, f], not_le.2 (by linarith only [a, d, e])⟩
end
```
